# Alkane with thirty carbons: a lower bound proved in Lean

## Problem

I want a rigorous lower bound on the ground-state energy of the straight-chain alkane C₃₀H₆₂. The carbons form a flat zigzag (the all-trans form), and every bond lies along a diagonal of a cube, so all angles are tetrahedral. The C–C bonds are 2.893 bohr long and the C–H bonds 2.052. The Hamiltonian is the nonrelativistic Coulomb one, with fixed point nuclei, and the energy includes their repulsion. The known value, an estimate, is -1180.6 hartree.

## Result

The exact value is at least -1260.36. That is below the reference value by 6.8% of that value's size.

## The claim in Lean 4

```lean
import Mathlib

open MeasureTheory

abbrev Space := EuclideanSpace ℝ (Fin 3)

/-- The Coulomb energy of electrons at `x`, among nuclei given as (charge, position). -/
noncomputable def potential {N : ℕ} (nuclei : List (ℝ × Space)) (x : Fin N → Space) : ℝ :=
  ∑ i, ((∑ j ∈ Finset.Iio i, 1 / ‖x i - x j‖) - (nuclei.map fun n => n.1 / ‖x i - n.2‖).sum)

noncomputable def kinetic {N : ℕ} (ψ : (Fin N → Space) → ℝ) (x : Fin N → Space) : ℝ :=
  ∑ i, ∑ k, fderiv ℝ ψ x (Pi.single i (EuclideanSpace.single k 1)) ^ 2 / 2

/-- Every state of `N` electrons, of which the first `up` have spin up, has energy at least `E`. -/
def EnergyAtLeast (N up : ℕ) (nuclei : List (ℝ × Space)) (E : ℝ) : Prop :=
  ∀ ψ : (Fin N → Space) → ℝ, ContDiff ℝ (⊤ : ℕ∞) ψ → HasCompactSupport ψ →
    (∀ i j : Fin N, i ≠ j → (i.val < up ↔ j.val < up) → ∀ x, ψ (x ∘ Equiv.swap i j) = -ψ x) →
    E * ∫ x, ψ x ^ 2 ≤ ∫ x, (kinetic ψ x + potential nuclei x * ψ x ^ 2)

/-- The Coulomb repulsion of the nuclei, with each pair counted once. -/
noncomputable def nuclearRepulsion : List (ℝ × Space) → ℝ
  | [] => 0
  | n :: rest => (rest.map fun m => n.1 * m.1 / ‖n.2 - m.2‖).sum + nuclearRepulsion rest

/-- The electrons' energy plus the nuclei's repulsion is at least `E` in every state. -/
def TotalEnergyAtLeast (N up : ℕ) (nuclei : List (ℝ × Space)) (E : ℝ) : Prop :=
  EnergyAtLeast N up nuclei (E - nuclearRepulsion nuclei)

/-- The position of carbon `k` in the zigzag. -/
noncomputable def carbon (k : ℕ) : Space := !₂[1.67 * k, 1.67 * k, -0.835 * (-1) ^ k]

/-- A hydrogen on carbon `k`, along the cube diagonal `u`. -/
noncomputable def hydrogen (k : ℕ) (u : Space) : ℝ × Space := (1, carbon k + (1.1848 : ℝ) • u)

/-- The alkane with `n ≥ 1` carbons: a hydrogen at each end, and `n` CH₂ groups. -/
noncomputable def alkane (n : ℕ) : List (ℝ × Space) :=
  [hydrogen 0 !₂[-1, -1, 1], hydrogen (n - 1) !₂[1, 1, (-1) ^ (n - 1)]] ++
    (List.range n).flatMap fun k : ℕ =>
      [(6, carbon k), hydrogen k !₂[1, -1, -(-1) ^ k], hydrogen k !₂[-1, 1, -(-1) ^ k]]

def Claim (bound : ℝ) : Prop :=
  TotalEnergyAtLeast 242 121 (alkane 30) bound
```

## Numerical facts

These assertions were checked in ball arithmetic. The proof assumes them, as the proposition `Facts` about exact real numbers, with their definitions in the namespace `Numerics`. A body of `...` stands for an array in the certificate.

```python
def deg(a: Nat) -> Nat:
    return (((((0 if a < 1 else 1) if a < 3 else (1 if a < 4 else 2)) if a < 6 else (2 if a < 9 else 3)) if a < 12 else ((3 if a < 15 else (3 if a < 16 else 4)) if a < 18 else 4)) if a < 24 else ((((4 if a < 25 else 5) if a < 27 else 5) if a < 30 else 5) if a < 36 else 6))
def nsN(a: Nat) -> Nat:
    return (((1 if a < 6 else ((4 if a < 7 else (1 if a < 8 else 4)) if a < 9 else (8 if a < 10 else (1 if a < 11 else 8)))) if a < 12 else (((4 if a < 13 else (8 if a < 14 else 4)) if a < 15 else (8 if a < 16 else (4 if a < 17 else 8))) if a < 18 else ((4 if a < 19 else (8 if a < 20 else 64)) if a < 21 else (8 if a < 22 else (16 if a < 23 else 8))))) if a < 24 else ((((64 if a < 25 else (128 if a < 26 else 4)) if a < 27 else (128 if a < 28 else (4 if a < 29 else 64))) if a < 30 else ((64 if a < 31 else (64 if a < 32 else 16)) if a < 33 else (128 if a < 34 else (64 if a < 35 else 128)))) if a < 36 else (((128 if a < 37 else (128 if a < 38 else 16)) if a < 39 else (128 if a < 40 else (128 if a < 41 else 64))) if a < 42 else ((256 if a < 43 else (64 if a < 44 else 512)) if a < 45 else ((128 if a < 46 else 256) if a < 47 else (128 if a < 48 else 512))))))
def nsD(a: Nat) -> Nat:
    return (((((1 if a < 1 else 3) if a < 3 else (3 if a < 4 else 15)) if a < 6 else ((5 if a < 7 else 15) if a < 9 else (35 if a < 10 else (105 if a < 11 else 21)))) if a < 12 else (((7 if a < 13 else (21 if a < 14 else 105)) if a < 15 else (35 if a < 16 else 315)) if a < 18 else ((45 if a < 19 else (45 if a < 20 else 9)) if a < 21 else (45 if a < 22 else (45 if a < 23 else 315))))) if a < 24 else ((((315 if a < 25 else (693 if a < 26 else 3465)) if a < 27 else (385 if a < 28 else (1155 if a < 29 else 165))) if a < 30 else ((11 if a < 31 else (165 if a < 32 else 1155)) if a < 33 else (385 if a < 34 else (3465 if a < 35 else 693)))) if a < 36 else (((3003 if a < 37 else (9009 if a < 38 else 819)) if a < 39 else (1365 if a < 40 else (1365 if a < 41 else 273))) if a < 42 else ((13 if a < 43 else (273 if a < 44 else 1365)) if a < 45 else ((1365 if a < 46 else 819) if a < 47 else (9009 if a < 48 else 3003))))))
def gN(a: Nat) -> Nat:
    return (((((0 if a < 4 else ((1 if a < 5 else 0) if a < 6 else (0 if a < 7 else (0 if a < 8 else 1)))) if a < 9 else (((1 if a < 10 else 0) if a < 11 else (0 if a < 12 else 1)) if a < 13 else ((1 if a < 14 else 0) if a < 15 else (0 if a < 16 else 1)))) if a < 18 else ((1 if a < 22 else ((0 if a < 23 else 1) if a < 24 else (1 if a < 25 else (1 if a < 26 else 0)))) if a < 27 else ((1 if a < 29 else (0 if a < 30 else 1)) if a < 31 else (1 if a < 33 else (1 if a < 34 else (2 if a < 35 else 1)))))) if a < 36 else ((((1 if a < 38 else (1 if a < 39 else 2)) if a < 40 else 1) if a < 45 else ((1 if a < 47 else (0 if a < 48 else 1)) if a < 49 else ((1 if a < 50 else 0) if a < 51 else 1))) if a < 54 else (((2 if a < 56 else 1) if a < 58 else ((2 if a < 59 else 1) if a < 60 else 1)) if a < 63 else (((2 if a < 64 else 1) if a < 65 else (1 if a < 66 else 2)) if a < 68 else 1)))) if a < 73 else ((((((1 if a < 74 else 0) if a < 75 else 1) if a < 77 else ((0 if a < 78 else 1) if a < 79 else (1 if a < 80 else (1 if a < 81 else 2)))) if a < 82 else (((2 if a < 83 else 1) if a < 84 else 2) if a < 86 else (1 if a < 88 else (2 if a < 89 else 1)))) if a < 91 else (((1 if a < 93 else (2 if a < 94 else 1)) if a < 95 else ((1 if a < 96 else 2) if a < 97 else (2 if a < 98 else (1 if a < 99 else 2)))) if a < 100 else (((2 if a < 101 else 1) if a < 102 else 1) if a < 105 else (1 if a < 107 else (0 if a < 108 else 1))))) if a < 110 else (((((0 if a < 111 else 1) if a < 112 else 1) if a < 114 else (2 if a < 116 else (1 if a < 117 else 2))) if a < 119 else (((1 if a < 120 else 2) if a < 121 else (2 if a < 122 else 1)) if a < 123 else ((1 if a < 124 else 2) if a < 125 else 1))) if a < 128 else ((((1 if a < 129 else 2) if a < 130 else 1) if a < 132 else (2 if a < 134 else (1 if a < 135 else 2))) if a < 137 else (((1 if a < 138 else 2) if a < 139 else (2 if a < 140 else 1)) if a < 142 else (1 if a < 144 else (1 if a < 145 else (1 if a < 146 else 0))))))))
def gI(a: Nat) -> Nat:
    return ((((0 if a < 18 else ((0 if a < 22 else (0 if a < 24 else (1 if a < 25 else (0 if a < 26 else 3)))) if a < 27 else (0 if a < 31 else ((0 if a < 32 else 2) if a < 33 else (0 if a < 34 else (1 if a < 35 else 0)))))) if a < 36 else (((((3 if a < 37 else 0) if a < 38 else (1 if a < 39 else 0)) if a < 40 else ((2 if a < 41 else 0) if a < 42 else (2 if a < 43 else 0))) if a < 45 else (((0 if a < 46 else 3) if a < 47 else (0 if a < 48 else 3)) if a < 49 else ((0 if a < 50 else 1) if a < 51 else 0))) if a < 54 else ((((4 if a < 55 else 0) if a < 56 else (8 if a < 57 else 0)) if a < 58 else  … (4581 more characters)
def gP(a: Nat) -> Nat:
    return ((((((0 if a < 4 else (0 if a < 6 else (0 if a < 7 else (0 if a < 8 else 1)))) if a < 9 else (0 if a < 13 else (0 if a < 15 else (0 if a < 16 else (1 if a < 17 else 0))))) if a < 18 else ((((1 if a < 19 else 0) if a < 20 else 0) if a < 22 else (0 if a < 24 else (1 if a < 25 else (0 if a < 26 else 1)))) if a < 27 else (0 if a < 31 else ((0 if a < 32 else 1) if a < 33 else (0 if a < 34 else (1 if a < 35 else 0)))))) if a < 36 else (((0 if a < 40 else ((4 if a < 41 else 0) if a < 42 else (1 if a < 43 else 0))) if a < 45 else (((0 if a < 46 else 1) if a < 47 else (0 if a < 48 else 2)) i … (3817 more characters)
# Left out here: 5 repetitive lines, which define gM, gD.

@table(49)
def nrmS(a: Nat) -> Real:
    return sqrt(nsN(a) / nsD(a))
@table(49, 3, 2)
def gC(a: Nat, i: Nat, j: Nat) -> Real:
    return (real(gP(2*(3*a+i)+j)) - gM(2*(3*a+i)+j)) / gD(2*(3*a+i)+j) * nrmS(gI(2*(3*a+i)+j)) / nrmS(a)
@table(49, 3, 2)
def gJ(a: Nat, i: Nat, j: Nat) -> Nat:
    return gI(2*(3*a+i)+j)
@table(49, 3)
def gL(a: Nat, i: Nat) -> Nat:
    return gN(3*a+i)
@table(20)
def momC(n: Nat) -> Real:
    return 2 * pi * sqrt(pi) * prod((2 * real(k) + 1) / 2 for k in range(n))
def mom(n: Nat, a: Real) -> Real:
    return momC(n) / (sqrt(a) * a ** n)
@table(49)
def dg(a: Nat) -> Nat:
    return deg(a)
def pol(a: Nat, b: Nat, x0: Real, x1: Real, x2: Real, y0: Real, y1: Real, y2: Real, w: Real) -> Real:
    return (real(1) if b == 0 else sum(gC(b,i,j) * ((y0 if i == 0 else y1 if i == 1 else y2) * pol(a, min(gJ(b,i,j), b-1),x0,x1,x2,y0,y1,y2,w)) for i in range(3) for j in range(gL(b,i))) / deg(b)) if a == 0 else sum(gC(a,i,j) * ((x0 if i == 0 else x1 if i == 1 else x2) * pol(min(gJ(a,i,j), a-1),b,x0,x1,x2,y0,y1,y2,w) + w * sum(gC(b,i,m) * pol(min(gJ(a,i,j), a-1),gJ(b,i,m),x0,x1,x2,y0,y1,y2,w) for m in range(gL(b,i)))) for i in range(3) for j in range(gL(a,i))) / deg(a)
pi32 = pi * sqrt(pi)
def vol(a: Real) -> Real:
    return pi32 / (a * sqrt(a))
# Left out here: 18 repetitive lines, which define gtN, gtV0, gtV1, gtV2, gtV3, gtV4, gtV5, gtV6, gtV7.

def gtV(a: Nat) -> Nat:
    return (((gtV0(a) if a < 256 else gtV1(a)) if a < 512 else (gtV2(a) if a < 768 else gtV3(a))) if a < 1024 else ((gtV4(a) if a < 1280 else gtV5(a)) if a < 1536 else (gtV6(a) if a < 1792 else gtV7(a))))
@table(16, 16, 49)
def gnt(a: Nat, b: Nat, c: Nat) -> Real:
    return sum(((real(gtV(8*(16*a+b)+j) // 64 % 4096) - 2048) / (gtV(8*(16*a+b)+j) // 262144) * nrmS(c) / nrmS(a) / nrmS(b) if gtV(8*(16*a+b)+j) % 64 == c else real(0)) for j in range(gtN(16*a+b)))
def nn(i: Nat) -> Nat: ...
def tn(t: Nat, i: Nat) -> Nat: ...
def pn(k: Nat, t: Nat, i: Nat) -> Nat: ...
def sn(t: Nat, n: Nat) -> Nat: ...
def si(t: Nat, n: Nat, i: Nat) -> Nat: ...
def shl(t: Nat, n: Nat) -> Nat: ...
def sa0(t: Nat, s: Nat) -> Nat: ...
def ssh(t: Nat, s: Nat) -> Nat: ...
def fs(t: Nat, j: Nat) -> Nat: ...
def fl(t: Nat, j: Nat) -> Nat: ...
def ns(f: Nat, t: Nat, l: Nat) -> Nat: ...
def sid(f: Nat, t: Nat, l: Nat, n: Nat) -> Nat: ...
def fid(f: Nat, t: Nat, a: Nat, n: Nat) -> Nat: ...
def hq(i: Nat) -> Nat: ...
def cls(A: Nat, B: Nat) -> Nat: ...
def cI(c: Nat, i: Nat) -> Nat: ...
def dI(e: Nat, i: Nat) -> Nat: ...
def msz(w: Nat, c: Nat, i: Nat) -> Nat: ...
def moff(w: Nat, c: Nat) -> Nat: ...
def mblk(w: Nat, x: Nat) -> Nat: ...
def mtot(w: Nat) -> Nat: ...
def gl(i: Nat) -> Nat: ...
def go(i: Nat) -> Nat: ...
def ng(i: Nat) -> Nat: ...
def nS(f: Nat) -> Nat: ...
def ml(i: Nat) -> Nat: ...
def bi(t: Nat, l: Nat, x: Nat) -> Nat: ...
def bcode(t: Nat, l: Nat, x: Nat) -> Nat: ...
def gr(k: Nat, i: Nat) -> Nat: ...
def gn(k: Nat) -> Nat: ...
def tabN(w: Nat, t: Nat, n: Nat) -> Nat: ...
def nsub(w: Nat, t: Nat, n: Nat) -> Nat: ...
def par(i: Nat) -> Real: ...
def tpar(t: Nat, i: Nat) -> Real: ...
def pc(k: Nat, t: Nat, i: Nat, j: Nat) -> Real: ...
def pl(k: Nat, t: Nat, i: Nat, j: Nat) -> Real: ...
def pv1(t: Nat, j: Nat) -> Real: ...
def pC(t: Nat, l: Nat, k: Nat, j: Nat) -> Real: ...
def pM(t: Nat, l: Nat, k: Nat, j: Nat) -> Real: ...
def qpar(q: Nat, i: Nat) -> Real: ...
def ppar(m: Nat, i: Nat) -> Real: ...
def lpar(l: Nat, n: Nat) -> Real: ...
def exl(i: Nat) -> Real: ...
def sc(t: Nat, n: Nat, i: Nat) -> Real: ...
def fc(o: Nat, j: Nat, i: Nat) -> Real: ...
def hel(i: Nat) -> Real: ...
def oel(t: Nat, i: Nat) -> Real: ...
def hc(o: Nat, k: Nat, a: Nat, i: Nat) -> Real: ...
def oc(o: Nat, k: Nat, a: Nat, i: Nat) -> Real: ...
def etl(t: Nat, j: Nat) -> Real: ...
def cd(c: Nat, i: Nat) -> Real: ...
def dval(v: Nat) -> Real: ...
def rgl(w: Nat, j: Nat) -> Real: ...
def cQ(t: Nat, l: Nat, k: Nat, j: Nat) -> Real: ...
def Pd(i: Nat, j: Nat) -> Real: ...
def Ld(s: Nat, o: Nat, A: Nat) -> Real: ...
def chi(s: Nat, o: Nat, i: Nat) -> Real: ...
def CP(s: Nat, r: Nat, i: Nat) -> Real: ...
def Sd(s: Nat, f: Nat, r: Nat, o: Nat) -> Real: ...
# Left out here: 4 repetitive lines, which define wal, oy.

@table(20)
def ot(a: Nat) -> Nat:
    return (((0 if a < 2 else 1) if a < 4 else 2) if a < 8 else 2)
@table(184)
def ty(A: Nat) -> Nat:
    return ot(oy(A))
# Left out here: 8 repetitive lines, which define nA, pI0, pI1, pI2.

@table(184,3)
def pI(A: Nat, i: Nat) -> Nat:
    return pI0(A) if i == 0 else pI1(A) if i == 1 else pI2(A)
@table(184,3)
def ps(A: Nat, i: Nat) -> Real:
    return (real(pI(A,i))-100000)/10000
def Zt(t: Nat) -> Nat:
    return 6 if t == 0 else 1 if t == 1 else 0
@table(184,184)
def dsq(A: Nat, B: Nat) -> Real:
    return (ps(B,0)-ps(A,0))**2+(ps(B,1)-ps(A,1))**2+(ps(B,2)-ps(A,2))**2
@table(16)
def pp(i: Nat) -> Real:
    return exp(par(i))
@table(3,16)
def tp(t: Nat, i: Nat) -> Real:
    return exp(tpar(t,i))
@table(7,3,64,32)
def pa(k: Nat, t: Nat, i: Nat, j: Nat) -> Real:
    return exp(pl(k,t,i,j))
@table(64)
def tq(q: Nat) -> Real:
    return exp(qpar(q,0))
@table(64)
def wq(q: Nat) -> Real:
    return exp(qpar(q,1))
@table(16)
def tP(m: Nat) -> Real:
    return exp(ppar(m,0))
@table(16)
def wP(m: Nat) -> Real:
    return exp(ppar(m,1))
@table(7,4)
def lamP(l: Nat, n: Nat) -> Real:
    return exp(lpar(l,n))
@table(nn(3))
def ex(i: Nat) -> Real:
    return exp(exl(i))
@table(20)
def he(i: Nat) -> Real:
    return exp(hel(i))
@table(3,16)
def oe(t: Nat, i: Nat) -> Real:
    return exp(oel(t,i))
@table(3,64)
def eta(t: Nat, j: Nat) -> Real:
    return exp(etl(t,j))
@table(7,40000)
def rg(w: Nat, j: Nat) -> Real:
    return exp(rgl(w,j))
@table(nn(14)+1)
def sgr0(j: Nat) -> Real:
    return (exp(j/pp(10))-1)*pp(11)
@table(nn(15)+1)
def sgr1(j: Nat) -> Real:
    return (exp(j/pp(12))-1)*pp(13)
nq = nn(0)
nb = nn(1)
@table(3)
def no(t: Nat) -> Nat:
    return min(16,tn(t,0))
def nh(t: Nat) -> Nat:
    return tn(t,1)
def nm(t: Nat) -> Nat:
    return tn(t,2)
def cP(t: Nat) -> Real:
    return tn(t,3)*tp(t,14)
def kEv(c: Real, a: Real, s: Real) -> Real:
    return c*exp(-a*s)
def kHi(c: Real, a: Real, x: Real, y: Real) -> Real:
    return c*(exp(-a*x)*(1-a*(y-x))) if 0 <= c else c*exp(-a*y)
def kTl(c: Real, a: Real, x: Real) -> Real:
    return real(0) if 0 <= c else c*exp(-a*x)
def kT1(c: Real, a: Real, z: Real) -> Real:
    return real(0) if 0 <= c or z <= a else real(1)
def kT2(c: Real, a: Real, x: Real, z: Real) -> Real:
    return real(0) if 0 <= c and z < a else c*exp(-a*x)
# fTh
assert all((all(((all((0 <= min((sum(kEv(pc(0,t,q,v1),pa(0,t,q,v1),sgr1(j)) for v1 in range(pn(0,t,q)))),((sum(kEv(pc(0,t,q,v2),pa(0,t,q,v2),sgr1(j)) for v2 in range(pn(0,t,q))))+(sgr1(j+1)-sgr1(j))*(sum(kEv((pc(0,t,q,v3)*(-pa(0,t,q,v3))),pa(0,t,q,v3),sgr1(j)) for v3 in range(pn(0,t,q))))+(sgr1(j+1)-sgr1(j))**2/2*min(0,min((sum(kEv(((pc(0,t,q,v4)*(-pa(0,t,q,v4)))*(-pa(0,t,q,v4))),pa(0,t,q,v4),sgr1(j)) for v4 in range(pn(0,t,q)))),(sum(kHi(((pc(0,t,q,v5)*(-pa(0,t,q,v5)))*(-pa(0,t,q,v5))),pa(0,t,q,v5),sgr1(j),sgr1(j+1)) for v5 in range(pn(0,t,q))))))))) for j in range(nn(15))) and ((sum(kT1(pc(0,t,q,v6),pa(0,t,q,v6),qpar(q,2)) for v6 in range(pn(0,t,q)))) <= 0 and 0 <= (sum(kT2(pc(0,t,q,v7),pa(0,t,q,v7),sgr1(nn(15)),qpar(q,2)) for v7 in range(pn(0,t,q))))))) for t in range(3))) for q in range(nb))
# fNN
assert all(((all((0 <= min((sum(kEv(pc(2,t,2,v8),pa(2,t,2,v8),sgr0(j)) for v8 in range(pn(2,t,2)))),((sum(kEv(pc(2,t,2,v9),pa(2,t,2,v9),sgr0(j)) for v9 in range(pn(2,t,2))))+(sgr0(j+1)-sgr0(j))*(sum(kEv((pc(2,t,2,v10)*(-pa(2,t,2,v10))),pa(2,t,2,v10),sgr0(j)) for v10 in range(pn(2,t,2))))+(sgr0(j+1)-sgr0(j))**2/2*min(0,min((sum(kEv(((pc(2,t,2,v11)*(-pa(2,t,2,v11)))*(-pa(2,t,2,v11))),pa(2,t,2,v11),sgr0(j)) for v11 in range(pn(2,t,2)))),(sum(kHi(((pc(2,t,2,v12)*(-pa(2,t,2,v12)))*(-pa(2,t,2,v12))),pa(2,t,2,v12),sgr0(j),sgr0(j+1)) for v12 in range(pn(2,t,2))))))))) for j in range(nn(14))) and ((sum … (4297 more characters)
# fNuc
assert all(((Zt(t)*rg(t,0) <= tp(t,2) and Zt(t)/rg(t,tn(t,4)) <= (((((sum(kTl(pc(2,t,0,v57),pa(2,t,0,v57),rg(t,tn(t,4))**2) for v57 in range(pn(2,t,0)))) + (sum(sum(kTl(((-cP(t))*(pc(3,0,1,v58)*pc(3,0,1,v59))),(pa(3,0,1,v58)+pa(3,0,1,v59)),rg(t,tn(t,4))**2) for v59 in range(pn(3,0,1))) for v58 in range(pn(3,0,1)))))) + (sum(((((sum(sum(kTl(((pc(0,t,v60,v61)*pc(1,t,v60,v62))*wq(v60)*(vol((pa(0,t,v60,v61)+pa(1,t,v60,v62))+(2*tq(v60)))*((2*tq(v60))/((pa(0,t,v60,v61)+pa(1,t,v60,v62))+(2*tq(v60))))**0)),((pa(0,t,v60,v61)+pa(1,t,v60,v62))*(2*tq(v60))/((pa(0,t,v60,v61)+pa(1,t,v60,v62))+(2*tq(v60)))), … (15991 more characters)
… (the rest is unrolled code or a table)
# fEE
assert (-min((((sum(kEv(((-1)*(wq(v145)*vol(2*(2*tq(v145))))),tq(v145),real(0)) for v145 in range(nq))) + (sum(kEv(((-1)*(wP(v146)*ppar(v146,2)**0)),tP(v146),real(0)) for v146 in range(nn(2)))))),((((sum(kEv(((-1)*(wq(v147)*vol(2*(2*tq(v147))))),tq(v147),real(0)) for v147 in range(nq))) + (sum(kEv(((-1)*(wP(v148)*ppar(v148,2)**0)),tP(v148),real(0)) for v148 in range(nn(2))))))+(rg(6,0)**2-real(0))*(((sum(kEv((((-1)*(wq(v149)*vol(2*(2*tq(v149)))))*(-tq(v149))),tq(v149),real(0)) for v149 in range(nq))) + (sum(kEv((((-1)*(wP(v150)*ppar(v150,2)**0))*(-tP(v150))),tP(v150),real(0)) for v150 in range(nn(2))))))+(rg(6,0)**2-real(0))**2/2*min(0,min((((sum(kEv(((((-1)*(wq(v151)*vol(2*(2*tq(v151)))))*(-tq(v151)))*(-tq(v151))),tq(v151),real(0)) for v151 in range(nq))) + (sum(kEv(((((-1)*(wP(v152)*ppar(v152,2)**0))*(-tP(v152)))*(-tP(v152))),tP(v152),real(0)) for v152 in range(nn(2)))))),(((sum(kHi(((((-1)*(wq(v153)*vol(2*(2*tq(v153)))))*(-tq(v153)))*(-tq(v153))),tq(v153),real(0),rg(6,0)**2) for v153 in range(nq))) + (sum(kHi(((((-1)*(wP(v154)*ppar(v154,2)**0))*(-tP(v154)))*(-tP(v154))),tP(v154),real(0),rg(6,0)**2) for v154 in range(nn(2))))))))))) <= 1/rg(6,0) and ((sum(abs((wq(v155)*vol(2*(2*tq(v155)))))/tq(v155) for v155 in range(nq))) + (sum(abs((wP(v156)*ppar(v156,2)**0))/tP(v156) for v156 in range(nn(2))))) <= rg(6,nn(4)) and all(((((sum(kEv((wq(v157)*vol(2*(2*tq(v157)))),tq(v157),rg(6,j)**2) for v157 in range(nq))) + (sum(kEv((wP(v158)*ppar(v158,2)**0),tP(v158),rg(6,j)**2) for v158 in range(nn(2)))))) <= 1/rg(6,j) and -((((sum(kEv(((-1)*(wq(v159)*vol(2*(2*tq(v159))))),tq(v159),rg(6,j)**2) for v159 in range(nq))) + (sum(kEv(((-1)*(wP(v160)*ppar(v160,2)**0)),tP(v160),rg(6,j)**2) for v160 in range(nn(2))))))+(rg(6,j+1)**2-rg(6,j)**2)*(((sum(kEv((((-1)*(wq(v161)*vol(2*(2*tq(v161)))))*(-tq(v161))),tq(v161),rg(6,j)**2) for v161 in range(nq))) + (sum(kEv((((-1)*(wP(v162)*ppar(v162,2)**0))*(-tP(v162))),tP(v162),rg(6,j)**2) for v162 in range(nn(2))))))+(rg(6,j+1)**2-rg(6,j)**2)**2/2*min(0,min((((sum(kEv(((((-1)*(wq(v163)*vol(2*(2*tq(v163)))))*(-tq(v163)))*(-tq(v163))),tq(v163),rg(6,j)**2) for v163 in range(nq))) + (sum(kEv(((((-1)*(wP(v164)*ppar(v164,2)**0))*(-tP(v164)))*(-tP(v164))),tP(v164),rg(6,j)**2) for v164 in range(nn(2)))))),(((sum(kHi(((((-1)*(wq(v165)*vol(2*(2*tq(v165)))))*(-tq(v165)))*(-tq(v165))),tq(v165),rg(6,j)**2,rg(6,j+1)**2) for v165 in range(nq))) + (sum(kHi(((((-1)*(wP(v166)*ppar(v166,2)**0))*(-tP(v166)))*(-tP(v166))),tP(v166),rg(6,j)**2,rg(6,j+1)**2) for v166 in range(nn(2))))))))) <= (3-rg(6,j+1)**2/rg(6,j)**2)/(2*rg(6,j))) for j in range(nn(4)))
# fTab
assert all((all((-(((sum(kTl(((-1)*pc(2,t,2,v167)),pa(2,t,2,v167),real(100)) for v167 in range(pn(2,t,2)))) if w == 0 else (((kTl(((-1)*cP(t)),pp(5),real(100))) if w == 1 else (sum(kTl(((-1)*pc(0,t,w-2,v168)),pa(0,t,w-2,v168),real(100)) for v168 in range(pn(0,t,w-2)))))))) <= tabN(w,t,10000)/1048576 and all((tabN(w,t,n+1) <= tabN(w,t,n) and all(((-min((((sum(kEv(((-1)*pc(2,t,2,v169)),pa(2,t,2,v169),((real(n)+real(j)/(real(nsub(w,t,n))+1))/100)) for v169 in range(pn(2,t,2)))) if w == 0 else (((kEv(((-1)*cP(t)),pp(5),((real(n)+real(j)/(real(nsub(w,t,n))+1))/100))) if w == 1 else (sum(kEv(((-1)*pc(0,t,w-2,v170)),pa(0,t,w-2,v170),((real(n)+real(j)/(real(nsub(w,t,n))+1))/100)) for v170 in range(pn(0,t,w-2)))))))),((((sum(kEv(((-1)*pc(2,t,2,v171)),pa(2,t,2,v171),((real(n)+real(j)/(real(nsub(w,t,n))+1))/100)) for v171 in range(pn(2,t,2)))) if w == 0 else (((kEv(((-1)*cP(t)),pp(5),((real(n)+real(j)/(real(nsub(w,t,n))+1))/100))) if w == 1 else (sum(kEv(((-1)*pc(0,t,w-2,v172)),pa(0,t,w-2,v172),((real(n)+real(j)/(real(nsub(w,t,n))+1))/100)) for v172 in range(pn(0,t,w-2))))))))+(((real(n)+real(j+1)/(real(nsub(w,t,n))+1))/100)-((real(n)+real(j)/(real(nsub(w,t,n))+1))/100))*(((sum(kEv((((-1)*pc(2,t,2,v173))*(-pa(2,t,2,v173))),pa(2,t,2,v173),((real(n)+real(j)/(real(nsub(w,t,n))+1))/100)) for v173 in range(pn(2,t,2)))) if w == 0 else (((kEv((((-1)*cP(t))*(-pp(5))),pp(5),((real(n)+real(j)/(real(nsub(w,t,n))+1))/100))) if w == 1 else (sum(kEv((((-1)*pc(0,t,w-2,v174))*(-pa(0,t,w-2,v174))),pa(0,t,w-2,v174),((real(n)+real(j)/(real(nsub(w,t,n))+1))/100)) for v174 in range(pn(0,t,w-2))))))))+(((real(n)+real(j+1)/(real(nsub(w,t,n))+1))/100)-((real(n)+real(j)/(real(nsub(w,t,n))+1))/100))**2/2*min(0,min((((sum(kEv(((((-1)*pc(2,t,2,v175))*(-pa(2,t,2,v175)))*(-pa(2,t,2,v175))),pa(2,t,2,v175),((real(n)+real(j)/(real(nsub(w,t,n))+1))/100)) for v175 in range(pn(2,t,2)))) if w == 0 else (((kEv(((((-1)*cP(t))*(-pp(5)))*(-pp(5))),pp(5),((real(n)+real(j)/(real(nsub(w,t,n))+1))/100))) if w == 1 else (sum(kEv(((((-1)*pc(0,t,w-2,v176))*(-pa(0,t,w-2,v176)))*(-pa(0,t,w-2,v176))),pa(0,t,w-2,v176),((real(n)+real(j)/(real(nsub(w,t,n))+1))/100)) for v176 in range(pn(0,t,w-2)))))))),(((sum(kHi(((((-1)*pc(2,t,2,v177))*(-pa(2,t,2,v177)))*(-pa(2,t,2,v177))),pa(2,t,2,v177),((real(n)+real(j)/(real(nsub(w,t,n))+1))/100),((real(n)+real(j+1)/(real(nsub(w,t,n))+1))/100)) for v177 in range(pn(2,t,2)))) if w == 0 else (((kHi(((((-1)*cP(t))*(-pp(5)))*(-pp(5))),pp(5),((real(n)+real(j)/(real(nsub(w,t,n))+1))/100),((real(n)+real(j+1)/(real(nsub(w,t,n))+1))/100))) if w == 1 else (sum(kHi(((((-1)*pc(0,t,w-2,v178))*(-pa(0,t,w-2,v178)))*(-pa(0,t,w-2,v178))),pa(0,t,w-2,v178),((real(n)+real(j)/(real(nsub(w,t,n))+1))/100),((real(n)+real(j+1)/(real(nsub(w,t,n))+1))/100)) for v178 in range(pn(0,t,w-2))))))))))))) <= tabN(w,t,n)/1048576) for j in range(nsub(w,t,n)+1))) for n in range(10000))) for t in range(3))) for w in range(nb+2))
def pU(A: Nat, k: Nat) -> Nat:
    return pI(A,0)+pI(A,1) if k == 0 else pI(A,0)+100000-pI(A,1) if k == 1 else pI(A,2)
@table(3,2000,184)
def dd(k: Nat, i: Nat, A: Nat) -> Nat:
    return max(0 if i == 0 else gr(k,i-1)-pU(A,k), pU(A,k)-gr(k,i) if i < gn(k)+1 else 0)**2
# fGrid
assert all((all((all((all((sum((tabN(w,ty(A),min((dd(0,i,A)+dd(1,j,A)+2*dd(2,k,A))//2000000,10000))) for A in range(184)) <= (nn(5) if w == 0 else 1048576)) for k in range(gn(2)+2))) for j in range(gn(1)+2))) for i in range(gn(0)+2))) for w in range(nb+2))
@table(3,7,16,16)
def pC1(t: Nat, l: Nat, k: Nat, j: Nat) -> Real:
    return sum((pM(t,l,k,m)*pC(t,l,m,j)) for m in range(pn(6,t,l)))
@table(3,nn(6))
def ch(t: Nat, j: Nat) -> Real:
    return rg(t+3,j+1)-rg(t+3,j)
@table(3,nn(6))
def ce(t: Nat, j: Nat) -> Real:
    return tp(t,6)*ch(t,j)/rg(t+3,j)
@table(3,nn(6))
def cu(t: Nat, j: Nat) -> Real:
    return max(0,(-min((((sum(kEv(((-1)*pc(2,t,0,v179)),pa(2,t,0,v179),rg(t+3,j)**2) for v179 in range(pn(2,t,0)))) + (sum(kEv(((-1)*pc(2,t,1,v180)),pa(2,t,1,v180),rg(t+3,j)**2) for v180 in range(pn(2,t,1)))))),((((sum(kEv(((-1)*pc(2,t,0,v181)),pa(2,t,0,v181),rg(t+3,j)**2) for v181 in range(pn(2,t,0)))) + (sum(kEv(((-1)*pc(2,t,1,v182)),pa(2,t,1,v182),rg(t+3,j)**2) for v182 in range(pn(2,t,1))))))+(rg(t+3,j+1)**2-rg(t+3,j)**2)*(((sum(kEv((((-1)*pc(2,t,0,v183))*(-pa(2,t,0,v183))),pa(2,t,0,v183),rg(t+3,j)**2) for v183 in range(pn(2,t,0)))) + (sum(kEv((((-1)*pc(2,t,1,v184))*(-pa(2,t,1,v184))),pa(2,t,1,v184),rg(t+3,j)**2) for v184 in range(pn(2,t,1))))))+(rg(t+3,j+1)**2-rg(t+3,j)**2)**2/2*min(0,min((((sum(kEv(((((-1)*pc(2,t,0,v185))*(-pa(2,t,0,v185)))*(-pa(2,t,0,v185))),pa(2,t,0,v185),rg(t+3,j)**2) for v185 in range(pn(2,t,0)))) + (sum(kEv(((((-1)*pc(2,t,1,v186))*(-pa(2,t,1,v186)))*(-pa(2,t,1,v186))),pa(2,t,1,v186),rg(t+3,j)**2) for v186 in range(pn(2,t,1)))))),(((sum(kHi(((((-1)*pc(2,t,0,v187))*(-pa(2,t,0,v187)))*(-pa(2,t,0,v187))),pa(2,t,0,v187),rg(t+3,j)**2,rg(t+3,j+1)**2) for v187 in range(pn(2,t,0)))) + (sum(kHi(((((-1)*pc(2,t,1,v188))*(-pa(2,t,1,v188)))*(-pa(2,t,1,v188))),pa(2,t,1,v188),rg(t+3,j)**2,rg(t+3,j+1)**2) for v188 in range(pn(2,t,1))))))))))))*rg(t+3,j+1)**2
@table(3,nn(6))
def cbl(t: Nat, j: Nat) -> Real:
    return min((sum(kEv(pc(2,t,2,v189),pa(2,t,2,v189),rg(t+3,j)**2) for v189 in range(pn(2,t,2)))),((sum(kEv(pc(2,t,2,v190),pa(2,t,2,v190),rg(t+3,j)**2) for v190 in range(pn(2,t,2))))+(rg(t+3,j+1)**2-rg(t+3,j)**2)*(sum(kEv((pc(2,t,2,v191)*(-pa(2,t,2,v191))),pa(2,t,2,v191),rg(t+3,j)**2) for v191 in range(pn(2,t,2))))+(rg(t+3,j+1)**2-rg(t+3,j)**2)**2/2*min(0,min((sum(kEv(((pc(2,t,2,v192)*(-pa(2,t,2,v192)))*(-pa(2,t,2,v192))),pa(2,t,2,v192),rg(t+3,j)**2) for v192 in range(pn(2,t,2)))),(sum(kHi(((pc(2,t,2,v193)*(-pa(2,t,2,v193)))*(-pa(2,t,2,v193))),pa(2,t,2,v193),rg(t+3,j)**2,rg(t+3,j+1)**2) for v193 in range(pn(2,t,2))))))))
def cv(t: Nat, l: Nat, j: Nat) -> Real:
    return cbl(t,j)*(real(l)*(real(l)+1)/2+pp(0)*rg(t+3,j)**2)
def cw(t: Nat, j: Nat) -> Real:
    return 2*(1+1/ce(t,j))*cu(t,j)*ch(t,j)**2
@table(3,7,nn(6))
def ckk(t: Nat, l: Nat, j: Nat) -> Real:
    return (cbl(t,j)*rg(t+3,j)**2/2-cw(t,j)-cv(t,l,j)*ch(t,j)**2/ce(t,j))/ch(t,j) if j < tn(t,5) else real(0)
@table(3,7,nn(6))
def cvv(t: Nat, l: Nat, j: Nat) -> Real:
    return cv(t,l,j)*ch(t,j)/(1+ce(t,j)) if j < tn(t,5) else real(0)
@table(3,nn(6))
def cuu(t: Nat, j: Nat) -> Real:
    return cu(t,j)*ch(t,j)*(1+ce(t,j)) if j < tn(t,5) else real(0)
@table(3,7,16,nn(6))
def cpv(t: Nat, l: Nat, k: Nat, j: Nat) -> Real:
    return rg(t+3,j)**l*(sum(kEv(pC(t,l,k,v194),pa(6,t,l,v194),rg(t+3,j)**2) for v194 in range(pn(6,t,l))))
@table(3,7,16,16)
def cOm(t: Nat, l: Nat, k: Nat, m: Nat) -> Real:
    return sum((cuu(t,j)*cpv(t,l,k,j)*cpv(t,l,m,j)) for j in range(tn(t,5)+1))+(tp(t,4)*sum(((sum((pc(2,t,2,v195)*(pC(t,l,k,v196)*(real(l))))*(((sum((pC(t,l,m,v197)*(real(l)))*mom(l+0+0,(pa(2,t,2,v195)+pa(6,t,l,v196))+pa(6,t,l,v197)) for v197 in range(pn(6,t,l)))) + (sum((pC(t,l,m,v198)*(-2*pa(6,t,l,v198)))*mom(l+0+1,(pa(2,t,2,v195)+pa(6,t,l,v196))+pa(6,t,l,v198)) for v198 in range(pn(6,t,l)))))) for v196 in range(pn(6,t,l)))) + (sum((pc(2,t,2,v195)*(pC(t,l,k,v199)*(-2*pa(6,t,l,v199))))*(((sum((pC(t,l,m,v200)*(real(l)))*mom(l+1+0,(pa(2,t,2,v195)+pa(6,t,l,v199))+pa(6,t,l,v200)) for v200 in range(pn(6,t,l)))) + (sum((pC(t,l,m,v201)*(-2*pa(6,t,l,v201)))*mom(l+1+1,(pa(2,t,2,v195)+pa(6,t,l,v199))+pa(6,t,l,v201)) for v201 in range(pn(6,t,l)))))) for v199 in range(pn(6,t,l))))) for v195 in range(pn(2,t,2)))+tp(t,5)*sum(((sum((pc(2,t,2,v202)*pC(t,l,k,v203))*(sum(pC(t,l,m,v204)*mom(l+0+0,(pa(2,t,2,v202)+pa(6,t,l,v203))+pa(6,t,l,v204)) for v204 in range(pn(6,t,l)))) for v203 in range(pn(6,t,l)))) + (sum((pc(2,t,2,v202)*pC(t,l,k,v205))*(sum(pC(t,l,m,v206)*mom(l+1+0,(pa(2,t,2,v202)+pa(6,t,l,v205))+pa(6,t,l,v206)) for v206 in range(pn(6,t,l)))) for v205 in range(pn(6,t,l))))) for v202 in range(pn(2,t,2))))/(4*pi)
@table(3,7,16,nn(6))
def cW(t: Nat, l: Nat, m: Nat, i: Nat) -> Real:
    return 2*cuu(t,i)*cpv(t,l,m,i)-sum((cQ(t,l,k,i)*cOm(t,l,k,m)) for k in range(pn(6,t,l)))
def cM(t: Nat, l: Nat, i: Nat, j: Nat) -> Real:
    return (ckk(t,l,i)+cvv(t,l,i)-cuu(t,i)+(real(0) if i == 0 else ckk(t,l,i-1)) if j == i else real(0))+(-2*ckk(t,l,i) if j == i+1 else real(0))+sum((cW(t,l,m,i)*cQ(t,l,m,j)) for m in range(pn(6,t,l)))
# fCr
assert all((all((all((0 < ch(t,j) and 0 < ce(t,j) and 0 <= cbl(t,j) and 0 <= ckk(t,l,j) and cw(t,j) <= tp(t,4)*(cbl(t,j)*rg(t+3,j)**2)) for j in range(tn(t,5))) and 2*max(0,(-min((((sum(kEv(((-1)*pc(2,t,0,v207)),pa(2,t,0,v207),real(0)) for v207 in range(pn(2,t,0)))) + (sum(kEv(((-1)*pc(2,t,1,v208)),pa(2,t,1,v208),real(0)) for v208 in range(pn(2,t,1)))))),((((sum(kEv(((-1)*pc(2,t,0,v209)),pa(2,t,0,v209),real(0)) for v209 in range(pn(2,t,0)))) + (sum(kEv(((-1)*pc(2,t,1,v210)),pa(2,t,1,v210),real(0)) for v210 in range(pn(2,t,1))))))+(rg(t+3,0)**2-real(0))*(((sum(kEv((((-1)*pc(2,t,0,v211))*(-pa(2,t,0,v211))),pa(2,t,0,v211),real(0)) for v211 in range(pn(2,t,0)))) + (sum(kEv((((-1)*pc(2,t,1,v212))*(-pa(2,t,1,v212))),pa(2,t,1,v212),real(0)) for v212 in range(pn(2,t,1))))))+(rg(t+3,0)**2-real(0))**2/2*min(0,min((((sum(kEv(((((-1)*pc(2,t,0,v213))*(-pa(2,t,0,v213)))*(-pa(2,t,0,v213))),pa(2,t,0,v213),real(0)) for v213 in range(pn(2,t,0)))) + (sum(kEv(((((-1)*pc(2,t,1,v214))*(-pa(2,t,1,v214)))*(-pa(2,t,1,v214))),pa(2,t,1,v214),real(0)) for v214 in range(pn(2,t,1)))))),(((sum(kHi(((((-1)*pc(2,t,0,v215))*(-pa(2,t,0,v215)))*(-pa(2,t,0,v215))),pa(2,t,0,v215),real(0),rg(t+3,0)**2) for v215 in range(pn(2,t,0)))) + (sum(kHi(((((-1)*pc(2,t,1,v216))*(-pa(2,t,1,v216)))*(-pa(2,t,1,v216))),pa(2,t,1,v216),real(0),rg(t+3,0)**2) for v216 in range(pn(2,t,1))))))))))))*rg(t+3,0)**2 <= min(tp(t,1),tp(t,5)*min((sum(kEv(pc(2,t,2,v217),pa(2,t,2,v217),real(0)) for v217 in range(pn(2,t,2)))),((sum(kEv(pc(2,t,2,v218),pa(2,t,2,v218),real(0)) for v218 in range(pn(2,t,2))))+(rg(t+3,0)**2-real(0))*(sum(kEv((pc(2,t,2,v219)*(-pa(2,t,2,v219))),pa(2,t,2,v219),real(0)) for v219 in range(pn(2,t,2))))+(rg(t+3,0)**2-real(0))**2/2*min(0,min((sum(kEv(((pc(2,t,2,v220)*(-pa(2,t,2,v220)))*(-pa(2,t,2,v220))),pa(2,t,2,v220),real(0)) for v220 in range(pn(2,t,2)))),(sum(kHi(((pc(2,t,2,v221)*(-pa(2,t,2,v221)))*(-pa(2,t,2,v221))),pa(2,t,2,v221),real(0),rg(t+3,0)**2) for v221 in range(pn(2,t,2))))))))) and ((((sum(kT1(((min(pp(0),tp(t,5)))*pc(2,t,2,v222)),pa(2,t,2,v222),tp(t,7)) for v222 in range(pn(2,t,2)))) + (((sum(kT1(((-2)*pc(2,t,0,v223)),pa(2,t,0,v223),tp(t,7)) for v223 in range(pn(2,t,0)))) + (sum(kT1(((-2)*pc(2,t,1,v224)),pa(2,t,1,v224),tp(t,7)) for v224 in range(pn(2,t,1)))))))) <= 0 and 0 <= (((sum(kT2(((min(pp(0),tp(t,5)))*pc(2,t,2,v225)),pa(2,t,2,v225),rg(t+3,tn(t,5))**2,tp(t,7)) for v225 in range(pn(2,t,2)))) + (((sum(kT2(((-2)*pc(2,t,0,v226)),pa(2,t,0,v226),rg(t+3,tn(t,5))**2,tp(t,7)) for v226 in range(pn(2,t,0)))) + (sum(kT2(((-2)*pc(2,t,1,v227)),pa(2,t,1,v227),rg(t+3,tn(t,5))**2,tp(t,7)) for v227 in range(pn(2,t,1))))))))) and psd(tn(t,5)+1, lambda i, j: cM(t,l,i,j))) for l in range(7))) for t in range(3))
# fHigh
assert all((tp(t,5) <= 1 and all((cu(t,j) <= cbl(t,j)*(28+pp(0)*rg(t+3,j)**2)) for j in range(tn(t,5)))) for t in range(3))
# fP
assert all((all((psd(pn(6,t,l), lambda i, j: sum(sum((pc(2,t,0,v228)*pC(t,l,i,v229))*(sum(pC(t,l,j,v230)*mom(l+1,(pa(2,t,0,v228)+pa(6,t,l,v229))+pa(6,t,l,v230)) for v230 in range(pn(6,t,l)))) for v229 in range(pn(6,t,l))) for v228 in range(pn(2,t,0)))-(real(1) if i == j else real(0))) and psd(pn(6,t,l), lambda i, j: (real(1) if i == j else real(0))-sum(sum(((pc(2,t,0,v231)+pv1(t,v231))*pC1(t,l,i,v232))*(sum(pC1(t,l,j,v233)*mom(l+1,(pa(2,t,0,v231)+pa(6,t,l,v232))+pa(6,t,l,v233)) for v233 in range(pn(6,t,l)))) for v232 in range(pn(6,t,l))) for v231 in range(pn(2,t,0))))) for l in range(7))) for t in range(3))
phN = 1/sqrt(sum(pc(3,0,0,v234)*(sum(pc(3,0,0,v235)*mom(0+1,pa(3,0,0,v234)+pa(3,0,0,v235)) for v235 in range(pn(3,0,0)))) for v234 in range(pn(3,0,0))))
@table(7,4)
def qO(l: Nat, n: Nat) -> Real:
    return -sum(((phN)*pc(3,0,0,v236))*(sum(pc(5,0,8*n+l,v237)*mom(0+1,pa(3,0,0,v236)+pa(5,0,8*n+l,v237)) for v237 in range(pn(5,0,8*n+l)))) for v236 in range(pn(3,0,0))) if l == 0 else real(0)
@table(7,4)
def qN(l: Nat, n: Nat) -> Real:
    return 1/sqrt(((sum(pc(5,0,8*n+l,v238)*(((sum(pc(5,0,8*n+l,v239)*mom(l+1,pa(5,0,8*n+l,v238)+pa(5,0,8*n+l,v239)) for v239 in range(pn(5,0,8*n+l)))) + (sum(((qO(l,n))*((phN)*pc(3,0,0,v240)))*mom(l+1,pa(5,0,8*n+l,v238)+pa(3,0,0,v240)) for v240 in range(pn(3,0,0)))))) for v238 in range(pn(5,0,8*n+l)))) + (sum(((qO(l,n))*((phN)*pc(3,0,0,v241)))*(((sum(pc(5,0,8*n+l,v242)*mom(l+1,pa(3,0,0,v241)+pa(5,0,8*n+l,v242)) for v242 in range(pn(5,0,8*n+l)))) + (sum(((qO(l,n))*((phN)*pc(3,0,0,v243)))*mom(l+1,pa(3,0,0,v241)+pa(3,0,0,v243)) for v243 in range(pn(3,0,0)))))) for v241 in range(pn(3,0,0))))))
pJ = sum(sum(sum(sum(((pc(3,0,2,v244)*pc(3,0,2,v245))*(real(1)*(pc(3,0,1,v246)*pc(3,0,1,v247))))*(sum(sum(sum(((pc(3,0,3,v248)*pc(3,0,3,v249))*(wP(v250)*ppar(v250,2)**2)*(vol((pa(3,0,3,v248)+pa(3,0,3,v249))+tP(v250))*(tP(v250)/((pa(3,0,3,v248)+pa(3,0,3,v249))+tP(v250)))**0))*mom(0+1,((pa(3,0,2,v244)+pa(3,0,2,v245))+(pp(5)+(pa(3,0,1,v246)+pa(3,0,1,v247))))+((pa(3,0,3,v248)+pa(3,0,3,v249))*tP(v250)/((pa(3,0,3,v248)+pa(3,0,3,v249))+tP(v250)))) for v250 in range(nn(2))) for v249 in range(pn(3,0,3))) for v248 in range(pn(3,0,3)))) for v247 in range(pn(3,0,1))) for v246 in range(pn(3,0,1))) for v245 in range(pn(3,0,2))) for v244 in range(pn(3,0,2)))
pH = sum(sum(((pc(3,0,2,v251)*pc(3,0,2,v252))*(real(1)*real(1)))*(sum(sum(sum(sum(((pc(3,0,3,v253)*pc(3,0,3,v254))*((wP(v255)*ppar(v255,2)**1)*(wP(v256)*ppar(v256,2)**1))*(vol((pa(3,0,3,v253)+pa(3,0,3,v254))+(tP(v255)+tP(v256)))*((tP(v255)+tP(v256))/((pa(3,0,3,v253)+pa(3,0,3,v254))+(tP(v255)+tP(v256))))**0))*mom(0+1,((pa(3,0,2,v251)+pa(3,0,2,v252))+(pp(5)+pp(5)))+((pa(3,0,3,v253)+pa(3,0,3,v254))*(tP(v255)+tP(v256))/((pa(3,0,3,v253)+pa(3,0,3,v254))+(tP(v255)+tP(v256))))) for v256 in range(nn(2))) for v255 in range(nn(2))) for v254 in range(pn(3,0,3))) for v253 in range(pn(3,0,3)))) for v252 in range(pn(3,0,2))) for v251 in range(pn(3,0,2)))
def nQ(l: Nat) -> Nat:
    return ns(3,0,l)
@table(7,4)
def pKK(l: Nat, n: Nat) -> Real:
    return sum(sum(sum(sum(sum((pc(3,0,3,v257)*((((pc(3,0,1,v258)*pc(3,0,2,v259))*real(1))*pc(4,0,8*n+l,v260))*(wP(v261)*ppar(v261,2)**1)*(vol((((pa(3,0,1,v258)+pa(3,0,2,v259))+pp(5))+pa(4,0,8*n+l,v260))+tP(v261))*(tP(v261)/((((pa(3,0,1,v258)+pa(3,0,2,v259))+pp(5))+pa(4,0,8*n+l,v260))+tP(v261)))**l)))*(sum(sum(sum(sum(sum((pc(3,0,3,v262)*((((pc(3,0,1,v263)*pc(3,0,2,v264))*real(1))*pc(4,0,8*n+l,v265))*(wP(v266)*ppar(v266,2)**1)*(vol((((pa(3,0,1,v263)+pa(3,0,2,v264))+pp(5))+pa(4,0,8*n+l,v265))+tP(v266))*(tP(v266)/((((pa(3,0,1,v263)+pa(3,0,2,v264))+pp(5))+pa(4,0,8*n+l,v265))+tP(v266)))**l)))*mom(l+1,(pa(3,0,3,v257)+((((pa(3,0,1,v258)+pa(3,0,2,v259))+pp(5))+pa(4,0,8*n+l,v260))*tP(v261)/((((pa(3,0,1,v258)+pa(3,0,2,v259))+pp(5))+pa(4,0,8*n+l,v260))+tP(v261))))+(pa(3,0,3,v262)+((((pa(3,0,1,v263)+pa(3,0,2,v264))+pp(5))+pa(4,0,8*n+l,v265))*tP(v266)/((((pa(3,0,1,v263)+pa(3,0,2,v264))+pp(5))+pa(4,0,8*n+l,v265))+tP(v266))))) for v266 in range(nn(2))) for v265 in range(pn(4,0,8*n+l))) for v264 in range(pn(3,0,2))) for v263 in range(pn(3,0,1))) for v262 in range(pn(3,0,3)))) for v261 in range(nn(2))) for v260 in range(pn(4,0,8*n+l))) for v259 in range(pn(3,0,2))) for v258 in range(pn(3,0,1))) for v257 in range(pn(3,0,3)))
@table(7,4,4)
def pWp(l: Nat, n: Nat, m: Nat) -> Real:
    return sum(sum(sum(((pc(3,0,1,v267)*pc(3,0,1,v268))*pc(4,0,8*n+l,v269))*(sum(pc(4,0,8*m+l,v270)*mom(l+1,((pa(3,0,1,v267)+pa(3,0,1,v268))+pa(4,0,8*n+l,v269))+pa(4,0,8*m+l,v270)) for v270 in range(pn(4,0,8*m+l)))) for v269 in range(pn(4,0,8*n+l))) for v268 in range(pn(3,0,1))) for v267 in range(pn(3,0,1)))
@table(7,4)
def pW0(l: Nat, n: Nat) -> Real:
    return sum(sum(((sum(((pc(3,0,1,v271)*pc(3,0,1,v272))*((phN)*pc(3,0,0,v273)))*(sum(pc(4,0,8*n+l,v274)*mom(0+1,((pa(3,0,1,v271)+pa(3,0,1,v272))+pa(3,0,0,v273))+pa(4,0,8*n+l,v274)) for v274 in range(pn(4,0,8*n+l)))) for v273 in range(pn(3,0,0)))) + (sum(((pc(3,0,1,v271)*pc(3,0,1,v272))*pc(3,0,4,v275))*(sum(pc(4,0,8*n+l,v276)*mom(0+1,((pa(3,0,1,v271)+pa(3,0,1,v272))+pa(3,0,4,v275))+pa(4,0,8*n+l,v276)) for v276 in range(pn(4,0,8*n+l)))) for v275 in range(pn(3,0,4))))) for v272 in range(pn(3,0,1))) for v271 in range(pn(3,0,1)))
pLt = pp(7)+sum((sum((lamP(deg(a),n)) for n in range(nQ(deg(a))))) for a in range(49))
pW00 = sum(sum(((sum(((pc(3,0,1,v277)*pc(3,0,1,v278))*((phN)*pc(3,0,0,v279)))*(((sum(((phN)*pc(3,0,0,v280))*mom(0+1,((pa(3,0,1,v277)+pa(3,0,1,v278))+pa(3,0,0,v279))+pa(3,0,0,v280)) for v280 in range(pn(3,0,0)))) + (sum(pc(3,0,4,v281)*mom(0+1,((pa(3,0,1,v277)+pa(3,0,1,v278))+pa(3,0,0,v279))+pa(3,0,4,v281)) for v281 in range(pn(3,0,4)))))) for v279 in range(pn(3,0,0)))) + (sum(((pc(3,0,1,v277)*pc(3,0,1,v278))*pc(3,0,4,v282))*(((sum(((phN)*pc(3,0,0,v283))*mom(0+1,((pa(3,0,1,v277)+pa(3,0,1,v278))+pa(3,0,4,v282))+pa(3,0,0,v283)) for v283 in range(pn(3,0,0)))) + (sum(pc(3,0,4,v284)*mom(0+1,((pa(3,0,1,v277)+pa(3,0,1,v278))+pa(3,0,4,v282))+pa(3,0,4,v284)) for v284 in range(pn(3,0,4)))))) for v282 in range(pn(3,0,4))))) for v278 in range(pn(3,0,1))) for v277 in range(pn(3,0,1)))
pCC = pH/2+(2*pp(6)-pJ)+2*pLt+((sum(sum(sum(((sum(sum((pc(3,0,3,v285)*((((pc(3,0,1,v286)*pc(3,0,2,v287))*real(1))*((phN)*pc(3,0,0,v288)))*(wP(v289)*ppar(v289,2)**1)*(vol((((pa(3,0,1,v286)+pa(3,0,2,v287))+pp(5))+pa(3,0,0,v288))+tP(v289))*(tP(v289)/((((pa(3,0,1,v286)+pa(3,0,2,v287))+pp(5))+pa(3,0,0,v288))+tP(v289)))**0)))*(sum(sum(sum(((sum(sum((pc(3,0,3,v290)*((((pc(3,0,1,v291)*pc(3,0,2,v292))*real(1))*((phN)*pc(3,0,0,v293)))*(wP(v294)*ppar(v294,2)**1)*(vol((((pa(3,0,1,v291)+pa(3,0,2,v292))+pp(5))+pa(3,0,0,v293))+tP(v294))*(tP(v294)/((((pa(3,0,1,v291)+pa(3,0,2,v292))+pp(5))+pa(3,0,0,v293))+tP(v … (4348 more characters)
# fPair
assert 0 < sum(((phN)*pc(3,0,0,v315))*(sum(((phN)*pc(3,0,0,v316))*mom(0+1,pa(3,0,0,v315)+pa(3,0,0,v316)) for v316 in range(pn(3,0,0)))) for v315 in range(pn(3,0,0))) and pJ <= 2*pp(6) and all((all((0 < ((sum(((qN(l,n))*pc(5,0,8*n+l,v317))*(((sum(((qN(l,n))*pc(5,0,8*n+l,v318))*mom(l+1,pa(5,0,8*n+l,v317)+pa(5,0,8*n+l,v318)) for v318 in range(pn(5,0,8*n+l)))) + (sum(((qN(l,n))*((qO(l,n))*((phN)*pc(3,0,0,v319))))*mom(l+1,pa(5,0,8*n+l,v317)+pa(3,0,0,v319)) for v319 in range(pn(3,0,0)))))) for v317 in range(pn(5,0,8*n+l)))) + (sum(((qN(l,n))*((qO(l,n))*((phN)*pc(3,0,0,v320))))*(((sum(((qN(l,n))*pc(5,0,8*n+l,v321))*mom(l+1,pa(3,0,0,v320)+pa(5,0,8*n+l,v321)) for v321 in range(pn(5,0,8*n+l)))) + (sum(((qN(l,n))*((qO(l,n))*((phN)*pc(3,0,0,v322))))*mom(l+1,pa(3,0,0,v320)+pa(3,0,0,v322)) for v322 in range(pn(3,0,0)))))) for v320 in range(pn(3,0,0)))))) for n in range(nQ(l)))) for l in range(7))
def fmom(t: Nat, l: Nat, f: Nat, n: Nat, e: Nat, z: Real) -> Real:
    return ((sum(sum((pc(2,t,0,v323)*pC(t,l,n,v324))*mom(e+0,z+(pa(2,t,0,v323)+pa(6,t,l,v324))) for v324 in range(pn(6,t,l))) for v323 in range(pn(2,t,0)))) if f == 0 else (((sum(sum(((pc(2,t,0,v325)+pv1(t,v325))*pC1(t,l,n,v326))*mom(e+0,z+(pa(2,t,0,v325)+pa(6,t,l,v326))) for v326 in range(pn(6,t,l))) for v325 in range(pn(2,t,0)))) if f == 1 else (((((sum(((qN(l,n))*pc(5,0,8*n+l,v327))*mom(e+0,z+pa(5,0,8*n+l,v327)) for v327 in range(pn(5,0,8*n+l)))) + (sum(((qN(l,n))*((qO(l,n))*((phN)*pc(3,0,0,v328))))*mom(e+0,z+pa(3,0,0,v328)) for v328 in range(pn(3,0,0)))))) if f == 3 else (((sum(((phN)*pc(3 … (2741 more characters)
# Left out here: 2 repetitive lines, which define fgram.

def fcnt(t: Nat, l: Nat, f: Nat) -> Nat:
    return pn(6,t,l) if f < 2 else nQ(l) if f == 3 or f == 5 else (1 if l == 0 else 0) if f < 7 else ns(f-7,t,l)
def fside(f: Nat) -> Nat:
    return 1 if f == 1 or f == 9 else 2 if f == 2 else 0
@table(17,17,3,7,10,10)
def fgT(n: Nat, m: Nat, t: Nat, l: Nat, f: Nat, g: Nat) -> Real:
    return fgram(t,l,f,n,g,m) if (n < fcnt(t,l,f) and m < fcnt(t,l,g) and fside(f) == fside(g)) and m <= n else real(0)
def fgM(t: Nat, l: Nat, f: Nat, n: Nat, g: Nat, m: Nat) -> Real:
    return fgT(n,m,t,l,f,g) if (n < fcnt(t,l,f) and m < fcnt(t,l,g) and fside(f) == fside(g)) and m <= n else fgT(m,n,t,l,g,f) if (m < fcnt(t,l,g) and n < fcnt(t,l,f) and fside(g) == fside(f)) and n <= m else fgram(t,l,f,n,g,m)
def fix(s: Nat, k: Nat) -> Nat:
    return (0 if k == 0 else 7 if k == 1 else 8 if k == 2 else k) if s == 0 else 1 if k == 0 else 9
def fiy(s: Nat, k: Nat) -> Nat:
    return fix(s,k) if k < 3 else k+2
def fw(s: Nat, t: Nat, k: Nat) -> Real:
    return (real(1) if k == 0 else -1 if k == 1 else real(1) if k == 2 else cP(t)) if s == 0 else -1 if k == 0 else real(1)
def fhs(s: Nat, t: Nat, l: Nat) -> Real:
    return sum((sum((sum((sum((fw(s,t,k)*fw(s,t,m)*(fgM(t,l,fix(s,k),i,fix(s,m),j)*fgM(t,l,fiy(s,k),i,fiy(s,m),j)+fgM(t,l,fix(s,k),i,fiy(s,m),j)*fgM(t,l,fiy(s,k),i,fix(s,m),j))) for j in range(fcnt(t,l,fix(s,m))))) for m in range(5-3*s))) for i in range(fcnt(t,l,fix(s,k))))) for k in range(5-3*s))
# fHS
assert all((all((all((fhs(s,t,l) <= 2*tp(t,0)**2) for l in range(7))) for t in range(3))) for s in range(2))
@table(3,nn(7))
def sla(t: Nat, s: Nat) -> Nat:
    return sa0(t,s) % 49
# fSlot
assert all((all((all((shl(t,ssh(t,fs(t,j)+i)) == deg(sla(t,fs(t,j)+i))) for i in range(fl(t,j)))) for j in range(512))) for t in range(3))
# fInv
assert all((all((all((fc(oy(A+92),j,i) == (-1)**deg(sla(ty(A),fs(ty(A),j)+i))*fc(oy(A),j,i)) for i in range(fl(ty(A),j)))) for j in range(512))) for A in range(92))
# fSph
assert all((all((all((all((fid(f,ot(o),a,n) < 512 and fl(ot(o),fid(f,ot(o),a,n)) == 1 and fc(o,fid(f,ot(o),a,n),0)**2 == 1 and sla(ot(o),fs(ot(o),fid(f,ot(o),a,n))) == a and ssh(ot(o),fs(ot(o),fid(f,ot(o),a,n))) == sid(f,ot(o),deg(a),n)) for n in range(ns(f,ot(o),deg(a))))) for a in range(49))) for o in range(18))) for f in range(3))
# fNm
assert all((nm(t) < 64 and all((hq(i) < nq) for i in range(nh(t)))) for t in range(3))
@table(3,4,nh(0),16)
def fbb0(t: Nat, l: Nat, i: Nat, j: Nat) -> Real:
    return ((pc(0,t,hq(i),j)*real(1))*wq(hq(i))*(vol((pa(0,t,hq(i),j)+he(i))+(2*tq(hq(i))))*((2*tq(hq(i)))/((pa(0,t,hq(i),j)+he(i))+(2*tq(hq(i)))))**l))
@table(3,4,nh(0),16)
def fbb1(t: Nat, l: Nat, i: Nat, j: Nat) -> Real:
    return ((pa(0,t,hq(i),j)+he(i))*(2*tq(hq(i)))/((pa(0,t,hq(i),j)+he(i))+(2*tq(hq(i)))))
@table(3,4,nh(0),16)
def fbu0(t: Nat, l: Nat, i: Nat, j: Nat) -> Real:
    return (real(1)*wq(hq(i))*(vol(he(i)+(2*tq(hq(i))))*((2*tq(hq(i)))/(he(i)+(2*tq(hq(i)))))**l))
@table(3,4,nh(0),16)
def fbu1(t: Nat, l: Nat, i: Nat, j: Nat) -> Real:
    return (he(i)*(2*tq(hq(i)))/(he(i)+(2*tq(hq(i)))))
zero = real(0)
def bmom(t: Nat, l: Nat, x: Nat, e: Nat, z: Real) -> Real:
    return ((real(1)*mom(e+0,z+oe(t,x//3))) if x % 3 == 0 else (((((sum((sc(t,x//3,v379)*(pp(0)+(2*real(l)+3)*ex(si(t,x//3,v379))))*mom(e+0,z+ex(si(t,x//3,v379))) for v379 in range(sn(t,x//3)))) + (sum((sc(t,x//3,v380)*(-2*ex(si(t,x//3,v380))**2))*mom(e+1,z+ex(si(t,x//3,v380))) for v380 in range(sn(t,x//3)))))) if x % 3 == 1 else (((sum((fbb0(t,(x//12%4),x//768,v381)*real(1))*mom(e+(x//3%4),z+(fbb1(t,(x//12%4),x//768,v381)+oe(t,x//48%16))) for v381 in range(pn(0,t,hq(x//768))))) if hq(x//768) < nb else ((fbu0(t,(x//12%4),x//768,0)*real(1))*mom(e+(x//3%4),z+(fbu1(t,(x//12%4),x//768,0)+oe(t,x//48%16)))))))))
def bgram(t: Nat, l: Nat, x: Nat, y: Nat) -> Real:
    return ((real(1)*bmom(t,l,y,l+1+0,oe(t,x//3))) if x % 3 == 0 else (((((sum((sc(t,x//3,v382)*(pp(0)+(2*real(l)+3)*ex(si(t,x//3,v382))))*bmom(t,l,y,l+1+0,ex(si(t,x//3,v382))) for v382 in range(sn(t,x//3)))) + (sum((sc(t,x//3,v383)*(-2*ex(si(t,x//3,v383))**2))*bmom(t,l,y,l+1+1,ex(si(t,x//3,v383))) for v383 in range(sn(t,x//3)))))) if x % 3 == 1 else (((sum((fbb0(t,(x//12%4),x//768,v384)*real(1))*bmom(t,l,y,l+1+(x//3%4),(fbb1(t,(x//12%4),x//768,v384)+oe(t,x//48%16))) for v384 in range(pn(0,t,hq(x//768))))) if hq(x//768) < nb else ((fbu0(t,(x//12%4),x//768,0)*real(1))*bmom(t,l,y,l+1+(x//3%4),(fbu1(t,(x//12%4),x//768,0)+oe(t,x//48%16)))))))))
def bgD(c: Nat, i: Nat, j: Nat, k: Nat) -> Real:
    return bgram(c//7,c%7,bcode(c//7,c%7,i),bcode(c//7,c%7,j))
@table(mtot(0))
def bgT(x: Nat) -> Real:
    c = mblk(0, x // 256)
    r = x - moff(0,c)
    k = r % msz(0,c,2)
    j = r // msz(0,c,2) % msz(0,c,1)
    i = r // msz(0,c,2) // msz(0,c,1)
    return bgD(c,i,j,k) if i < msz(0,c,0) and (j <= i) else real(0)
def bg(c: Nat, i: Nat, j: Nat, k: Nat) -> Real:
    x = moff(0,c) + (k + (j + i*msz(0,c,1))*msz(0,c,2))
    return bgT(x) if j < msz(0,c,1) and k < msz(0,c,2) and (i < msz(0,c,0) and (j <= i)) and mblk(0, x // 256) == c else bgD(c,i,j,k)
@table(3,7,tn(0,6),tn(0,6))
def bgU(t: Nat, l: Nat, i: Nat, j: Nat) -> Real:
    return bg(l+t*7,j,i,0) if i < j else bg(l+t*7,i,j,0)
def bgM(t: Nat, l: Nat, x: Nat, y: Nat) -> Real:
    return bgU(t,l,bi(t,l,x),bi(t,l,y)) if l < 7 and bcode(t,l,bi(t,l,x)) == x and bcode(t,l,bi(t,l,y)) == y else bgram(t,l,x,y)
@table(3,64)
def ru(t: Nat, j: Nat) -> Real:
    return real(1) if j == 0 else tp(t,13)+tp(t,12)/(4*tp(t,13)) if j == 1 else tp(t,13)-tp(t,12)/(4*tp(t,13)) if j == 2 else real(j%2)
@table(3,64)
def rs(t: Nat, j: Nat) -> Real:
    return real(1) if j == 0 else sqrt(1+eta(t,j)) if j%2 == 0 else 1/sqrt(1+eta(t,j))
@table(3,64)
def rv(t: Nat, j: Nat) -> Real:
    return real(0) if j == 0 else -1/(4*tp(t,13)) if j == 1 else 1/(4*tp(t,13)) if j == 2 else 1/2
def fu(o: Nat, j: Nat, a: Nat, i: Nat, b: Nat, m: Nat) -> Real:
    return sum((hc(o,(j-3)//2+r,a,i)*oc(o,r+1 if j < 3 else 0,b,m)) for r in range(nm(ot(o)) if j < 3 else 1))
def rw(o: Nat, j: Nat, c: Nat, l: Nat, k: Nat, i: Nat, m: Nat) -> Real:
    return rv(ot(o),j)*sum((sum((real(0) if gnt(l*l+a,k*k+b,c) == 0 else gnt(l*l+a,k*k+b,c)*fu(o,j,l*l+a,i,k*k+b,m)) for b in range(2*k+1))) for a in range(2*l+1))
def rsq(o: Nat, j: Nat, c: Nat) -> Real:
    @table(4,4,nh(ot(o)),no(ot(o)))
    def w(l: Nat, k: Nat, i: Nat, m: Nat) -> Real:
        return rw(o,j,c,l,k,i,m)
    t = ot(o)
    lc = deg(c)
    def inner(x: Nat) -> Real:
        return (sum((ru(ot(o),j)*oc(o,(j-1)//2,c,i2)*bgM(t,lc,x,3*i2)) for i2 in range(no(ot(o)) if c < 16 else 0))+sum((sum((sum((sum(((real(0) if w(l2,k2,i2,m2) == zero else w(l2,k2,i2,m2)*bgM(t,lc,x,2+3*((l2+k2-deg(c))//2)+12*l2+48*m2+768*i2))) for m2 in range(no(ot(o))))) for i2 in range(nh(ot(o)) if deg(c) <= l2+k2 and (l2+k2+deg(c))%2 == 0 else 0))) for k2 in range(4))) for l2 in range(4))-sum((sum((rs(ot(o),j)*fc(o,j,i2)*bgM(t,lc,x,1+3*ssh(ot(o),fs(ot(o),j)+i2))) for m2 in range(1 if c == sla(ot(o),fs(ot(o),j)+i2) else 0))) for i2 in range(fl(ot(o),j))))
    return (sum((ru(ot(o),j)*oc(o,(j-1)//2,c,i1)*inner(3*i1)) for i1 in range(no(ot(o)) if c < 16 else 0))+sum((sum((sum((sum(((real(0) if w(l1,k1,i1,m1) == zero else w(l1,k1,i1,m1)*inner(2+3*((l1+k1-deg(c))//2)+12*l1+48*m1+768*i1))) for m1 in range(no(ot(o))))) for i1 in range(nh(ot(o)) if deg(c) <= l1+k1 and (l1+k1+deg(c))%2 == 0 else 0))) for k1 in range(4))) for l1 in range(4))-sum((sum((rs(ot(o),j)*fc(o,j,i1)*inner(1+3*ssh(ot(o),fs(ot(o),j)+i1))) for m1 in range(1 if c == sla(ot(o),fs(ot(o),j)+i1) else 0))) for i1 in range(fl(ot(o),j))))
@table(64,16)
def rsT(j: Nat, o: Nat) -> Real:
    return sum((rsq(o,j,c)) for c in range(49)) if j < 2*nm(ot(o))+3 else real(0)
@table(16)
def res(o: Nat) -> Real:
    return sum(((1+1/eta(ot(o),j))*rsT(j,o)) for j in range(2*nm(ot(o))+3))
# fOrb
assert all((sum((sum((oc(o,0,b,j)*sum((sum((oc(o,0,a,i)*(real(1)*(real(1)*mom(deg(a)+1,oe(ot(o),i)+oe(ot(o),j))) if a == b else real(0))) for i in range(no(ot(o))))) for a in range(16))) for j in range(no(ot(o))))) for b in range(16)) <= 1) for o in range(18))
@table(nn(8),3)
def cdR(c: Nat, i: Nat) -> Real:
    return cd(c,i)/10000
@table(nn(8),49,49,7)
def ang(c: Nat, a: Nat, b: Nat, k: Nat) -> Real:
    return real(0) if deg(a) < k else (real(1) if b == 0 else sum((sum((gC(b,i,j)*(-(cdR(c,0) if i == 0 else cdR(c,1) if i == 1 else cdR(c,2))*ang(c,a,min(gJ(b,i,j),b-1),k))) for j in range(gL(b,i)))) for i in range(3))/deg(b)) if a == 0 else sum((sum((gC(a,i,j)*((cdR(c,0) if i == 0 else cdR(c,1) if i == 1 else cdR(c,2))*ang(c,min(gJ(a,i,j),a-1),b,k)+(real(0) if k == 0 else sum((gC(b,i,m)*ang(c,min(gJ(a,i,j),a-1),gJ(b,i,m),k-1)) for m in range(gL(b,i)))))) for j in range(gL(a,i)))) for i in range(3))/deg(a)
@table(nn(3),nn(3))
def gam(i: Nat, j: Nat) -> Real:
    return ex(i)*ex(j)/(ex(i)+ex(j))
@table(nn(3),nn(3),17)
def gpow(i: Nat, j: Nat, n: Nat) -> Real:
    return gam(i,j)**n
@table(nn(9))
def dvR(v: Nat) -> Real:
    return dval(v)/100000000
@table(nn(9),nn(3),nn(3))
def kE(v: Nat, j: Nat, i: Nat) -> Real:
    return vol(ex(i)+ex(j))*exp(-gam(i,j)*dvR(v))
def fk1(v: Nat, i: Nat, j: Nat, n: Nat) -> Real:
    return pp(0)*gpow(i,j,n)+real(2*n+3)*gpow(i,j,n+1)-2*dvR(v)*gpow(i,j,n+2)
@table(nn(9),nn(3),13,nn(3))
def kF1(v: Nat, j: Nat, n: Nat, i: Nat) -> Real:
    return kE(v,j,i)*fk1(v,i,j,n)
def kF2(v: Nat, j: Nat, n: Nat, i: Nat) -> Real:
    return kE(v,j,i)*(pp(0)*fk1(v,i,j,n)+real(2*n+3)*fk1(v,i,j,n+1)-2*dvR(v)*fk1(v,i,j,n+2))
@table(3,nn(10),nn(3))
def scl(t: Nat, n: Nat, i: Nat) -> Real:
    return sc(t,n,i)/ex(si(t,n,i))**shl(t,n)
def half1D(c: Nat, i: Nat, j: Nat, k: Nat) -> Real:
    return sum((scl(dI(c,0),i,m)*kF1(dI(c,2),k,j,si(dI(c,0),i,m))) for m in range(sn(dI(c,0),i)))
@table(mtot(1))
def half1T(x: Nat) -> Real:
    c = mblk(1, x // 256)
    r = x - moff(1,c)
    k = r % msz(1,c,2)
    j = r // msz(1,c,2) % msz(1,c,1)
    i = r // msz(1,c,2) // msz(1,c,1)
    return half1D(c,i,j,k) if i < msz(1,c,0) and (j < shl(dI(c,0),i)+tn(dI(c,1),128+k) and 0 < tn(dI(c,1),128+k)) else real(0)
def half1(c: Nat, i: Nat, j: Nat, k: Nat) -> Real:
    x = moff(1,c) + (k + (j + i*msz(1,c,1))*msz(1,c,2))
    return half1T(x) if j < msz(1,c,1) and k < msz(1,c,2) and (i < msz(1,c,0) and (j < shl(dI(c,0),i)+tn(dI(c,1),128+k) and 0 < tn(dI(c,1),128+k))) and mblk(1, x // 256) == c else half1D(c,i,j,k)
def rad1D(c: Nat, i: Nat, j: Nat, k: Nat) -> Real:
    return sum((scl(dI(c,1),j,m)*half1(c,i,shl(dI(c,0),i)+shl(dI(c,1),j)-k,si(dI(c,1),j,m))) for m in range(sn(dI(c,1),j)))/real(2)**k
@table(mtot(2))
def rad1T(x: Nat) -> Real:
    c = mblk(2, x // 256)
    r = x - moff(2,c)
    k = r % msz(2,c,2)
    j = r // msz(2,c,2) % msz(2,c,1)
    i = r // msz(2,c,2) // msz(2,c,1)
    return rad1D(c,i,j,k) if i < msz(2,c,0) and (k <= shl(dI(c,0),i)) else real(0)
def rad1(c: Nat, i: Nat, j: Nat, k: Nat) -> Real:
    x = moff(2,c) + (k + (j + i*msz(2,c,1))*msz(2,c,2))
    return rad1T(x) if j < msz(2,c,1) and k < msz(2,c,2) and (i < msz(2,c,0) and (k <= shl(dI(c,0),i))) and mblk(2, x // 256) == c else rad1D(c,i,j,k)
def base1D(c: Nat, i: Nat, j: Nat, k: Nat) -> Real:
    return sum((ang(cI(c,4),sla(ot(cI(c,0)),i),sla(ot(cI(c,1)),j),m)*rad1(cI(c,2),ssh(ot(cI(c,0)),i),ssh(ot(cI(c,1)),j),m)) for m in range(dg(sla(ot(cI(c,0)),i))+1))
@table(mtot(3))
def base1T(x: Nat) -> Real:
    c = mblk(3, x // 256)
    r = x - moff(3,c)
    k = r % msz(3,c,2)
    j = r // msz(3,c,2) % msz(3,c,1)
    i = r // msz(3,c,2) // msz(3,c,1)
    return base1D(c,i,j,k) if i < msz(3,c,0) and (0 < 1) else real(0)
def base1(c: Nat, i: Nat, j: Nat, k: Nat) -> Real:
    x = moff(3,c) + (k + (j + i*msz(3,c,1))*msz(3,c,2))
    return base1T(x) if j < msz(3,c,1) and k < msz(3,c,2) and (i < msz(3,c,0) and (0 < 1)) and mblk(3, x // 256) == c else base1D(c,i,j,k)
def sta1D(c: Nat, i: Nat, j: Nat, k: Nat) -> Real:
    return sum((real(0) if fc(cI(c,0),i,m) == zero else fc(cI(c,0),i,m)*base1(c,fs(ot(cI(c,0)),i)+m,j,0)) for m in range(fl(ot(cI(c,0)),i)))
@table(mtot(4))
def sta1T(x: Nat) -> Real:
    c = mblk(4, x // 256)
    r = x - moff(4,c)
    k = r % msz(4,c,2)
    j = r // msz(4,c,2) % msz(4,c,1)
    i = r // msz(4,c,2) // msz(4,c,1)
    return sta1D(c,i,j,k) if i < msz(4,c,0) and (0 < 1) else real(0)
def sta1(c: Nat, i: Nat, j: Nat, k: Nat) -> Real:
    x = moff(4,c) + (k + (j + i*msz(4,c,1))*msz(4,c,2))
    return sta1T(x) if j < msz(4,c,1) and k < msz(4,c,2) and (i < msz(4,c,0) and (0 < 1)) and mblk(4, x // 256) == c else sta1D(c,i,j,k)
def stb1D(c: Nat, i: Nat, j: Nat, k: Nat) -> Real:
    return sum((real(0) if fc(cI(c,1),j,m) == zero else fc(cI(c,1),j,m)*sta1(c,i,fs(ot(cI(c,1)),j)+m,0)) for m in range(fl(ot(cI(c,1)),j)))
@table(mtot(5))
def stb1T(x: Nat) -> Real:
    c = mblk(5, x // 256)
    r = x - moff(5,c)
    k = r % msz(5,c,2)
    j = r // msz(5,c,2) % msz(5,c,1)
    i = r // msz(5,c,2) // msz(5,c,1)
    return stb1D(c,i,j,k) if i < msz(5,c,0) and (0 < 1) else real(0)
# Left out here: 68 repetitive lines, which define stb1, half2D, half2T, half2, rad2D, rad2T, rad2, base2D, base2T, base2, sta2D, sta2T and more.

# fCls
assert all((all(((92 <= A and B < 92) or (cI(cls(A,B),0) == oy(A) and cI(cls(A,B),1) == oy(B) and dI(cI(cls(A,B),2),0) == ty(A) and dI(cI(cls(A,B),2),1) == ty(B) and cI(cls(A,B),3) == (1 if A == B else 0) and all((cd(cI(cls(A,B),4),i) == real(pI(B,i))-pI(A,i)) for i in range(3)) and dval(dI(cI(cls(A,B),2),2)) == sum((cd(cI(cls(A,B),4),i)**2) for i in range(3)))) for B in range(184))) for A in range(184))
def rad0(d: Real, l: Nat, m: Nat, x: Real, y: Real, k: Nat) -> Real:
    return (1/y**m*(1/x**l*(vol(x+y)*exp(-(x*y/(x+y))*d)*(x*y/(x+y))**(l+m-k))))/real(2)**k
def radHD(c: Nat, i: Nat, j: Nat, k: Nat) -> Real:
    return rad0(dvR(dI(c,2)),k//16,k//4%4,he(i),he(j),k%4)
@table(mtot(11))
def radHT(x: Nat) -> Real:
    c = mblk(11, x // 256)
    r = x - moff(11,c)
    k = r % msz(11,c,2)
    j = r // msz(11,c,2) % msz(11,c,1)
    i = r // msz(11,c,2) // msz(11,c,1)
    return radHD(c,i,j,k) if i < msz(11,c,0) and (hq(i) == hq(j)) else real(0)
def radH(c: Nat, i: Nat, j: Nat, k: Nat) -> Real:
    x = moff(11,c) + (k + (j + i*msz(11,c,1))*msz(11,c,2))
    return radHT(x) if j < msz(11,c,1) and k < msz(11,c,2) and (i < msz(11,c,0) and (hq(i) == hq(j))) and mblk(11, x // 256) == c else radHD(c,i,j,k)
def radOD(c: Nat, i: Nat, j: Nat, k: Nat) -> Real:
    return rad0(dvR(dI(c,2)),k//16,k//4%4,oe(dI(c,0),i),oe(dI(c,1),j),k%4)
@table(mtot(12))
def radOT(x: Nat) -> Real:
    c = mblk(12, x // 256)
    r = x - moff(12,c)
    k = r % msz(12,c,2)
    j = r // msz(12,c,2) % msz(12,c,1)
    i = r // msz(12,c,2) // msz(12,c,1)
    return radOD(c,i,j,k) if i < msz(12,c,0) and (0 < 1) else real(0)
def radO(c: Nat, i: Nat, j: Nat, k: Nat) -> Real:
    x = moff(12,c) + (k + (j + i*msz(12,c,1))*msz(12,c,2))
    return radOT(x) if j < msz(12,c,1) and k < msz(12,c,2) and (i < msz(12,c,0) and (0 < 1)) and mblk(12, x // 256) == c else radOD(c,i,j,k)
def bipD(c: Nat, i: Nat, j: Nat, k: Nat) -> Real:
    return sum((pc(0,c,hq(j),v385)*real(1))*(real(1)*mom(k+1,(pa(0,c,hq(j),v385)+he(i))+he(j))) for v385 in range(pn(0,c,hq(j))))
@table(mtot(13))
def bipT(x: Nat) -> Real:
    c = mblk(13, x // 256)
    r = x - moff(13,c)
    k = r % msz(13,c,2)
    j = r // msz(13,c,2) % msz(13,c,1)
    i = r // msz(13,c,2) // msz(13,c,1)
    return bipD(c,i,j,k) if i < msz(13,c,0) and (0 < 1) else real(0)
def bip(c: Nat, i: Nat, j: Nat, k: Nat) -> Real:
    x = moff(13,c) + (k + (j + i*msz(13,c,1))*msz(13,c,2))
    return bipT(x) if j < msz(13,c,1) and k < msz(13,c,2) and (i < msz(13,c,0) and (0 < 1)) and mblk(13, x // 256) == c else bipD(c,i,j,k)
def NaD(c: Nat, i: Nat, j: Nat, k: Nat) -> Real:
    return sum((sum(((real(0) if hc(cI(c,0),i,a,m) == zero else hc(cI(c,0),i,a,m)*((bip(ot(cI(c,0)),m,k,deg(a)) if cI(c,3) == 1 and a == j else real(0)) if hq(k) < nb else sum((ang(cI(c,4),a,j,n)*radH(cI(c,2),m,k,16*dg(a)+4*dg(j)+n)) for n in range(dg(a)+1)))) if hq(m) == hq(k) else real(0)) for m in range(nh(ot(cI(c,0)))))) for a in range(16))
@table(mtot(14))
def NaT(x: Nat) -> Real:
    c = mblk(14, x // 256)
    r = x - moff(14,c)
    k = r % msz(14,c,2)
    j = r // msz(14,c,2) % msz(14,c,1)
    i = r // msz(14,c,2) // msz(14,c,1)
    return NaD(c,i,j,k) if i < msz(14,c,0) and (0 < 1) else real(0)
def Na(c: Nat, i: Nat, j: Nat, k: Nat) -> Real:
    x = moff(14,c) + (k + (j + i*msz(14,c,1))*msz(14,c,2))
    return NaT(x) if j < msz(14,c,1) and k < msz(14,c,2) and (i < msz(14,c,0) and (0 < 1)) and mblk(14, x // 256) == c else NaD(c,i,j,k)
def NbD(c: Nat, i: Nat, j: Nat, k: Nat) -> Real:
    return sum((sum((wq(hq(m))*(hc(cI(c,1),j,b,m)*Na(c,i,b,m))) for m in range(nh(ot(cI(c,1)))))) for b in range(16))
@table(mtot(15))
def NbT(x: Nat) -> Real:
    c = mblk(15, x // 256)
    r = x - moff(15,c)
    k = r % msz(15,c,2)
    j = r // msz(15,c,2) % msz(15,c,1)
    i = r // msz(15,c,2) // msz(15,c,1)
    return NbD(c,i,j,k) if i < msz(15,c,0) and (0 < 1) else real(0)
def Nb(c: Nat, i: Nat, j: Nat, k: Nat) -> Real:
    x = moff(15,c) + (k + (j + i*msz(15,c,1))*msz(15,c,2))
    return NbT(x) if j < msz(15,c,1) and k < msz(15,c,2) and (i < msz(15,c,0) and (0 < 1)) and mblk(15, x // 256) == c else NbD(c,i,j,k)
def SaD(c: Nat, i: Nat, j: Nat, k: Nat) -> Real:
    return sum((sum((oc(cI(c,0),i+1,a,m)*sum((ang(cI(c,4),a,j,n)*radO(cI(c,2),m,k,16*dg(a)+4*dg(j)+n)) for n in range(dg(a)+1))) for m in range(no(ot(cI(c,0)))))) for a in range(16))
@table(mtot(16))
def SaT(x: Nat) -> Real:
    c = mblk(16, x // 256)
    r = x - moff(16,c)
    k = r % msz(16,c,2)
    j = r // msz(16,c,2) % msz(16,c,1)
    i = r // msz(16,c,2) // msz(16,c,1)
    return SaD(c,i,j,k) if i < msz(16,c,0) and (0 < 1) else real(0)
def Sa(c: Nat, i: Nat, j: Nat, k: Nat) -> Real:
    x = moff(16,c) + (k + (j + i*msz(16,c,1))*msz(16,c,2))
    return SaT(x) if j < msz(16,c,1) and k < msz(16,c,2) and (i < msz(16,c,0) and (0 < 1)) and mblk(16, x // 256) == c else SaD(c,i,j,k)
def SbD(c: Nat, i: Nat, j: Nat, k: Nat) -> Real:
    return sum((sum((oc(cI(c,1),j+1,b,m)*Sa(c,i,b,m)) for m in range(no(ot(cI(c,1)))))) for b in range(16))
@table(mtot(17))
def SbT(x: Nat) -> Real:
    c = mblk(17, x // 256)
    r = x - moff(17,c)
    k = r % msz(17,c,2)
    j = r // msz(17,c,2) % msz(17,c,1)
    i = r // msz(17,c,2) // msz(17,c,1)
    return SbD(c,i,j,k) if i < msz(17,c,0) and (0 < 1) else real(0)
def Sb(c: Nat, i: Nat, j: Nat, k: Nat) -> Real:
    x = moff(17,c) + (k + (j + i*msz(17,c,1))*msz(17,c,2))
    return SbT(x) if j < msz(17,c,1) and k < msz(17,c,2) and (i < msz(17,c,0) and (0 < 1)) and mblk(17, x // 256) == c else SbD(c,i,j,k)
nM = nn(11)
@table(nM)
def mA(i: Nat) -> Nat:
    return ml(i)%11776//64
@table(nM)
def mK(i: Nat) -> Nat:
    return ml(i)%11776%64
# fMl
assert all((sum((1 if ml(i)%11776 == g else 0) for i in range(nM)) == sum((sum((1 if (64*A+k)%11776 == g else 0) for k in range(nm(ty(A))))) for A in range(184))) for g in range(11776))
def Nv(i: Nat, j: Nat) -> Real:
    return Nb(cls(mA(j),mA(i)),mK(j),mK(i),0) if 92 <= mA(i) and mA(j) < 92 else Nb(cls(mA(i),mA(j)),mK(i),mK(j),0)
def Sv(i: Nat, j: Nat) -> Real:
    return Sb(cls(mA(j),mA(i)),mK(j),mK(i),0) if 92 <= mA(i) and mA(j) < 92 else Sb(cls(mA(i),mA(j)),mK(i),mK(j),0)
@table(nM,nM)
def Pm(i: Nat, j: Nat) -> Real:
    return Pd(max(i,j),max(i,j)-min(i,j)) if max(i,j)-min(i,j) < nn(12) else real(0)
def mNP(i: Nat, j: Nat) -> Real:
    return Pm(i,j)-Nv(i,j)-(sum((real(0) if Pm(i,r) == zero else Pm(i,r)*Pm(j,r)) for r in range(nM)) if max(i,j)-min(i,j) < 2*nn(12) else real(0))
# fNP
assert psd(nM, lambda i, j: real(0) if i < j else mNP(i,j) if i == j else 2*mNP(i,j))
# fPP
assert psd(nM, lambda i, j: real(0) if i < j else Pm(i,j) if i == j else 2*Pm(i,j))
@table(nM,184)
def Ka(i: Nat, B: Nat) -> Real:
    return sum(((real(0) if Pm(i,j) == 0 else Pm(i,j)*Sv(i,j)) if mA(j) == B else real(0)) for j in range(nM))
@table(184,184)
def Kb(A: Nat, B: Nat) -> Real:
    return sum((Ka(i,B) if mA(i) == A else real(0)) for i in range(nM))
@table(2,184,nS(2))
def Lm(s: Nat, A: Nat, o: Nat) -> Real:
    return (Ld(s,o,A) if A < 92 else (real(1) if s == 0 else -1)*Ld(s,o,A-92))/sqrt(2)
@table(184,184)
def LLm(i: Nat, j: Nat) -> Real:
    return sum((Lm(0,i,o)*Lm(0,j,o)) for o in range(nS(2)))+sum((Lm(1,i,o)*Lm(1,j,o)) for o in range(nS(2)))
# fK
assert psd(184, lambda i, j: (tp(ty(i),12) if i == j else real(0))-1/2*Kb(i,j)-(1+pp(3))*LLm(i,j))
# fL
assert psd(184, lambda i, j: (1+1/eta(ty(i),0) if i == j else real(0))-(1+1/pp(3))*LLm(i,j))
@table(go(5))
def gA(i: Nat) -> Nat:
    return gl(i)%47104//512
@table(go(5))
def gF(i: Nat) -> Nat:
    return gl(i)%47104%512
# fGl
assert all((all((sum((1 if gl(go(3 if f == 0 else f*f)+i)%47104 == g else 0) for i in range(ng(3 if f == 0 else f*f))) == sum((sum((1 if (512*A+(2*k+1+f))%47104 == g else 0) for k in range(nm(ty(A))+1 if f < 2 else 0))+sum((sum((1 if (512*A+fid(f,ty(A),a,n))%47104 == g else 0) for n in range(ns(f,ty(A),deg(a))))) for a in range(49))) for A in range(92))) for g in range(47104))) for f in range(3))
nF = ng(5)
nR = nn(13)
# fG2
assert ng(2) == 92 and nS(1) == ng(1) and go(0) == 0 and nF <= ng(0) and all((gA(go(2)+i) == i and gF(go(2)+i) == 0) for i in range(92)) and all((fl(ty(gA(i)),gF(i)) == 1) for i in range(nF))
def t4(a: Nat, b: Nat, q: Real, X: Real, qd: Real, x0: Real, y0: Real, z0: Real, x1: Real, y1: Real, z1: Real, x2: Real, y2: Real, z2: Real, c: Real, g: Real) -> Real:
    p = q+g
    e = g/p
    return c*(exp(-X-e*qd)*(vol(p)*pol(a,b,x0+e*z0,x1+e*z1,x2+e*z2,y0+e*z0,y1+e*z1,y2+e*z2,1/(2*p))))
def t3(a: Nat, b: Nat, q: Real, X: Real, m: Real, x0: Real, y0: Real, z0: Real, x1: Real, y1: Real, z1: Real, x2: Real, y2: Real, z2: Real, t: Nat) -> Real:
    mq = m*q
    qd = q*(z0**2+z1**2+z2**2)
    h = qd-m
    return sum((real(0) if mq < pa(2,t,0,v386)*h else t4(a,b,q,X,qd,x0,y0,z0,x1,y1,z1,x2,y2,z2,(pc(2,t,0,v386)+pv1(t,v386)),pa(2,t,0,v386))) for v386 in range(pn(2,t,0)))
def t2(a: Nat, b: Nat, q: Real, X: Real, m: Real, x0: Real, y0: Real, P0: Real, x1: Real, y1: Real, P1: Real, x2: Real, y2: Real, P2: Real) -> Real:
    return sum((t3(a,b,q,X,m,x0,y0,ps(C,0)-P0,x1,y1,ps(C,1)-P1,x2,y2,ps(C,2)-P2,ty(C))) for C in range(184))
def t1(a: Nat, b: Nat, A: Nat, B: Nat, x: Real, y: Real) -> Real:
    X = x*y/(x+y)*dsq(A,B)
    P0 = ps(A,0)+y/(x+y)*(ps(B,0)-ps(A,0))
    P1 = ps(A,1)+y/(x+y)*(ps(B,1)-ps(A,1))
    P2 = ps(A,2)+y/(x+y)*(ps(B,2)-ps(A,2))
    return real(0) if pp(4) < X else t2(a,b,x+y,X,pp(4)-X,P0-ps(A,0),P0-ps(B,0),P0,P1-ps(A,1),P1-ps(B,1),P1,P2-ps(A,2),P2-ps(B,2),P2)
def fa(A: Nat, j: Nat) -> Nat:
    return sla(ty(A),fs(ty(A),j))
def fsh(A: Nat, j: Nat) -> Nat:
    return ssh(ty(A),fs(ty(A),j))
def t0(A: Nat, i: Nat, B: Nat, j: Nat) -> Real:
    return sum(sum(((fc(oy(A),i,0))*sc(ty(A),fsh(A,i),v387))*((fc(oy(B),j,0))*sc(ty(B),fsh(B,j),v388))*t1(fa(A,i),fa(B,j),A,B,ex(si(ty(A),fsh(A,i),v387)),ex(si(ty(B),fsh(B,j),v388))) for v388 in range(sn(ty(B),fsh(B,j)))) for v387 in range(sn(ty(A),fsh(A,i))))
def abT(t: Nat) -> Real:
    return sum(abs((pc(2,t,0,v389)+pv1(t,v389)))*(exp(-(7/8*pp(4)))*vol(7/8*pa(2,t,0,v389))) for v389 in range(pn(2,t,0)))
abW = sum((abT(ty(C))) for C in range(184))
@table(184,512)
def abF(A: Nat, j: Nat) -> Real:
    return sum(abs(((fc(oy(A),j,0))*sc(ty(A),fsh(A,j),v390)))*(4*sqrt(24/ex(si(ty(A),fsh(A,j),v390)))**deg(fa(A,j))) for v390 in range(sn(ty(A),fsh(A,j))))
@table(nF)
def wab(i: Nat) -> Real:
    return exp(wal(i))
# fErr
assert all((all((abF(gA(i),gF(i))*abF(gA(j),gF(j))*abW+abF(gA(i),gF(i))*abF(gA(j)+92,gF(j))*abW <= wab(i)*wab(j)) for j in range(nF))) for i in range(nF))
@table(nF,nF,2)
def WT(i: Nat, j: Nat, h: Nat) -> Real:
    return real(0) if i < j else t0(gA(i),gF(i),gA(j)+92*h,gF(j))
def WS(s: Nat, i: Nat, j: Nat) -> Real:
    return WT(max(i,j),min(i,j),0)+(real(1) if s == 0 else -1)*WT(max(i,j),min(i,j),1)
def AE0(s: Nat, i: Nat, j: Nat) -> Real:
    return stb1(cls(gA(i),gA(j)),gF(i),gF(j),0)+(real(1) if s == 0 else -1)*stb1(cls(gA(i),gA(j)+92),gF(i),gF(j),0)
def AE2(s: Nat, i: Nat, j: Nat) -> Real:
    return stb2(cls(gA(i),gA(j)),gF(i),gF(j),0)+(real(1) if s == 0 else -1)*stb2(cls(gA(i),gA(j)+92),gF(i),gF(j),0)
def AE1(s: Nat, i: Nat, j: Nat) -> Real:
    return AE0(s,j,i) if 256*oy(gA(j))+gA(j) > 256*oy(gA(i))+gA(i) else AE0(s,i,j)
@table(2,ng(0),ng(0))
def QT(s: Nat, i: Nat, j: Nat) -> Real:
    return AE2(s,i,j)
@table(2)
def occ(s: Nat) -> Real:
    return sum((sum((chi(s,o,i)*sum((chi(s,o,j)*QT(s,i,j)) for j in range(ng(0)))) for i in range(ng(0)))) for o in range(nS(0)))
def CCq(q: Nat) -> Real:
    return sum((sum(sum((pc(0,ty(A),q,v391)*pc(1,ty(A),q,v392))*(sum(pc(1,ty(A),q,v393)*mom(0+1,(pa(0,ty(A),q,v391)+pa(1,ty(A),q,v392))+pa(1,ty(A),q,v393)) for v393 in range(pn(1,ty(A),q)))) for v392 in range(pn(1,ty(A),q))) for v391 in range(pn(0,ty(A),q))) if q < nb else sum(((sum(sum(kEv((pc(1,ty(A),q,v394)*pc(1,ty(B),q,v395)*(vol(pa(1,ty(A),q,v394)+pa(1,ty(B),q,v395))*(pa(1,ty(B),q,v395)/(pa(1,ty(A),q,v394)+pa(1,ty(B),q,v395)))**0)),(pa(1,ty(A),q,v394)*pa(1,ty(B),q,v395)/(pa(1,ty(A),q,v394)+pa(1,ty(B),q,v395))),dsq(A,B)) for v395 in range(pn(1,ty(B),q))) for v394 in range(pn(1,ty(A),q))))) for B in range(184))) for A in range(184))
Erep = sum((sum((real(Zt(ty(nA(i))))*Zt(ty(nA(j+1+i)))/sqrt(dsq(nA(j+1+i),nA(i)))) for j in range(92-(i+1)))) for i in range(92))
Eel = 242*(pp(0)+show(sum((res(oy(A))) for A in range(184)))+sum((tp(ty(A),3)) for A in range(184))+sum((real(0) if q < nb else wq(q)*vol(2*(2*tq(q)))) for q in range(nq))/2)+show(sum((wq(q)*CCq(q)) for q in range(nq)))/2+sum((cP(ty(A))) for A in range(184))*show(pCC)+2*show(occ(0)+occ(1))
# fE
assert 0 <= Eel and show(Eel-Erep) <= 1260.36
e1 = nn(5)/1048576+8*sum((tp(ty(A),1)) for A in range(184))
e2 = e1+8*sum((tp(ty(A),0)) for A in range(184))
gg = 1-e2-8*sum((tp(ty(A),2)) for A in range(184))
# fGG
assert 0 < gg
@table(2,go(4),go(3))
def AT(s: Nat, i: Nat, j: Nat) -> Real:
    return AE1(s,i,j)
@table(2,ng(4),nF)
def ZT(s: Nat, i: Nat, j: Nat) -> Real:
    return AE0(s,j,go(4)+i)
@table(2,3,nR,max(ng(0),ng(1)))
def CX(s: Nat, f: Nat, r: Nat, i: Nat) -> Real:
    return real(0) if ng(f) <= i else e1*(CP(s,r,i) if i < nF else real(0))+sum((Sd(s,0,r,o)*chi(s,o,i)) for o in range(nS(0))) if f == 0 else Sd(s,1,r,i) if f == 1 else sum((Sd(s,2,r,o)*Ld(s,o,i)) for o in range(nS(2)))
@table(2,go(4),nR)
def BX(s: Nat, i: Nat, r: Nat) -> Real:
    return sum((sum((CX(s,f,r,j)*AT(s,i,go(f)+j)) for j in range(ng(f)))) for f in range(3))
@table(2,ng(4),nR)
def BZ(s: Nat, i: Nat, r: Nat) -> Real:
    return sum((CP(s,r,j)*ZT(s,i,j)) for j in range(nF))
@table(2,nF,nF)
def MW(s: Nat, i: Nat, j: Nat) -> Real:
    return e2*AT(s,i,j)+(WS(s,i,j)+(nF*wab(i)**2 if i == j else real(0)))
@table(2,nF,nR)
def BW(s: Nat, i: Nat, r: Nat) -> Real:
    return sum((CP(s,r,j)*MW(s,i,j)) for j in range(nF))
@table(2,nR,nR)
def mR(s: Nat, i: Nat, j: Nat) -> Real:
    return (real(1) if i == j else real(0))-sum((sum((CX(s,f,i,m)*BX(s,go(f)+m,j)) for m in range(ng(f)))) for f in range(3))-gg*(sum((CP(s,i,m)*BW(s,m,j)) for m in range(nF))-sum((BZ(s,m,i)*BZ(s,m,j)) for m in range(ng(4)))+sum((sum((Sd(s,f,i,o)*Sd(s,f,j,o)) for o in range(nS(f)))) for f in range(3)))
# fR
assert all((psd(nR, lambda i, j: mR(s,i,j))) for s in range(2))
def mY(s: Nat, i: Nat, j: Nat) -> Real:
    return (gg if i == j else real(0))-AE1(s,go(3)+i,go(3)+j)+sum((BX(s,go(3)+i,r)*BX(s,go(3)+j,r)) for r in range(nR))
# fY
assert all((psd(ng(3), lambda i, j: real(0) if i < j else mY(s,i,j) if i == j else 2*mY(s,i,j))) for s in range(2))
```

The certificate's arrays, by value or by size: qpar: 64 × 3; ppar: 16 × 3; rgl: 7 × 40000; pv1: 3 × 32; pC: 3 × 7 × 16 × 16; pM: 3 × 7 × 16 × 16; cQ: 3 × 7 × 16 × 1400; tabN: 5 × 3 × 10001; nsub: 5 × 3 × 10000; gn = [1452, 24, 58]; gr: 3 × 2000; Pd: 1862 × 320; pn: 7 × 3 × 64; pc: 7 × 3 × 64 × 32; pl: 7 × 3 × 64 × 32; sn: 3 × 116; shl: 3 × 116; si: 3 × 116 × 117; sc: 3 × 116 × 117; bi: 3 × 7 × 16384; bcode: 3 × 7 × 2048; nS = [54, 1098, 61]; Sd: 2 × 3 × 220 × 1098; CP: 2 × 220 × 1125; chi: 2 × 54 × 1521; msz: 18 × 5207 × 3; moff: 18 × 5207; mtot: 18; mblk: 18 × 282563; par: 16; tpar: 3 × 16; hel: 20; oel: 3 × 16; etl: 3 × 64; wal: 1125; sa0: 3 × 403; fs: 3 × 512; ssh: 3 × 403; fl: 3 × 512; nn = [51, 3, 9, 117, 12096, 419856, 1400, 403, 2101, 568, 116, 1862, 320, 220, 5040, 14400]; tn: 3 × 384; ns: 4 × 3 × 7; sid: 3 × 3 × 7 × 17; fid: 3 × 3 × 49 × 17; hq = [3, 3, 3, 4, 4, 4, 5, 5, 6, 0, 0, 0, 1, 1, 1, 2, 2, 2]; cls: 184 × 184; cI: 5207 × 5; dI: 917 × 3; gl: 9629; go = [0, 1521, 2619, 2711, 6719, 9629]; ng = [1521, 1098, 92, 4008, 2910, 1125]; ml: 1862; lpar: 7 × 4; exl: 117; fc: 18 × 512 × 700; hc: 18 × 32 × 16 × 20; oc: 18 × 33 × 16 × 16; cd: 2101 × 3; dval: 568; Ld: 2 × 61 × 92.

The calls to `show` printed:

```text
[22.82788569853170352297313 +/- 1.8e-27]
[20.00355776136473486861903 +/- 4.97e-24]
[5696.660155494933055384337 +/- 8.95e-24]
[0.005752901616617636261809478 +/- 6.38e-19]
[1260.349485608714447684194 +/- 1.55e-16]
```

## Proof

Comments that start with `-->` or `/->` are Lean's own output: what is new in the first goal and its hypotheses before the next tactic, apart from very long entries. In them, … is a subterm that hasn't changed since that goal or hypothesis was last shown.

```lean
section PartA
noncomputable section
open MeasureTheory Real Numerics
open Finset (range)
section Classes
variable {E F : Type} [NormedAddCommGroup E] [NormedAddCommGroup F] {f g : E → ℝ}
structure Gro (f : E → ℝ) : Prop where
  c : Continuous f
  b : ∃ k C : ℝ, 0 ≤ C ∧ ∀ x, |f x| ≤ C * exp (k * ‖x‖)
structure Dec (f : E → ℝ) : Prop where
  c : Continuous f
  b : ∀ k : ℝ, ∃ C : ℝ, 0 ≤ C ∧ ∀ x, |f x| ≤ C * exp (k * ‖x‖)
lemma Dec.gro (h : Dec f) : Gro f := ⟨h.c, 0, h.b 0⟩
lemma Gro.const (c : ℝ) : Gro (fun _ : E => c) := ⟨by fun_prop, 0, |c|, by simp, by simp⟩
lemma Dec.zero : Dec (fun _ : E => (0:ℝ)) := ⟨by fun_prop, fun k => ⟨0, by simp⟩⟩
lemma bmul {a b C D k l r : ℝ} (h : |a| ≤ C * exp (k*r)) (h' : |b| ≤ D * exp (l*r)) : |a*b| ≤ C*D*exp ((k+l)*r) := by
  rw [abs_mul, add_mul, exp_add]
  exact (mul_le_mul h h' (abs_nonneg _) ((abs_nonneg _).trans h)).trans_eq (by ring)
lemma Gro.mul (h : Gro f) (h' : Gro g) : Gro fun x => f x * g x := by
  obtain ⟨k,C,hC,a⟩ := h.b; obtain ⟨l,D,hD,b⟩ := h'.b
  --> k C : ℝ;  hC : 0 ≤ C;  a : ∀ (x : E), |f x| ≤ C * rexp (k * ‖x‖);  l D : ℝ;  hD : 0 ≤ D
  --> b : ∀ (x : E), |g x| ≤ D * rexp (l * ‖x‖)
  exact ⟨h.c.mul h'.c, k+l, C*D, by positivity, fun x => bmul (a x) (b x)⟩
lemma Dec.mull (h : Gro f) (h' : Dec g) : Dec fun x => f x * g x := by
  refine ⟨h.c.mul h'.c, fun m => ?_⟩
  --> m : ℝ  ⊢ ∃ C, 0 ≤ C ∧ ∀ (x : E), |f x * g x| ≤ C * rexp (m * ‖x‖)
  obtain ⟨k,C,hC,a⟩ := h.b; obtain ⟨D,hD,b⟩ := h'.b (m-k)
  --> k C : ℝ;  hC : 0 ≤ C;  a : ∀ (x : E), |f x| ≤ C * rexp (k * ‖x‖);  D : ℝ;  hD : 0 ≤ D
  --> b : ∀ (x : E), |g x| ≤ D * rexp ((m - k) * ‖x‖)
  exact ⟨C*D, by positivity, fun x => by simpa using bmul (a x) (b x)⟩
lemma Dec.mulr (h : Dec f) (h' : Gro g) : Dec fun x => f x * g x := by simpa [mul_comm] using Dec.mull h' h
lemma Gro.add (h : Gro f) (h' : Gro g) : Gro fun x => f x + g x := by
  obtain ⟨k,C,hC,a⟩ := h.b; obtain ⟨l,D,hD,b⟩ := h'.b
  --> k C : ℝ;  hC : 0 ≤ C;  a : ∀ (x : E), |f x| ≤ C * rexp (k * ‖x‖);  l D : ℝ;  hD : 0 ≤ D
  --> b : ∀ (x : E), |g x| ≤ D * rexp (l * ‖x‖)
  refine ⟨h.c.add h'.c, max k l, C+D, by positivity, fun x => ?_⟩
  --> x : E  ⊢ |f x + g x| ≤ (C + D) * rexp (max k l * ‖x‖)
  grw [abs_add_le, a, b, add_mul]; /-> ⊢ C * rexp (k * ‖x‖) + D * rexp (l * ‖x‖) ≤ C * rexp (max k l * ‖x‖) + D * rexp (max k l * ‖x‖) -/ gcongr <;> simp
lemma Dec.add (h : Dec f) (h' : Dec g) : Dec fun x => f x + g x := by
  refine ⟨h.c.add h'.c, fun m => ?_⟩
  --> m : ℝ  ⊢ ∃ C, 0 ≤ C ∧ ∀ (x : E), |f x + g x| ≤ C * rexp (m * ‖x‖)
  obtain ⟨C,hC,a⟩ := h.b m; obtain ⟨D,hD,b⟩ := h'.b m
  --> C : ℝ;  hC : 0 ≤ C;  a : ∀ (x : E), |f x| ≤ C * rexp (m * ‖x‖);  D : ℝ;  hD : 0 ≤ D
  --> b : ∀ (x : E), |g x| ≤ D * rexp (m * ‖x‖)
  exact ⟨C+D, by positivity, fun x => by grw [abs_add_le, a, b, add_mul]⟩
lemma Gro.neg (h : Gro f) : Gro fun x => -f x := by simpa using (Gro.const (-1)).mul h
lemma Dec.neg (h : Dec f) : Dec fun x => -f x := by simpa using h.mull (Gro.const (-1))
lemma Gro.sub (h : Gro f) (h' : Gro g) : Gro fun x => f x - g x := h.add h'.neg
lemma Dec.sub (h : Dec f) (h' : Dec g) : Dec fun x => f x - g x := h.add h'.neg
lemma Gro.div (h : Gro f) (c : ℝ) : Gro fun x => f x / c := h.mul (.const _)
lemma Dec.div (h : Dec f) (c : ℝ) : Dec fun x => f x / c := h.mulr (.const _)
lemma Gro.pow (h : Gro f) (n : ℕ) : Gro fun x => f x ^ n := by
  induction n with
  --> ⊢ Gro fun x => f x ^ 0
  | zero => simpa using Gro.const 1
  --> i : Gro fun x => f x ^ n  ⊢ Gro fun x => f x ^ (n + 1)
  | succ n i => exact i.mul h
lemma Dec.sq (h : Dec f) : Dec fun x => f x ^ 2 := h.mull (h.gro.pow 1)
lemma Gro.sum {ι : Type} {s : Finset ι} {f : ι → E → ℝ} (h : ∀ i, Gro (f i)) : Gro fun x => ∑ i ∈ s, f i x := by
  induction s using Finset.cons_induction with
  --> ⊢ Gro fun x => ∑ i ∈ ∅, f i x
  | empty => exact .const 0
  --> a : ι;  h✝ : a ∉ s;  i : Gro fun x => ∑ i ∈ s, f i x  ⊢ Gro fun x => ∑ i ∈ Finset.cons a s h✝, f i x
  | cons a s _ i => simpa using (h a).add i
lemma Dec.sum {ι : Type} {s : Finset ι} {f : ι → E → ℝ} (h : ∀ i, Dec (f i)) : Dec fun x => ∑ i ∈ s, f i x := …  -- left out, as it's much like another proof
lemma Gro.lin (h : Continuous f) (b : ∀ x, |f x| ≤ ‖x‖) : Gro f :=
  ⟨h, 1, 1, by simp, fun x => by simp; /-> ⊢ |f x| ≤ rexp ‖x‖ -/ linarith [b x, add_one_le_exp ‖x‖]⟩
lemma Gro.id : Gro fun x : ℝ => x := .lin (by fun_prop) (by simp)
lemma Gro.co (i : Fin 3) : Gro fun x : Space => x i := .lin (by fun_prop) fun x => PiLp.norm_apply_le x i
lemma Gro.comp (h : Gro f) (m : F → E) (c : Continuous m) (a b : ℝ) (H : ∀ x, ‖m x‖ ≤ a*‖x‖+b) : Gro fun x => f (m x) := by
  obtain ⟨k,C,hC,e⟩ := h.b
  --> k C : ℝ;  hC : 0 ≤ C;  e : ∀ (x : E), |f x| ≤ C * rexp (k * ‖x‖)
  refine ⟨h.c.comp c, |k| * a, C*exp (|k| * b), by positivity, fun x => ?_⟩
  --> x : F  ⊢ |f (m x)| ≤ C * rexp (|k| * b) * rexp (|k| * a * ‖x‖)
  grw [e, mul_assoc C, ← exp_add]; gcongr 2
  --> ⊢ k * ‖m x‖ ≤ |k| * b + |k| * a * ‖x‖
  nlinarith [H x, le_abs_self k, abs_nonneg k, norm_nonneg (m x)]
lemma Dec.bd (h : Dec f) (k : ℝ) : ∃ C, 0 ≤ C ∧ ∀ x r b, 0 ≤ r → r ≤ ‖x‖ + b → |f x| ≤ C*exp (|k| * b)*exp (k*r) := by
  obtain ⟨C,hC,e⟩ := h.b (-|k|)
  --> C : ℝ;  hC : 0 ≤ C;  e : ∀ (x : E), |f x| ≤ C * rexp (-|k| * ‖x‖)
  refine ⟨C, hC, fun x r b h0 h1 => ?_⟩
  --> x : E;  r b : ℝ;  h0 : 0 ≤ r;  h1 : r ≤ ‖x‖ + b
  grw [e, mul_assoc C, ← exp_add]; gcongr 2
  --> ⊢ -|k| * ‖x‖ ≤ |k| * b + k * r
  nlinarith [neg_abs_le k, abs_nonneg k]
lemma Dec.comp (h : Dec f) (m : F → E) (c : Continuous m) (b : ℝ) (H : ∀ x, ‖x‖ ≤ ‖m x‖+b) : Dec fun x => f (m x) := by
  refine ⟨h.c.comp c, fun k => ?_⟩
  --> k : ℝ  ⊢ ∃ C, 0 ≤ C ∧ ∀ (x : F), |f (m x)| ≤ C * rexp (k * ‖x‖)
  obtain ⟨C,hC,e⟩ := h.bd k
  --> C : ℝ;  hC : 0 ≤ C
  --> e : ∀ (x : E) (r b : ℝ), 0 ≤ r → r ≤ ‖x‖ + b → |f x| ≤ C * rexp (|k| * b) * rexp (k * r)
  exact ⟨C*exp (|k| * b), by positivity, fun x => e _ _ _ (norm_nonneg _) (H x)⟩
lemma Gro.shift (h : Gro f) (R : E) : Gro fun x => f (x-R) := h.comp _ (by fun_prop) 1 ‖R‖ fun x => by simpa using norm_sub_le x R
lemma Dec.shift (h : Dec f) (R : E) : Dec fun x => f (x-R) := h.comp _ (by fun_prop) ‖R‖ fun x => norm_le_norm_sub_add x R
lemma Dec.shift' (h : Dec f) (R : E) : Dec fun x => f (x+R) := by simpa using h.shift (-R)
lemma Dec.refl (h : Dec f) (R : E) : Dec fun x => f (R-x) := h.comp _ (by fun_prop) ‖R‖ fun x => by
  --> ⊢ ‖x‖ ≤ ‖R - x‖ + ‖R‖
  rw [norm_sub_rev]; /-> ⊢ ‖x‖ ≤ ‖x - R‖ + ‖R‖ -/ exact norm_le_norm_sub_add x R
lemma Dec.gau {a : ℝ} (h : 0 < a) : Dec fun x : E => exp (-a*‖x‖^2) := by
  refine ⟨by fun_prop, fun k => ⟨exp (a*(k/a/2)^2), by positivity, fun x => ?_⟩⟩
  --> k : ℝ;  x : E  ⊢ |rexp (-a * ‖x‖ ^ 2)| ≤ rexp (a * (k / a / 2) ^ 2) * rexp (k * ‖x‖)
  rw [abs_exp, ← exp_add]; gcongr 1
  --> ⊢ -a * ‖x‖ ^ 2 ≤ a * (k / a / 2) ^ 2 + k * ‖x‖
  have : k*‖x‖ = a*(k/a)*‖x‖ := by field_simp
  nlinarith [mul_nonneg h.le (sq_nonneg (‖x‖+k/a/2))]
lemma Dec.cpt (c : Continuous f) (h : HasCompactSupport f) : Dec f := by
  refine ⟨c, fun k => ?_⟩
  --> k : ℝ  ⊢ ∃ C, 0 ≤ C ∧ ∀ (x : E), |f x| ≤ C * rexp (k * ‖x‖)
  obtain ⟨C,e⟩ := (h.mul_right (f' := fun x => exp (-(k*‖x‖)))).exists_bound_of_continuous (by fun_prop)
  --> C : ℝ;  e : ∀ (x : E), ‖(f * fun x => rexp (-(k * ‖x‖))) x‖ ≤ C
  refine ⟨C, (norm_nonneg _).trans (e 0), fun x => ?_⟩
  --> x : E
  simpa [exp_neg, mul_inv_le_iff₀ (exp_pos _)] using e x
variable [NormedSpace ℝ E] [FiniteDimensional ℝ E] [MeasureSpace E] [BorelSpace E] [(volume : Measure E).IsAddHaarMeasure]
lemma int_exp : Integrable fun x : E => exp (-(Module.finrank ℝ E+1) * ‖x‖) := by
  refine (integrable_one_add_norm (r := Module.finrank ℝ E+1) (by simp)).mono' (by fun_prop) (.of_forall fun x => ?_)
  --> x : E  ⊢ ‖rexp (-(↑(Module.finrank ℝ E) + 1) * ‖x‖)‖ ≤ (1 + ‖x‖) ^ (-(↑(Module.finrank ℝ E) + 1))
  rw [norm_eq_abs, abs_exp, mul_comm, exp_mul]
  --> ⊢ rexp ‖x‖ ^ (-(↑(Module.finrank ℝ E) + 1)) ≤ (1 + ‖x‖) ^ (-(↑(Module.finrank ℝ E) + 1))
  exact rpow_le_rpow_of_nonpos (by positivity) (by linarith [add_one_le_exp ‖x‖]) (neg_nonpos.2 (by positivity))
lemma Dec.int (h : Dec f) : Integrable f := by
  obtain ⟨C,hC,e⟩ := h.b (-(Module.finrank ℝ E+1))
  --> C : ℝ;  hC : 0 ≤ C;  e : ∀ (x : E), |f x| ≤ C * rexp (-(↑(Module.finrank ℝ E) + 1) * ‖x‖)
  exact (int_exp.const_mul C).mono' h.c.aestronglyMeasurable (.of_forall e)
lemma iadd (h : Dec f) (h' : Dec g) : ∫ x, f x + g x = (∫ x, f x) + ∫ x, g x := integral_add h.int h'.int
lemma isub (h : Dec f) (h' : Dec g) : ∫ x, f x - g x = (∫ x, f x) - ∫ x, g x := integral_sub h.int h'.int
lemma isum {ι : Type} {s : Finset ι} {f : ι → E → ℝ} (h : ∀ i, Dec fun x => f i x) : ∫ x, ∑ i ∈ s, f i x = ∑ i ∈ s, ∫ x, f i x :=
  integral_finset_sum _ fun i _ => (h i).int
end Classes
lemma icongr {E : Type} [MeasurableSpace E] {μ : Measure E} {f g : E → ℝ} (h : ∀ x, f x = g x) : ∫ x, f x ∂μ = ∫ x, g x ∂μ := by simp only [h]
lemma scongr {ι : Type} {s : Finset ι} {f g : ι → ℝ} (h : ∀ i ∈ s, f i = g i) : ∑ i ∈ s, f i = ∑ i ∈ s, g i := Finset.sum_congr rfl h
lemma mr {i n : ℕ} (h : i ∈ range n) : i < n := Finset.mem_range.1 h

def n2 (x : Space) : ℝ := x 0^2 + x 1^2 + x 2^2
lemma n2_eq (x : Space) : n2 x = ‖x‖^2 := by simp [EuclideanSpace.norm_sq_eq, n2, Fin.sum_univ_three]
lemma n2_nn (x) : 0 ≤ n2 x := by unfold n2; positivity
lemma n2_rev (x y : Space) : n2 (x-y) = n2 (y-x) := by simp [n2_eq, norm_sub_rev]
@[fun_prop] lemma n2_cd : ContDiff ℝ 1 n2 := by unfold n2; /-> ⊢ ContDiff ℝ 1 fun x => x.ofLp 0 ^ 2 + x.ofLp 1 ^ 2 + x.ofLp 2 ^ 2 -/ fun_prop
@[fun_prop] lemma n2_c : Continuous n2 := n2_cd.continuous
lemma Gro.n2 : Gro fun x => n2 x := (((Gro.co 0).pow 2).add ((Gro.co 1).pow 2)).add ((Gro.co 2).pow 2)
lemma Gro.n2s (R) : Gro fun x => _root_.n2 (x-R) := Gro.n2.shift R
def ga (a : ℝ) (x : Space) := exp (-a * n2 x)
@[fun_prop] lemma ga_cd (a) : ContDiff ℝ 1 (ga a) := by unfold ga; /-> ⊢ ContDiff ℝ 1 fun x => rexp (-a * n2 x) -/ fun_prop
lemma dga {a} (h : 0 < a) : Dec fun x => ga a x := by simpa only [ga, n2_eq] using Dec.gau h
lemma dgas {a} (h : 0 < a) (R) : Dec fun x => ga a (x-R) := (dga h).shift R
lemma dga1 {a : ℝ} (h : 0 < a) : Dec fun x : ℝ => exp (-a*x^2) := by simpa using Dec.gau (E := ℝ) h

syntax "dec" : tactic
syntax "gro" : tactic
syntax "dec0" : tactic
syntax "gro0" : tactic
macro "ap " t:term : tactic => `(tactic| with_reducible apply $t)
macro_rules | `(tactic| dec0) => `(tactic| first | with_reducible assumption | ((first | ap dga | ap dgas | ap dga1); positivity) | (with_reducible apply_assumption -exfalso -symm; done))
macro_rules | `(tactic| gro0) => `(tactic| first | with_reducible assumption | ap Gro.const | ap Gro.id | ap Gro.co | ap Gro.n2 | ap Gro.n2s | (with_reducible apply_assumption -exfalso -symm; done))
macro_rules | `(tactic| gro) => `(tactic| first | gro0 | ((first | ap Gro.add | ap Gro.sub | ap Gro.mul | ap Gro.neg | ap Gro.div | ap Gro.pow | (ap Gro.sum; intro _)) <;> gro) | (ap Dec.gro; dec0))
macro_rules | `(tactic| dec) => `(tactic| first | ((first | ap Dec.add | ap Dec.sub | ap Dec.neg | ap Dec.div | ap Dec.sq | ap Dec.sum | with_reducible intro _) <;> dec) | (ap Dec.mull; rotate_left; (focus dec); (focus gro)) | (ap Dec.mulr; (focus dec); (focus gro)) | dec0)
macro "ilin" loc:(Lean.Parser.Tactic.location)? : tactic => `(tactic| simp (disch := dec) only [iadd, isub, isum, integral_const_mul, integral_mul_const, integral_neg, integral_div] $(loc)?)

def pd (i : Fin 3) (f : Space → ℝ) (x : Space) : ℝ := fderiv ℝ f x (EuclideanSpace.single i 1)
section PD
variable {f g : Space → ℝ} {i : Fin 3} {x : Space}
lemma cdd (h : ContDiff ℝ 1 f) : DifferentiableAt ℝ f x := h.differentiable (by simp) x
lemma pd_const (c : ℝ) : pd i (fun _ => c) x = 0 := by simp [pd]
lemma pd_co (j) : pd i (fun x => x j) x = if j = i then 1 else 0 := by
  rw [pd, show (fun x : Space => x j) = EuclideanSpace.proj (𝕜 := ℝ) j from rfl, ContinuousLinearMap.fderiv]; /-> ⊢ (EuclideanSpace.proj j) (EuclideanSpace.single i 1) = if j = i then 1 else 0 -/ simp
lemma pd_add (h : ContDiff ℝ 1 f) (h' : ContDiff ℝ 1 g) : pd i (fun x => f x + g x) x = pd i f x + pd i g x := by
  simp [pd, fderiv_fun_add (cdd h) (cdd h')]
lemma pd_sub (h : ContDiff ℝ 1 f) (h' : ContDiff ℝ 1 g) : pd i (fun x => f x - g x) x = pd i f x - pd i g x := by
  simp [pd, fderiv_fun_sub (cdd h) (cdd h')]
lemma pd_mul (h : ContDiff ℝ 1 f) (h' : ContDiff ℝ 1 g) : pd i (fun x => f x * g x) x = pd i f x * g x + f x * pd i g x := by
  simp [pd, fderiv_fun_mul (cdd h) (cdd h')]; /-> ⊢ f x * (fderiv ℝ g x) (EuclideanSpace.single i 1) + g x * (fderiv ℝ f x) (EuclideanSpace.single i 1) = (fderiv ℝ f x) (EuclideanSpace.single i 1) * g x + f x * (fderiv ℝ g x) (EuclideanSpace.single i 1) -/ ring
lemma pd_comp (h : ContDiff ℝ 1 f) {u : ℝ → ℝ} {d} (hu : HasDerivAt u d (f x)) : pd i (fun x => u (f x)) x = d * pd i f x := by
  exact congrArg (· (EuclideanSpace.single i 1)) (hu.comp_hasFDerivAt x (cdd h).hasFDerivAt).fderiv
lemma pd_pow (h : ContDiff ℝ 1 f) (n : ℕ) : pd i (fun x => f x^n) x = n * f x^(n-1) * pd i f x := pd_comp h (hasDerivAt_pow n _)
lemma pd_sum {ι : Type} {s : Finset ι} {f : ι → Space → ℝ} (h : ∀ j, ContDiff ℝ 1 fun x => f j x) : pd i (fun x => ∑ j ∈ s, f j x) x = ∑ j ∈ s, pd i (fun x => f j x) x := by
  simp [pd, fderiv_fun_sum (fun j _ => cdd (h j))]
lemma pd_shift' (f : Space → ℝ) (R) : pd i (fun x => f (x+R)) x = pd i f (x+R) := by simp [pd, fderiv_comp_add_right]
lemma pd_shift (f : Space → ℝ) (R) : pd i (fun x => f (x-R)) x = pd i f (x-R) := pd_shift' f (-R)
lemma pd_refl (h : ContDiff ℝ 1 f) (R) : pd i (fun x => f (R-x)) x = -pd i f (R-x) := by
  have : HasFDerivAt (fun x => f (R-x)) _ x := (cdd h).hasFDerivAt.comp x ((hasFDerivAt_id (𝕜 := ℝ) x).const_sub R)
  --> this : HasFDerivAt (fun x => f (R - x)) (fderiv ℝ f (R - x) ∘SL (-ContinuousLinearMap.id ℝ Space)) x
  simp [pd, this.fderiv]
lemma pd_n2 : pd i n2 x = 2 * x i := by
  unfold n2; simp (disch := fun_prop) only [pd_add, pd_pow, pd_co]; /-> ⊢ (((↑2 * x.ofLp 0 ^ (2 - 1) * if 0 = i then 1 else 0) + ↑2 * x.ofLp 1 ^ (2 - 1) * if 1 = i then 1 else 0) + ↑2 * x.ofLp 2 ^ (2 - 1) * if 2 = i then 1 else 0) = 2 * x.ofLp i -/ fin_cases i <;> simp
lemma pd_ga (a) : pd i (ga a) x = -2*a*x i * ga a x := by
  unfold ga; rw [pd_comp (by fun_prop) (hasDerivAt_exp _), pd_mul (by fun_prop) n2_cd, pd_const, pd_n2]; /-> ⊢ rexp (-a * n2 x) * (0 * n2 x + -a * (2 * x.ofLp i)) = -2 * a * x.ofLp i * rexp (-a * n2 x) -/ ring
lemma pd_c (h : ContDiff ℝ 1 f) (i) : Continuous (pd i f) := (h.continuous_fderiv (by simp)).clm_apply continuous_const
lemma fd_eq (f : Space → ℝ) (x v : Space) : fderiv ℝ f x v = ∑ i, v i * pd i f x := by
  conv_lhs => rw [← (EuclideanSpace.basisFun (Fin 3) ℝ).sum_repr v]
  simp [pd]
structure D1 (f : Space → ℝ) : Prop where
  c : ContDiff ℝ 1 f
  d : Dec f
  p : ∀ i, Dec fun x => pd i f x
lemma D1.zero : D1 fun _ => 0 := ⟨by fun_prop, .zero, fun i => by simpa [pd_const] using Dec.zero⟩
lemma D1.add (h : D1 f) (h' : D1 g) : D1 fun x => f x + g x :=
  ⟨h.c.add h'.c, h.d.add h'.d, fun i => by simpa only [pd_add h.c h'.c] using (h.p i).add (h'.p i)⟩
lemma D1.sub (h : D1 f) (h' : D1 g) : D1 fun x => f x - g x :=
  ⟨h.c.sub h'.c, h.d.sub h'.d, fun i => by simpa only [pd_sub h.c h'.c] using (h.p i).sub (h'.p i)⟩
lemma D1.mul (h : D1 f) (c : ContDiff ℝ 1 g) (d : Gro g) (p : ∀ i, Gro fun x => pd i g x) : D1 fun x => g x * f x :=
  ⟨c.mul h.c, h.d.mull d, fun i => by simpa only [pd_mul c h.c] using (h.d.mull (p i)).add ((h.p i).mull d)⟩
lemma D1.smul (h : D1 f) (c : ℝ) : D1 fun x => c * f x := h.mul (by fun_prop) (by gro) fun i => by simp only [pd_const]; /-> ⊢ Gro fun x => 0 -/ gro
lemma D1.sum {ι : Type} {s : Finset ι} {f : ι → Space → ℝ} (h : ∀ i, D1 (f i)) : D1 fun x => ∑ i ∈ s, f i x := by
  induction s using Finset.cons_induction with
  --> ⊢ D1 fun x => ∑ i ∈ ∅, f i x
  | empty => exact .zero
  --> a : ι;  h✝ : a ∉ s;  i : D1 fun x => ∑ i ∈ s, f i x  ⊢ D1 fun x => ∑ i ∈ Finset.cons a s h✝, f i x
  | cons a s _ i => simpa using (h a).add i
lemma D1.shift (h : D1 f) (R) : D1 fun x => f (x-R) :=
  ⟨h.c.comp (by fun_prop), h.d.shift R, fun i => by simpa only [pd_shift] using (h.p i).shift R⟩
lemma D1.shift' (h : D1 f) (R) : D1 fun x => f (x+R) := by simpa using h.shift (-R)
lemma D1.refl (h : D1 f) (R) : D1 fun x => f (R-x) :=
  ⟨h.c.comp (by fun_prop), h.d.refl R, fun i => by simpa only [pd_refl h.c] using ((h.p i).refl R).neg⟩
lemma D1.ibp (h : D1 f) (c : ContDiff ℝ 1 g) (d : Gro g) (p : Gro fun x => pd i g x) : ∫ x, g x * pd i f x + pd i g x * f x = 0 := by
  rw [iadd ((h.p i).mull d) (h.d.mull p), add_eq_zero_iff_eq_neg]
  --> ⊢ ∫ (x : Space), g x * pd i f x = -∫ (x : Space), pd i g x * f x
  exact integral_mul_fderiv_eq_neg_fderiv_mul_of_integrable (h.d.mull p).int ((h.p i).mull d).int (h.d.mull d).int (fun _ _ => cdd c) (fun _ _ => cdd h.c)
end PD
end
end PartA

section PartHP
abbrev Ex := ℕ × ℕ × ℕ
abbrev Po := List (ℚ × Ex)
def hpL : List Po := [[(1, 0, 0, 0)],
[(1, 0, 1, 0)],
[(1, 0, 0, 1)],
[(1, 1, 0, 0)],
[(1, 1, 1, 0)],
[(1, 0, 1, 1)],
[(2, 0, 0, 2), (-1, 2,… (a table of numbers)
end PartHP

section PartB
open Numerics
def hp (a : ℕ) : Po := hpL.getD (min a 48) []
def Ex.g (e : Ex) (i : Fin 3) : ℕ := if i.1 = 0 then e.1 else if i.1 = 1 then e.2.1 else e.2.2
def Ex.u (i : Fin 3) : Ex := if i.1 = 0 then (1,0,0) else if i.1 = 1 then (0,1,0) else (0,0,1)
def Ex.d (e : Ex) : ℕ := e.1+e.2.1+e.2.2
def pder (i : Fin 3) (p : Po) : Po := p.map fun t => (t.1 * t.2.g i, t.2 - Ex.u i)
def psm (c : ℚ) (p : Po) : Po := p.map fun t => (c*t.1, t.2)
def pmul (p q : Po) : Po := p.flatMap fun t => q.map fun s => (t.1*s.1, t.2+s.2)
def pins (t : ℚ × Ex) : Po → Po
  | [] => [t]
  | s :: r => if t.2 = s.2 then (t.1+s.1, s.2) :: r else s :: pins t r
def pnorm (p : Po) : Po := p.foldr pins []
def peq (p q : Po) : Bool := (pnorm (p ++ psm (-1) q)).all fun t => t.1 = 0
def psum (n : ℕ) (f : ℕ → Po) : Po := (List.range n).flatMap f
def pr2 : ℕ → Po
  | 0 => [(1,0,0,0)]
  | n+1 => pnorm (pmul (pr2 n) [(1,2,0,0),(1,0,2,0),(1,0,0,2)])
def gm : ℕ → ℕ
  | 0 => 1 | 1 => 0 | n+2 => (n+1) * gm n
def gd : ℕ → ℕ
  | 0 => 1 | 1 => 1 | n+2 => (n+3) * gd n
def emom (e : Ex) : ℚ := ((gm e.1 * gm e.2.1 * gm e.2.2 : ℕ) : ℚ) / gd e.d
def pmom : Po → ℚ
  | [] => 0
  | t :: r => if gm t.2.1 * gm t.2.2.1 * gm t.2.2.2 = 0 then pmom r else t.1 * emom t.2 + pmom r
noncomputable def nsq (a : ℕ) : ℚ := (nsN a : ℚ) / nsD a
lemma k_deg : ∀ a < 49, deg a < 7 ∧ (a ≠ 0 → deg a ≠ 0) ∧ 0 < nsq a ∧ ∀ t ∈ hp a, t.2.d = deg a := by decide +kernel
lemma k_gJ : ∀ a < 49, ∀ i < 3, ∀ j < gL a i, gJ a i j < a ∧ deg a = deg (gJ a i j) + 1 := by decide +kernel
lemma k_der : ∀ a < 49, ∀ i : Fin 3, peq (pder i (hp a)) (psum (gL a i) fun j =>
  psm (((gP (2*(3*a+i)+j) : ℚ) - gM (2*(3*a+i)+j)) / gD (2*(3*a+i)+j)) (hp (gJ a i j))) := by decide +kernel
lemma k_lap : ∀ a < 49, peq (pder 0 (pder 0 (hp a)) ++ pder 1 (pder 1 (hp a)) ++ pder 2 (pder 2 (hp a))) [] := by decide +kernel
lemma k_orth : ∀ a < 49, ∀ b ≤ a, pmom (pmul (hp a) (hp b)) = if a = b then nsq a else 0 := by
  intro a h; /-> a : ℕ;  h : a < 49 -/ interval_cases a <;> decide +kernel
lemma k_add : ∀ l < 7, peq (psum 49 fun a => if deg a = l then psm (nsq a)⁻¹ (pmul (hp a) (hp a)) else []) (psm (2*l+1) (pr2 l)) := by decide +kernel
noncomputable def spc (e : Ex) (a : ℕ) : ℚ := if deg a ≤ e.d then pmom (pmul [(1,e)] (hp a)) / nsq a else 0
lemma k_span : ∀ i < 7, ∀ j < 7, ∀ k < 7, i+j+k < 7 → peq [(1,i,j,k)] (psum 49 fun a =>
  if spc (i,j,k) a = 0 then [] else psm (spc (i,j,k) a) (pmul (hp a) (pr2 ((i+j+k-deg a)/2)))) := by
  intro a h; /-> a : ℕ;  h : a < 7  ⊢ ∀ j < 7, ∀ k < 7, a + j + k < 7 → peq [(1, a, j, k)] (psum 49 fun a_4 => if spc (a, j, k) a_4 = 0 then [] else psm (spc (a, j, k) a_4) (pmul (hp a_4) (pr2 ((a + j + k - deg a_4) / 2)))) = true -/ interval_cases a <;> decide +kernel
end PartB

section PartC
noncomputable section
open MeasureTheory Real Numerics
open Finset (range)
def mo (e : Ex) (x : Space) : ℝ := x 0^e.1 * x 1^e.2.1 * x 2^e.2.2
def pev (p : Po) (x : Space) : ℝ := (p.map fun t => t.1 * mo t.2 x).sum
@[simp] lemma pev_nil : pev [] = fun _ => 0 := rfl
@[simp] lemma pev_cons (t p) : pev (t::p) = fun x => t.1 * mo t.2 x + pev p x := rfl
@[simp] lemma pev_app (p q x) : pev (p++q) x = pev p x + pev q x := by simp [pev]
@[simp] lemma pev_sm (c p x) : pev (psm c p) x = c * pev p x := by induction p <;> simp_all [psm]; /-> head✝ : ℚ × Ex;  tail✝ : List (ℚ × Ex);  tail_ih✝ : pev (List.map (fun t => (c * t.1, t.2)) tail✝) x = ↑c * pev tail✝ x  ⊢ ↑c * ↑head✝.1 * mo head✝.2 x + ↑c * pev tail✝ x = ↑c * (↑head✝.1 * mo head✝.2 x + pev tail✝ x) -/ ring
lemma mo_add (e f x) : mo (e+f) x = mo e x * mo f x := by simp [mo]; /-> ⊢ x.ofLp 0 ^ (e.1 + f.1) * x.ofLp 1 ^ (e.2.1 + f.2.1) * x.ofLp 2 ^ (e.2.2 + f.2.2) = x.ofLp 0 ^ e.1 * x.ofLp 1 ^ e.2.1 * x.ofLp 2 ^ e.2.2 * (x.ofLp 0 ^ f.1 * x.ofLp 1 ^ f.2.1 * x.ofLp 2 ^ f.2.2) -/ ring
@[simp] lemma pev_mul (p q x) : pev (pmul p q) x = pev p x * pev q x := by
  have (t : ℚ × Ex) : pev (q.map fun s => (t.1*s.1, t.2+s.2)) x = t.1 * mo t.2 x * pev q x := by
    induction q <;> simp_all [mo_add]; /-> tail✝ : List (ℚ × Ex);  tail_ih✝ : pev (List.map (fun s => (t.1 * s.1, t.2 + s.2)) tail✝) x = ↑t.1 * mo t.2 x * pev tail✝ x  ⊢ ↑t.1 * ↑head✝.1 * (mo t.2 x * mo head✝.2 x) + ↑t.1 * mo t.2 x * pev tail✝ x = ↑t.1 * mo t.2 x * (↑head✝.1 * mo head✝.2 x + pev tail✝ x) -/ ring
  induction p <;> simp_all [pmul, -Prod.forall]; /-> head✝ : ℚ × Ex;  tail✝ : List (ℚ × Ex);  tail_ih✝ : pev (List.flatMap (fun t => List.map (fun s => (t.1 * s.1, t.2 + s.2)) q) tail✝) x = pev tail✝ x * pev q x  ⊢ ↑head✝.1 * mo head✝.2 x * pev q x + pev tail✝ x * pev q x = (↑head✝.1 * mo head✝.2 x + pev tail✝ x) * pev q x -/ ring
@[simp] lemma pev_ins (t p x) : pev (pins t p) x = t.1 * mo t.2 x + pev p x := by
  fun_induction pins t p <;> simp_all <;> ring
@[simp] lemma pev_norm (p x) : pev (pnorm p) x = pev p x := by induction p <;> simp_all [pnorm]
@[simp] lemma pev_sum (n f x) : pev (psum n f) x = ∑ i ∈ range n, pev (f i) x := by
  induction n <;> simp_all [psum, List.range_succ, Finset.sum_range_succ]
@[simp] lemma pev_r2 (n x) : pev (pr2 n) x = n2 x^n := by
  induction n <;> simp_all [pr2, mo]; /-> a✝ : pev (pr2 n✝) x = n2 x ^ n✝  ⊢ n2 x ^ n✝ * (x.ofLp 0 ^ 2 + (x.ofLp 1 ^ 2 + x.ofLp 2 ^ 2)) = n2 x ^ (n✝ + 1) -/ rw [pow_succ (n2 x), n2, add_assoc]
lemma pev_eq {p q} (h : peq p q) (x) : pev p x = pev q x := by
  have (r : Po) (h : r.all fun t => t.1 = 0) : pev r x = 0 := by induction r <;> simp_all [-Prod.forall]
  have := this _ h
  --> this : pev (pnorm (p ++ psm (-1) q)) x = 0
  simp at this; /-> this : pev p x + -pev q x = 0 -/ linarith
@[fun_prop] lemma mo_cd (e) : ContDiff ℝ 1 (mo e) := by unfold mo; /-> ⊢ ContDiff ℝ 1 fun x => x.ofLp 0 ^ e.1 * x.ofLp 1 ^ e.2.1 * x.ofLp 2 ^ e.2.2 -/ fun_prop
@[fun_prop] lemma mo_c (e) : Continuous (mo e) := (mo_cd e).continuous
@[fun_prop] lemma pev_cd (p) : ContDiff ℝ 1 (pev p) := by induction p <;> simp <;> fun_prop
@[fun_prop] lemma pev_c (e) : Continuous (pev e) := (pev_cd e).continuous
lemma pev_g (p) : Gro (pev p) := by induction p <;> simp [mo] <;> gro
lemma pd_mo (i e) : pd i (mo e) = fun x => e.g i * mo (e - Ex.u i) x := by
  ext x; unfold mo; simp (disch := fun_prop) only [pd_mul, pd_pow, pd_co]
  --> x : Space
  --> ⊢ ((↑e.1 * x.ofLp 0 ^ (e.1 - 1) * if 0 = i then 1 else 0) * x.ofLp 1 ^ e.2.1 + x.ofLp 0 ^ e.1 * (↑e.2.1 * x.ofLp 1 ^ (e.2.1 - 1) * if 1 = i then 1 else 0)) * x.ofLp 2 ^ e.2.2 + x.ofLp 0 ^ e.1 * x.ofLp 1 ^ e.2.1 * (↑e.2.2 * x.ofLp 2 ^ (e.2.2 - 1) * if 2 = i then 1 else 0) = ↑(e.g i) * (x.ofLp 0 ^ (e - Ex.u i).1 * x.ofLp 1 ^ (e - Ex.u i).2.1 * x.ofLp 2 ^ (e - Ex.u i).2.2)
  fin_cases i <;> simp [Ex.g, Ex.u] <;> ring
lemma pd_pev (i p x) : pd i (pev p) x = pev (pder i p) x := by
  induction p with
  --> ⊢ pd i (pev []) x = pev (pder i []) x
  | nil => simp [pder, pd_const]
  --> t : ℚ × Ex;  p : List (ℚ × Ex);  h : pd i (pev p) x = pev (pder i p) x
  --> ⊢ pd i (pev (t :: p)) x = pev (pder i (t :: p)) x
  | cons t p h => simp (disch := fun_prop) [pder, pd_add, pd_mul, pd_const, pd_mo, h, mul_assoc]
def rd (f : Space → ℝ) (x : Space) := ∑ i, x i * pd i f x
lemma rd_mo (e x) : rd (mo e) x = e.d * mo e x := by
  rcases e with ⟨_|a,_|b,_|c⟩ <;> simp [rd, pd_mo, Fin.sum_univ_three, Ex.g, Ex.u, Ex.d, mo] <;> ring
lemma hom_pev (p : Po) (l) (h : ∀ t ∈ p, t.2.d = l) (x : Space) (r : ℝ) : rd (pev p) x = l * pev p x ∧ pev p (r • x) = r^l * pev p x := by
  induction p with
  --> h : ∀ t ∈ [], t.2.d = l  ⊢ rd (pev []) x = ↑l * pev [] x ∧ pev [] (r • x) = r ^ l * pev [] x
  | nil => simp [rd, pd_const]
  | cons t p i =>
    --> t : ℚ × Ex;  p : List (ℚ × Ex)
    --> i : (∀ t ∈ p, t.2.d = l) → rd (pev p) x = ↑l * pev p x ∧ pev p (r • x) = r ^ l * pev p x
    --> h : ∀ t_1 ∈ t :: p, t_1.2.d = l
    --> ⊢ rd (pev (t :: p)) x = ↑l * pev (t :: p) x ∧ pev (t :: p) (r • x) = r ^ l * pev (t :: p) x
    obtain ⟨a,b⟩ := i fun t ht => h t (by simp [ht])
    --> a : rd (pev p) x = ↑l * pev p x;  b : pev p (r • x) = r ^ l * pev p x
    obtain rfl := h t (by simp)
    --> i : (∀ t_1 ∈ p, t_1.2.d = t.2.d) → rd (pev p) x = ↑t.2.d * pev p x ∧ pev p (r • x) = r ^ t.2.d * pev p x
    --> h : ∀ t_1 ∈ t :: p, t_1.2.d = t.2.d;  a : rd (pev p) x = ↑t.2.d * pev p x
    --> b : pev p (r • x) = r ^ t.2.d * pev p x
    --> ⊢ rd (pev (t :: p)) x = ↑t.2.d * pev (t :: p) x ∧ pev (t :: p) (r • x) = r ^ t.2.d * pev (t :: p) x
    have := rd_mo t.2 x
    --> this : rd (mo t.2) x = ↑t.2.d * mo t.2 x
    simp (disch := fun_prop) only [pev_cons, rd, Fin.sum_univ_three, pd_add, pd_mul, pd_const, b] at *
    --> i : (∀ t_1 ∈ p, t_1.2.d = t.2.d) → x.ofLp 0 * pd 0 (pev p) x + x.ofLp 1 * pd 1 (pev p) x + x.ofLp 2 * pd 2 (pev p) x = ↑t.2.d * pev p x ∧ True
    --> a : x.ofLp 0 * pd 0 (pev p) x + x.ofLp 1 * pd 1 (pev p) x + x.ofLp 2 * pd 2 (pev p) x = ↑t.2.d * pev p x
    --> b : True
    --> this : x.ofLp 0 * pd 0 (mo t.2) x + x.ofLp 1 * pd 1 (mo t.2) x + x.ofLp 2 * pd 2 (mo t.2) x = ↑t.2.d * mo t.2 x
    --> ⊢ x.ofLp 0 * (0 * mo t.2 x + ↑t.1 * pd 0 (mo t.2) x + pd 0 (pev p) x) + x.ofLp 1 * (0 * mo t.2 x + ↑t.1 * pd 1 (mo t.2) x + pd 1 (pev p) x) + x.ofLp 2 * (0 * mo t.2 x + ↑t.1 * pd 2 (mo t.2) x + pd 2 (pev p) x) = ↑t.2.d * (↑t.1 * mo t.2 x + pev p x) ∧ ↑t.1 * mo t.2 (r • x) + r ^ t.2.d * pev p x = r ^ t.2.d * (↑t.1 * mo t.2 x + pev p x)
    exact ⟨by linear_combination a + t.1*this, by simp [mo, Ex.d]; /-> ⊢ ↑t.1 * ((r * x.ofLp 0) ^ t.2.1 * (r * x.ofLp 1) ^ t.2.2.1 * (r * x.ofLp 2) ^ t.2.2.2) + r ^ (t.2.1 + t.2.2.1 + t.2.2.2) * pev p x = r ^ (t.2.1 + t.2.2.1 + t.2.2.2) * (↑t.1 * (x.ofLp 0 ^ t.2.1 * x.ofLp 1 ^ t.2.2.1 * x.ofLp 2 ^ t.2.2.2) + pev p x) -/ ring⟩
def SH (a : ℕ) (x : Space) : ℝ := (nrmS a)⁻¹ * pev (hp a) x
@[fun_prop] lemma SH_cd (a) : ContDiff ℝ 1 (SH a) := by unfold SH; /-> ⊢ ContDiff ℝ 1 fun x => (nrmS a)⁻¹ * pev (hp a) x -/ fun_prop
@[fun_prop] lemma SH_c (a) : Continuous (SH a) := (SH_cd a).continuous
lemma SH_g (a) : Gro fun x => SH a x := (Gro.const _).mul (pev_g _)
lemma SH_gs (a R) : Gro fun x => SH a (x-R) := (SH_g a).shift R
lemma pd_cpev (i p) (c : ℝ) : pd i (fun x => c * pev p x) = fun x => c * pev (pder i p) x := by
  ext x; /-> x : Space  ⊢ pd i (fun x => c * pev p x) x = c * pev (pder i p) x -/ simp (disch := fun_prop) [pd_mul, pd_const, pd_pev]
lemma pd_SH0 (i a) : pd i (SH a) = fun x => (nrmS a)⁻¹ * pev (pder i (hp a)) x := pd_cpev ..
lemma pSH_g (i a) : Gro fun x => pd i (SH a) x := by rw [pd_SH0]; /-> ⊢ Gro fun x => (fun x => (nrmS a)⁻¹ * pev (pder i (hp a)) x) x -/ exact (Gro.const _).mul (pev_g _)
lemma pSH_gs (i a R) : Gro fun x => pd i (SH a) (x-R) := (pSH_g i a).shift R
lemma ppSH_g (i a) : Gro fun x => pd i (pd i (SH a)) x := by rw [pd_SH0, pd_cpev]; /-> ⊢ Gro fun x => (fun x => (nrmS a)⁻¹ * pev (pder i (pder i (hp a))) x) x -/ exact (Gro.const _).mul (pev_g _)
lemma ppSH_gs (i a R) : Gro fun x => pd i (pd i (SH a)) (x-R) := (ppSH_g i a).shift R
lemma pSH_cd (i a) : ContDiff ℝ 1 (pd i (SH a)) := by rw [pd_SH0]; /-> ⊢ ContDiff ℝ 1 fun x => (nrmS a)⁻¹ * pev (pder i (hp a)) x -/ fun_prop
macro_rules | `(tactic| gro0) => `(tactic| first | ap SH_g | ap SH_gs | ap pSH_g | ap pSH_gs | ap ppSH_g | ap ppSH_gs)
lemma nrm_sq {a} (h : a < 49) : nrmS a ≠ 0 ∧ (nsq a : ℝ) = nrmS a^2 := by
  have : (0:ℝ) < nsq a := mod_cast (k_deg a h).2.2.1
  simp only [nsq] at *; push_cast at *
  --> this : 0 < ↑(nsN a) / ↑(nsD a)  ⊢ nrmS a ≠ 0 ∧ ↑(nsN a) / ↑(nsD a) = nrmS a ^ 2
  exact ⟨(sqrt_pos.2 this).ne', (sq_sqrt this.le).symm⟩
lemma deg_min (a) : deg (min a 48) = deg a := by
  rcases le_total a 48 with h|h
  --> h : a ≤ 48
  · simp [h]
  --> h : 48 ≤ a
  · simp (disch := omega) only [min_eq_right h, deg, if_neg]
lemma deg_lt (a) : deg a < 7 := deg_min a ▸ (k_deg _ (by omega)).1
lemma hp_deg (a) : ∀ t ∈ hp a, t.2.d = deg a := by
  simpa only [deg_min, hp, min_assoc, min_self] using (k_deg (min a 48) (by omega)).2.2.2
lemma SH_hom (a) (r : ℝ) (x) : SH a (r • x) = r^deg a * SH a x := by
  simp only [SH, (hom_pev _ _ (hp_deg a) x r).2]; /-> ⊢ (nrmS a)⁻¹ * (r ^ deg a * pev (hp a) x) = r ^ deg a * ((nrmS a)⁻¹ * pev (hp a) x) -/ ring
lemma SH_neg (a x) : SH a (-x) = (-1)^deg a * SH a x := by simpa using SH_hom a (-1) x
lemma SH_rd (a x) : rd (SH a) x = deg a * SH a x := by
  have := (hom_pev _ _ (hp_deg a) x 0).1
  --> this : rd (pev (hp a)) x = ↑(deg a) * pev (hp a) x
  simp only [rd, pd_SH0, pd_pev, SH, Fin.sum_univ_three] at *
  --> this : x.ofLp 0 * pev (pder 0 (hp a)) x + x.ofLp 1 * pev (pder 1 (hp a)) x + x.ofLp 2 * pev (pder 2 (hp a)) x = ↑(deg a) * pev (hp a) x
  --> ⊢ x.ofLp 0 * ((nrmS a)⁻¹ * pev (pder 0 (hp a)) x) + x.ofLp 1 * ((nrmS a)⁻¹ * pev (pder 1 (hp a)) x) + x.ofLp 2 * ((nrmS a)⁻¹ * pev (pder 2 (hp a)) x) = ↑(deg a) * ((nrmS a)⁻¹ * pev (hp a) x)
  linear_combination (nrmS a)⁻¹ * this
lemma SH_lap (a x) : ∑ i, pd i (pd i (SH a)) x = 0 := by
  have := pev_eq (k_lap (min a 48) (by omega)) x
  --> this : pev (pder 0 (pder 0 (hp (min a 48))) ++ pder 1 (pder 1 (hp (min a 48))) ++ pder 2 (pder 2 (hp (min a 48)))) x = pev [] x
  rw [show hp (min a 48) = hp a by simp [hp]] at this
  --> this : pev (pder 0 (pder 0 (hp a)) ++ pder 1 (pder 1 (hp a)) ++ pder 2 (pder 2 (hp a))) x = pev [] x
  simp only [pd_SH0, pd_cpev, Fin.sum_univ_three, pev_app, pev_nil] at *
  --> this : pev (pder 0 (pder 0 (hp a))) x + pev (pder 1 (pder 1 (hp a))) x + pev (pder 2 (pder 2 (hp a))) x = 0
  --> ⊢ (nrmS a)⁻¹ * pev (pder 0 (pder 0 (hp a))) x + (nrmS a)⁻¹ * pev (pder 1 (pder 1 (hp a))) x + (nrmS a)⁻¹ * pev (pder 2 (pder 2 (hp a))) x = 0
  linear_combination (nrmS a)⁻¹ * this
lemma deg0 : deg 0 = 0 := rfl
lemma SH_0 (x) : SH 0 x = 1 := by simp [SH, show hp 0 = [(1,0,0,0)] from rfl, mo, nrmS, nsN, nsD]
lemma pd_SH {a} (h : a < 49) (i x) : pd i (SH a) x = ∑ j ∈ range (gL a i), gC a i j * SH (gJ a i j) x := by
  simp only [pd_SH0, pev_eq (k_der a h i), pev_sum, pev_sm, Finset.mul_sum]
  --> ⊢ ∑ i_1 ∈ range (gL a ↑i), (nrmS a)⁻¹ * (↑((↑(gP (2 * (3 * a + ↑i) + i_1)) - ↑(gM (2 * (3 * a + ↑i) + i_1))) / ↑(gD (2 * (3 * a + ↑i) + i_1))) * pev (hp (gJ a (↑i) i_1)) x) = …
  refine scongr fun j hj => ?_
  --> j : ℕ;  hj : j ∈ range (gL a ↑i)
  --> ⊢ (nrmS a)⁻¹ * (↑((↑(gP (2 * (3 * a + ↑i) + j)) - ↑(gM (2 * (3 * a + ↑i) + j))) / ↑(gD (2 * (3 * a + ↑i) + j))) * pev (hp (gJ a (↑i) j)) x) = gC a (↑i) j * SH (gJ a (↑i) j) x
  have := (nrm_sq ((k_gJ a h i i.2 j (mr hj)).1.trans h)).1
  --> this : nrmS (gJ a (↑i) j) ≠ 0
  simp only [gC, SH, gJ] at *; push_cast; /-> this : nrmS (gI (2 * (3 * a + ↑i) + j)) ≠ 0  ⊢ (nrmS a)⁻¹ * (… / ↑(gD (2 * (3 * a + ↑i) + j)) * pev (hp (gI (2 * (3 * a + ↑i) + j))) x) = (↑(gP (2 * (3 * a + ↑i) + j)) - ↑(gM (2 * (3 * a + ↑i) + j))) / ↑(gD (2 * (3 * a + ↑i) + j)) * nrmS (gI (2 * (3 * a + ↑i) + j)) / nrmS a * ((nrmS (gI (2 * (3 * a + ↑i) + j)))⁻¹ * pev (hp (gI (2 * (3 * a + ↑i) + j))) x) -/ field_simp
lemma SH_add {l} (h : l < 7) (x) : ∑ a ∈ range 49, (if deg a = l then SH a x^2 else 0) = (2*l+1) * n2 x^l := by
  have := pev_eq (k_add l h) x
  --> this : pev (psum 49 fun a => if deg a = l then psm (nsq a)⁻¹ (pmul (hp a) (hp a)) else []) x = pev (psm (2 * ↑l + 1) (pr2 l)) x
  simp only [pev_sum, pev_sm, pev_r2] at this; push_cast at this
  --> this : ∑ i ∈ range 49, pev (if deg i = l then psm (nsq i)⁻¹ (pmul (hp i) (hp i)) else []) x = (2 * ↑l + 1) * n2 x ^ l
  rw [← this]; refine scongr fun a ha => ?_
  --> a : ℕ;  ha : a ∈ range 49
  --> ⊢ (if deg a = l then SH a x ^ 2 else 0) = pev (if deg a = l then psm (nsq a)⁻¹ (pmul (hp a) (hp a)) else []) x
  split_ifs <;> simp [SH, (nrm_sq (mr ha)).2]; /-> h✝ : deg a = l  ⊢ ((nrmS a)⁻¹ * pev (hp a) x) ^ 2 = (nrmS a ^ 2)⁻¹ * (pev (hp a) x * pev (hp a) x) -/ ring

/-! Averages over the sphere -/
abbrev Sp := Metric.sphere (0:Space) 1
def sμ : Measure Sp := (volume : Measure Space).toSphere
instance : IsFiniteMeasure sμ := by unfold sμ; infer_instance
def av (f : Space → ℝ) : ℝ := (∫ w : Sp, f w ∂sμ) / (4*π)
section AV
variable {f g : Space → ℝ}
lemma sint (h : Continuous f) : Integrable (fun w : Sp => f w) sμ :=
  (h.comp continuous_subtype_val).integrable_of_hasCompactSupport (.of_compactSpace _)
lemma sp_n2 (w : Sp) : n2 w = 1 := by simp [n2_eq]
lemma av_const (c : ℝ) : av (fun _ => c) = c := by
  simp [av, sμ]; simp [Measure.real]; rw [ENNReal.toReal_ofReal (by positivity)]; /-> ⊢ 3 * (π * 4 / 3) * c / (4 * π) = c -/ field_simp
lemma av_add (h : Continuous f) (h' : Continuous g) : av (fun x => f x + g x) = av f + av g := by
  simp only [av, integral_add (sint h) (sint h'), add_div]
lemma av_sub (h : Continuous f) (h' : Continuous g) : av (fun x => f x - g x) = av f - av g := by
  simp only [av, integral_sub (sint h) (sint h'), sub_div]
lemma av_mul (c : ℝ) : av (fun x => c * f x) = c * av f := by simp only [av, integral_const_mul, mul_div]
lemma av_sum {ι : Type} {s : Finset ι} {f : ι → Space → ℝ} (h : ∀ j, Continuous fun x => f j x) : av (fun x => ∑ j ∈ s, f j x) = ∑ j ∈ s, av fun x => f j x := by
  simp only [av, integral_finset_sum _ fun j _ => sint (h j), Finset.sum_div]
lemma av_congr (h : ∀ x, n2 x = 1 → f x = g x) : av f = av g := by simp only [av, h _ (sp_n2 _)]
lemma av_nn (h : ∀ x, 0 ≤ f x) : 0 ≤ av f := div_nonneg (integral_nonneg fun _ => h _) (by positivity)
lemma av_mono (h : Continuous f) (h' : Continuous g) (H : ∀ x, n2 x = 1 → f x ≤ g x) : av f ≤ av g :=
  div_le_div_of_nonneg_right (integral_mono (sint h) (sint h') fun _ => H _ (sp_n2 _)) (by positivity)
lemma av_cont {F : ℝ → Space → ℝ} (h : Continuous fun p : ℝ × Space => F p.1 p.2) : Continuous fun r => av (F r) := by
  refine Continuous.div_const ?_ _
  --> ⊢ Continuous fun r => ∫ (w : ↑Sp), F r ↑w ∂sμ
  simpa using continuous_parametric_integral_of_continuous (μ := sμ) (f := fun r (w : Sp) => F r w)
    (h.comp (continuous_id.prodMap continuous_subtype_val)) isCompact_univ
lemma av_der {F G : ℝ → Space → ℝ} (h : ∀ r, Continuous (F r)) (h' : Continuous fun p : ℝ × Space => G p.1 p.2)
    (d : ∀ r x, HasDerivAt (F · x) (G r x) r) (r) : HasDerivAt (fun r => av (F r)) (av (G r)) r := by
  obtain ⟨C,e⟩ := ((isCompact_closedBall r 1).prod (isCompact_sphere (0:Space) 1)).exists_bound_of_continuousOn h'.continuousOn
  --> C : ℝ;  e : ∀ x ∈ Metric.closedBall r 1 ×ˢ Metric.sphere 0 1, ‖G x.1 x.2‖ ≤ C
  exact (hasDerivAt_integral_of_dominated_loc_of_deriv_le (μ := sμ) (F := fun r (w : Sp) => F r w) (F' := fun r (w : Sp) => G r w) (Metric.closedBall_mem_nhds r one_pos)
    (.of_forall fun r => (sint (h r)).1) (sint (h r)) (sint (h'.comp (Continuous.prodMk_right r))).1
    (.of_forall fun w x hx => e (x,w) ⟨hx,w.2⟩) (integrable_const C) (.of_forall fun w x _ => d x w)).2.div_const _
def I1 (f : ℝ → ℝ) : ℝ := 4*π*∫ r in Set.Ioi 0, f r
lemma polar (h : Integrable f) : ∫ x, f x = I1 fun r => r^2 * av fun w => f (r • w) := by
  have m := (volume : Measure Space).measurePreserving_homeomorphUnitSphereProd
  --> m : MeasurePreserving (⇑(homeomorphUnitSphereProd Space)) (Measure.comap Subtype.val volume) (volume.toSphere.prod (Measure.volumeIoiPow (Module.finrank ℝ Space - 1)))
  let F : Sp × Set.Ioi (0:ℝ) → ℝ := fun p => f (p.2.1 • p.1.1)
  have e (x) : F (homeomorphUnitSphereProd Space x) = f x := by
    have : x.1 ≠ 0 := x.2
    simp [F, smul_smul, this]
  have i := (m.integrable_comp_emb (g := F) (Homeomorph.measurableEmbedding _)).1 (by
    --> ⊢ Integrable (F ∘ ⇑(homeomorphUnitSphereProd Space)) (Measure.comap Subtype.val volume)
    simp only [Function.comp_def, e]
    --> ⊢ Integrable (fun x => f ↑x) (Measure.comap Subtype.val volume)
    exact (integrableOn_iff_comap_subtypeVal (measurableSet_singleton _).compl).1 h.integrableOn)
  --> i : Integrable F (volume.toSphere.prod (Measure.volumeIoiPow (Module.finrank ℝ Space - 1)))
  have := m.integral_comp (Homeomorph.measurableEmbedding _) F
  --> this : ∫ (x : ↑{0}ᶜ), F ((homeomorphUnitSphereProd Space) x) ∂Measure.comap Subtype.val volume = ∫ (y : ↑(Metric.sphere 0 1) × ↑(Set.Ioi 0)), F y ∂volume.toSphere.prod (Measure.volumeIoiPow (Module.finrank ℝ Space - 1))
  simp only [e] at this
  --> this : ∫ (x : ↑{0}ᶜ), f ↑x ∂Measure.comap Subtype.val volume = …
  rw [integral_subtype_comap (measurableSet_singleton _).compl f, restrict_compl_singleton, integral_prod_symm _ i] at this
  --> this : ∫ (x : Space), f x ∂volume = ∫ (y : ↑(Set.Ioi 0)), ∫ (x : ↑Sp), F (x, y) ∂volume.toSphere ∂Measure.volumeIoiPow (Module.finrank ℝ Space - 1)
  rw [this, ← sμ]; simp only [Measure.volumeIoiPow, ENNReal.ofReal, F, finrank_euclideanSpace_fin]
  --> ⊢ (∫ (y : ↑(Set.Ioi 0)), ∫ (x : ↑Sp), f (↑y • ↑x) ∂sμ ∂(Measure.comap Subtype.val volume).withDensity fun r => ↑(↑r ^ (3 - 1)).toNNReal) = …
  rw [integral_withDensity_eq_integral_smul (by fun_prop),
    integral_subtype_comap measurableSet_Ioi fun a : ℝ => Real.toNNReal (a ^ (3 - 1)) • ∫ w : Sp, f (a • w.1) ∂sμ, I1, ← integral_const_mul]
  --> ⊢ ∫ (x : ℝ) in Set.Ioi 0, (x ^ (3 - 1)).toNNReal • ∫ (w : ↑Sp), f (x • ↑w) ∂sμ ∂volume = ∫ (a : ℝ) in Set.Ioi 0, 4 * π * (a ^ 2 * av fun w => f (a • w))
  refine icongr fun r => ?_
  --> r : ℝ
  --> ⊢ (r ^ (3 - 1)).toNNReal • ∫ (w : ↑Sp), f (r • ↑w) ∂sμ = 4 * π * (r ^ 2 * av fun w => f (r • w))
  simp [NNReal.smul_def, sq_nonneg, av]; /-> ⊢ r ^ 2 * ∫ (w : ↑Sp), f (r • ↑w) ∂sμ = 4 * π * (r ^ 2 * ((∫ (w : ↑Sp), f (r • ↑w) ∂sμ) / (4 * π))) -/ field_simp
lemma av_iso (L : Space ≃ₗᵢ[ℝ] Space) (h : Continuous f) : av (fun x => f (L x)) = av f := by
  let k : ℝ → ℝ := fun r => max 0 (1-r)
  have key (f : Space → ℝ) (h : Continuous f) : ∫ x, f (‖x‖⁻¹ • x) * ga 1 x = (I1 fun r => r^2 * exp (-r^2)) * av f := by
    obtain ⟨C,e⟩ := (isCompact_closedBall (0:Space) 1).exists_bound_of_continuousOn h.continuousOn
    --> C : ℝ;  e : ∀ x ∈ Metric.closedBall 0 1, ‖f x‖ ≤ C
    rw [polar ((dga one_pos).int.bdd_mul (c := C) (Measurable.aestronglyMeasurable (by fun_prop)) (.of_forall fun x => e _ (by simp [norm_smul, inv_mul_le_one])))]
    --> ⊢ (I1 fun r => r ^ 2 * av fun w => f (‖r • w‖⁻¹ • r • w) * ga 1 (r • w)) = …
    rw [I1, I1, mul_assoc (4*π), ← integral_mul_const]; congr 1
    --> ⊢ (∫ (r : ℝ) in Set.Ioi 0, …) = ∫ (a : ℝ) in Set.Ioi 0, a ^ 2 * rexp (-a ^ 2) * av f
    refine setIntegral_congr_fun measurableSet_Ioi fun r (hr : 0 < r) => ?_
    --> r : ℝ;  hr : 0 < r
    --> ⊢ (r ^ 2 * av fun w => f (‖r • w‖⁻¹ • r • w) * ga 1 (r • w)) = r ^ 2 * rexp (-r ^ 2) * av f
    simp [av, ga, n2_eq, norm_smul, abs_of_pos hr, smul_smul, hr.ne', integral_mul_const]; /-> ⊢ r ^ 2 * ((∫ (a : ↑Sp), f ↑a ∂sμ) * rexp (-r ^ 2) / (4 * π)) = r ^ 2 * rexp (-r ^ 2) * ((∫ (a : ↑Sp), f ↑a ∂sμ) / (4 * π)) -/ ring
  have a := key (fun _ => 1) (by fun_prop)
  --> a : ∫ (x : Space), 1 * ga 1 x = (I1 fun r => r ^ 2 * rexp (-r ^ 2)) * av fun x => 1
  simp only [av_const, one_mul, mul_one] at a
  --> a : ∫ (x : Space), ga 1 x = I1 fun r => r ^ 2 * rexp (-r ^ 2)
  have p : 0 < ∫ x, ga 1 x := integral_exp_pos (dga one_pos).int
  apply mul_left_cancel₀ p.ne'
  --> ⊢ ((∫ (x : Space), ga 1 x) * av fun x => f (L x)) = (∫ (x : Space), ga 1 x) * av f
  rw [a, ← key f h, ← key _ (by fun_prop), ← L.measurePreserving.integral_comp L.toHomeomorph.measurableEmbedding (fun x => f (‖x‖⁻¹ • x) * ga 1 x)]
  --> ⊢ ∫ (x : Space), f (L (‖x‖⁻¹ • x)) * ga 1 x = ∫ (x : Space), f (‖L x‖⁻¹ • L x) * ga 1 (L x) ∂volume
  simp [ga, n2_eq]
lemma av_rot (h : ContDiff ℝ 1 f) (i j : Fin 3) : av (fun x => x j * pd i f x - x i * pd j f x) = 0 := by
  by_cases hij : i = j
  --> hij : i = j
  · simp [hij, av_const]
  --> hij : ¬i = j
  let e (i : Fin 3) : Space := EuclideanSpace.single i 1
  let R (t : ℝ) (x : Space) : Space := x + (cos t-1) • (x i • e i + x j • e j) + sin t • (x j • e i - x i • e j)
  let R' (t : ℝ) (x : Space) : Space := (-sin t) • (x i • e i + x j • e j) + cos t • (x j • e i - x i • e j)
  have c := h.continuous
  --> c : Continuous f
  have c' := h.continuous_fderiv (by simp)
  --> c' : Continuous (fderiv ℝ f)
  have a (t) : av (fun x => f (R t x)) = av f := by
    refine av_iso (LinearIsometry.toLinearIsometryEquiv ⟨⟨⟨R t, fun x y => by simp [R]; module⟩, fun x y => by simp [R]; module⟩, fun x => ?_⟩ rfl) c
    --> x : Space  ⊢ ‖{ toFun := R t, map_add' := ⋯, map_smul' := ⋯ } x‖ = ‖x‖
    rw [← sq_eq_sq₀ (norm_nonneg _) (norm_nonneg _), ← n2_eq, ← n2_eq]
    --> ⊢ n2 ({ toFun := R t, map_add' := ⋯, map_smul' := ⋯ } x) = n2 x
    have : (sin t^2+cos t^2)*(x i^2+x j^2) = x i^2+x j^2 := by simp
    show n2 (R t x) = _
    --> ⊢ n2 (R t x) = n2 x
    fin_cases i <;> fin_cases j <;> first | exact absurd rfl hij | (simp [R, e, n2, -sin_sq_add_cos_sq] at this ⊢; linarith)
  have := av_der (F := fun t x => f (R t x)) (G := fun t x => fderiv ℝ f (R t x) (R' t x)) (by intro; simp only [R]; fun_prop) (by simp only [R,R']; /-> ⊢ Continuous fun p => (fderiv ℝ f (p.2 + (cos p.1 - 1) • (p.2.ofLp i • e i + p.2.ofLp j • e j) + sin p.1 • (p.2.ofLp j • e i - p.2.ofLp i • e j))) (-sin p.1 • (p.2.ofLp i • e i + p.2.ofLp j • e j) + cos p.1 • (p.2.ofLp j • e i - p.2.ofLp i • e j)) -/ fun_prop)
    (fun t x => (cdd h).hasFDerivAt.comp_hasDerivAt t (((((hasDerivAt_cos t).sub_const 1).smul_const _).const_add x).add ((hasDerivAt_sin t).smul_const _))) 0
  --> this : HasDerivAt (fun r => av fun x => f (R r x)) (av fun x => (fderiv ℝ f (R 0 x)) (R' 0 x)) 0
  simp only [a] at this
  --> this : HasDerivAt (fun r => av f) (av fun x => (fderiv ℝ f (R 0 x)) (R' 0 x)) 0
  simpa [R, R', pd, e] using this.unique (hasDerivAt_const _ _)
@[fun_prop] lemma pd_c' {X : Type} [TopologicalSpace X] {m : X → Space} (h : ContDiff ℝ 1 f) (i) (c : Continuous m) : Continuous fun x => pd i f (m x) := (pd_c h i).comp c
@[fun_prop] lemma rd_c (h : ContDiff ℝ 1 f) : Continuous fun x => rd f x := by unfold rd; /-> ⊢ Continuous fun x => ∑ i, x.ofLp i * pd i f x -/ fun_prop
macro "alin" loc:(Lean.Parser.Tactic.location)? : tactic => `(tactic| simp (disch := intros; fun_prop) only [av_add, av_sub, av_sum, av_mul, av_const] $(loc)?)
lemma av_div (h : ContDiff ℝ 1 f) (i) : av (fun x => pd i f x - x i * (rd f x + 2 * f x)) = 0 := by
  have : av (fun x => ∑ j, (x j * pd i (fun x => x j * f x) x - x i * pd j (fun x => x j * f x) x)) = 0 := by
    rw [av_sum (by intro; fun_prop)]; /-> ⊢ (∑ j, av fun x => … - …) = 0 -/ exact Finset.sum_eq_zero fun j _ => av_rot (by fun_prop) i j
  rw [← this]; refine av_congr fun x hx => ?_
  --> x : Space;  hx : n2 x = 1
  --> ⊢ … = ∑ j, (x.ofLp j * pd i (fun x => x.ofLp j * f x) x - x.ofLp i * pd j (fun x => x.ofLp j * f x) x)
  have : pd i f x * n2 x = pd i f x := by simp [hx]
  simp (disch := fun_prop) only [pd_mul, pd_co, rd, Fin.sum_univ_three]
  fin_cases i <;> simp [n2] at this ⊢ <;> linarith
lemma gd_pos (n) : 0 < gd n := by fun_induction gd n <;> positivity
lemma av_mo (e : Ex) : av (mo e) = emom e := by
  have k (e : Ex) (i) : av (mo (e+Ex.u i)) = e.g i * av (mo (e-Ex.u i)) / (e.d+2) := by
    have := av_div (mo_cd e) i
    --> this : (av fun x => pd i (mo e) x - x.ofLp i * (rd (mo e) x + 2 * mo e x)) = 0
    have q (x : Space) : x i * (rd (mo e) x + 2 * mo e x) = (e.d+2) * mo (e+Ex.u i) x := by
      rw [rd_mo, mo_add, show mo (Ex.u i) x = x i by fin_cases i <;> simp [mo, Ex.u]]; /-> ⊢ x.ofLp i * (↑e.d * mo e x + 2 * mo e x) = (↑e.d + 2) * (mo e x * x.ofLp i) -/ ring
    simp only [q, pd_mo] at this; alin at this; field_simp; /-> this : ↑(e.g i) * av (mo (e - Ex.u i)) - (↑e.d + 2) * av (mo (e + Ex.u i)) = 0  ⊢ av (mo (e + Ex.u i)) * (↑e.d + 2) = ↑(e.g i) * av (mo (e - Ex.u i)) -/ linarith
  induction h : e.d using Nat.strong_induction_on generalizing e with | _ n ih =>
  --> n : ℕ;  ih : ∀ m < n, ∀ (e : Ex), e.d = m → av (mo e) = ↑(emom e);  h : e.d = n
  subst h
  --> ih : ∀ m < e.d, ∀ (e : Ex), e.d = m → av (mo e) = ↑(emom e)
  have k' (f : Ex) (i) (h : e = f + Ex.u i) : av (mo e) = emom e := by
    subst h
    --> ih : ∀ m < (f + Ex.u i).d, ∀ (e : Ex), e.d = m → av (mo e) = ↑(emom e)
    --> ⊢ av (mo (f + Ex.u i)) = ↑(emom (f + Ex.u i))
    rw [k, ih _ (by fin_cases i <;> simp [Ex.d, Ex.u]) _ rfl]
    --> ⊢ ↑(f.g i) * ↑(emom (f - Ex.u i)) / (↑f.d + 2) = ↑(emom (f + Ex.u i))
    obtain ⟨a,b,c⟩ := f
    --> a b c : ℕ;  ih : ∀ m < ((a, b, c) + Ex.u i).d, ∀ (e : Ex), e.d = m → av (mo e) = ↑(emom e)
    --> ⊢ ↑(Ex.g (a, b, c) i) * ↑(emom ((a, b, c) - Ex.u i)) / (↑(Ex.d (a, b, c)) + 2) = ↑(emom ((a, b, c) + Ex.u i))
    have G (a b c) : gd (a+1+1+b+c) = (a+b+c+3)*gd (a+b+c) ∧ gd (a+(b+1+1)+c) = (a+b+c+3)*gd (a+b+c) ∧ gd (a+b+(c+1+1)) = (a+b+c+3)*gd (a+b+c) := by
      rw [← gd.eq_3]; /-> ⊢ gd (a + 1 + 1 + b + c) = gd (a + b + c).succ.succ ∧ gd (a + (b + 1 + 1) + c) = gd (a + b + c).succ.succ ∧ gd (a + b + (c + 1 + 1)) = gd (a + b + c).succ.succ -/ refine ⟨?_,?_,?_⟩ <;> apply congrArg <;> omega
    fin_cases i <;> [rcases a with _|a; rcases b with _|b; rcases c with _|c] <;> simp [Ex.g, Ex.u, Ex.d, emom, gm, G] <;>
      (have := gd_pos (a+b+c); field_simp; ring)
  rcases e with ⟨_|a,b,c⟩
  --> b c : ℕ;  ih : ∀ m < Ex.d (0, b, c), ∀ (e : Ex), e.d = m → av (mo e) = ↑(emom e)
  --> k' : ∀ (f : Ex) (i : Fin 3), (0, b, c) = f + Ex.u i → av (mo (0, b, c)) = ↑(emom (0, b, c))
  --> ⊢ av (mo (0, b, c)) = ↑(emom (0, b, c))
  · rcases b with _|b
    --> ih : ∀ m < Ex.d (0, 0, c), ∀ (e : Ex), e.d = m → av (mo e) = ↑(emom e)
    --> k' : ∀ (f : Ex) (i : Fin 3), (0, 0, c) = f + Ex.u i → av (mo (0, 0, c)) = ↑(emom (0, 0, c))
    --> ⊢ av (mo (0, 0, c)) = ↑(emom (0, 0, c))
    · rcases c with _|c
      --> ih : ∀ m < Ex.d (0, 0, 0), ∀ (e : Ex), e.d = m → av (mo e) = ↑(emom e)
      --> k' : ∀ (f : Ex) (i : Fin 3), (0, 0, 0) = f + Ex.u i → av (mo (0, 0, 0)) = ↑(emom (0, 0, 0))
      --> ⊢ av (mo (0, 0, 0)) = ↑(emom (0, 0, 0))
      · unfold mo; /-> ⊢ (av fun x => x.ofLp 0 ^ (0, 0, 0).1 * x.ofLp 1 ^ (0, 0, 0).2.1 * x.ofLp 2 ^ (0, 0, 0).2.2) = ↑(emom (0, 0, 0)) -/ simp [av_const, emom, gm, gd, Ex.d]
      --> ih : ∀ m < Ex.d (0, 0, c + 1), ∀ (e : Ex), e.d = m → av (mo e) = ↑(emom e)
      --> k' : ∀ (f : Ex) (i : Fin 3), (0, 0, c + 1) = f + Ex.u i → av (mo (0, 0, c + 1)) = ↑(emom (0, 0, c + 1))
      --> ⊢ av (mo (0, 0, c + 1)) = ↑(emom (0, 0, c + 1))
      · exact k' (0,0,c) 2 rfl
    --> ih : ∀ m < Ex.d (0, b + 1, c), ∀ (e : Ex), e.d = m → av (mo e) = ↑(emom e)
    --> k' : ∀ (f : Ex) (i : Fin 3), (0, b + 1, c) = f + Ex.u i → av (mo (0, b + 1, c)) = ↑(emom (0, b + 1, c))
    --> ⊢ av (mo (0, b + 1, c)) = ↑(emom (0, b + 1, c))
    · exact k' (0,b,c) 1 rfl
  --> a b c : ℕ;  ih : ∀ m < Ex.d (a + 1, b, c), ∀ (e : Ex), e.d = m → av (mo e) = ↑(emom e)
  --> k' : ∀ (f : Ex) (i : Fin 3), (a + 1, b, c) = f + Ex.u i → av (mo (a + 1, b, c)) = ↑(emom (a + 1, b, c))
  --> ⊢ av (mo (a + 1, b, c)) = ↑(emom (a + 1, b, c))
  · exact k' (a,b,c) 0 rfl
lemma av_pev (p) : av (pev p) = pmom p := by
  induction p with
  --> ⊢ av (pev []) = ↑(pmom [])
  | nil => simp [av_const, pmom]
  | cons t p i =>
    --> t : ℚ × Ex;  p : List (ℚ × Ex);  i : av (pev p) = ↑(pmom p)  ⊢ av (pev (t :: p)) = ↑(pmom (t :: p))
    rw [pev_cons]; alin; rw [i, av_mo, pmom]; split_ifs with h
    --> h : gm t.2.1 * gm t.2.2.1 * gm t.2.2.2 = 0  ⊢ ↑t.1 * ↑(emom t.2) + ↑(pmom p) = ↑(pmom p)
    · simp [emom, h]
    --> h : ¬gm t.2.1 * gm t.2.2.1 * gm t.2.2.2 = 0
    --> ⊢ ↑t.1 * ↑(emom t.2) + ↑(pmom p) = ↑(t.1 * emom t.2 + pmom p)
    · simp
lemma SH_orth {a b} (ha : a < 49) (hb : b < 49) : av (fun x => SH a x * SH b x) = if a = b then 1 else 0 := by
  wlog h : b ≤ a generalizing a b
  --> this : ∀ {a b : ℕ}, a < 49 → b < 49 → b ≤ a → (av fun x => SH a x * SH b x) = if a = b then 1 else 0
  --> h : ¬b ≤ a
  · simpa only [mul_comm, eq_comm (a := b)] using this hb ha (by omega)
  --> h : b ≤ a
  rw [av_congr (g := fun x => ((nrmS a)⁻¹*(nrmS b)⁻¹) * pev (pmul (hp a) (hp b)) x) fun x _ => by simp only [SH, pev_mul]; ring, av_mul, av_pev, k_orth a ha b h]
  --> ⊢ (nrmS a)⁻¹ * (nrmS b)⁻¹ * ↑(if a = b then nsq a else 0) = if a = b then 1 else 0
  obtain ⟨p,q⟩ := nrm_sq hb
  --> p : nrmS b ≠ 0;  q : ↑(nsq b) = nrmS b ^ 2
  split_ifs with h
  --> h : a = b  ⊢ (nrmS a)⁻¹ * (nrmS b)⁻¹ * ↑(nsq a) = 1
  · rw [h, q]; /-> ⊢ (nrmS b)⁻¹ * (nrmS b)⁻¹ * nrmS b ^ 2 = 1 -/ field_simp
  --> h : ¬a = b  ⊢ (nrmS a)⁻¹ * (nrmS b)⁻¹ * ↑0 = 0
  · simp
def En (f g : Space → ℝ) := av fun x => ∑ i, pd i f x * pd i g x - rd f x * rd g x
lemma En_hom (h : ContDiff ℝ 1 f) (h' : ContDiff ℝ 1 g) (p : ∀ i, ContDiff ℝ 1 (pd i g)) (n : ℝ) (e : ∀ x, rd g x = n * g x) :
    En f g = av fun x => f x * (n*(n+1)*g x - ∑ i, pd i (pd i g) x) := by
  have c := h.continuous; have c' := h'.continuous
  --> c : Continuous f;  c' : Continuous g
  have : av (fun x => ∑ i, (pd i (fun x => f x * pd i g x) x - x i * (rd (fun x => f x * pd i g x) x + 2 * (f x * pd i g x)))) = 0 := by
    rw [av_sum (by intro i; have := h.mul (p i); fun_prop)]; /-> ⊢ (∑ j, av fun x => pd j (fun x => f x * pd j g x) x - x.ofLp j * (rd (fun x => f x * pd j g x) x + 2 * (f x * pd j g x))) = 0 -/ exact Finset.sum_eq_zero fun j _ => av_div (h.mul (p j)) j
  rw [← sub_eq_zero, En, ← av_sub (by fun_prop) (by fun_prop), ← this]
  --> ⊢ (av fun x => ∑ i, pd i f x * pd i g x - rd f x * rd g x - …) = av fun x => ∑ i, (pd i (fun x => f x * pd i g x) x - x.ofLp i * (rd (fun x => f x * pd i g x) x + 2 * (f x * pd i g x)))
  refine av_congr fun x _ => ?_
  --> x : Space;  x✝ : n2 x = 1
  --> ⊢ ∑ i, pd i f x * pd i g x - rd f x * rd g x - f x * (n * (n + 1) * g x - ∑ i, pd i (pd i g) x) = ∑ i, (pd i (fun x => f x * pd i g x) x - x.ofLp i * (rd (fun x => f x * pd i g x) x + 2 * (f x * pd i g x)))
  have q (j) := congrArg (pd j · x) (funext e)
  --> q : ∀ (j : Fin 3), pd j (rd g) x = pd j (fun x => n * g x) x
  have e := e x
  --> e : rd g x = n * g x
  unfold rd at *
  --> e✝ : ∀ (x : Space), ∑ i, x.ofLp i * pd i g x = n * g x
  --> this : (av fun x => ∑ i, (pd i (fun x => f x * pd i g x) x - x.ofLp i * (∑ i_1, x.ofLp i_1 * pd i_1 (fun x => f x * pd i g x) x + 2 * (f x * pd i g x)))) = 0
  --> q : ∀ (j : Fin 3), pd j (fun x => ∑ i, x.ofLp i * pd i g x) x = pd j (fun x => n * g x) x
  --> e : ∑ i, x.ofLp i * pd i g x = n * g x
  --> ⊢ ∑ i, pd i f x * pd i g x - (∑ i, x.ofLp i * pd i f x) * ∑ i, x.ofLp i * pd i g x - … = ∑ i, (pd i (fun x => f x * pd i g x) x - x.ofLp i * (∑ i_1, x.ofLp i_1 * pd i_1 (fun x => f x * pd i g x) x + 2 * (f x * pd i g x)))
  obtain ⟨G,hG⟩ : ∃ G : Fin 3 → Space → ℝ, ∀ i, pd i g = G i := ⟨_, fun _ => rfl⟩
  simp only [hG] at p q e ⊢
  --> p : ∀ (i : Fin 3), ContDiff ℝ 1 (G i)
  --> q : ∀ (j : Fin 3), pd j (fun x => ∑ x_1, x.ofLp x_1 * G x_1 x) x = pd j (fun x => n * g x) x
  --> e : ∑ x_1, x.ofLp x_1 * G x_1 x = n * g x
  --> ⊢ ∑ x_1, pd x_1 f x * G x_1 x - (∑ x_1, x.ofLp x_1 * pd x_1 f x) * ∑ x_1, x.ofLp x_1 * G x_1 x - f x * (n * (n + 1) * g x - ∑ x_1, pd x_1 (G x_1) x) = ∑ x_1, (pd x_1 (fun x => f x * G x_1 x) x - x.ofLp x_1 * (∑ x_2, x.ofLp x_2 * pd x_2 (fun x => f x * G x_1 x) x + 2 * (f x * G x_1 x)))
  simp (disch := fun_prop) only [Fin.sum_univ_three, pd_mul, pd_add, pd_co, pd_const] at q e ⊢
  --> q : ∀ (j : Fin 3), (if 0 = j then 1 else 0) * G 0 x + x.ofLp 0 * pd j (G 0) x + ((if 1 = j then 1 else 0) * G 1 x + x.ofLp 1 * pd j (G 1) x) + ((if 2 = j then 1 else 0) * G 2 x + x.ofLp 2 * pd j (G 2) x) = 0 * g x + n * pd j g x
  --> e : x.ofLp 0 * G 0 x + x.ofLp 1 * G 1 x + x.ofLp 2 * G 2 x = n * g x  ⊢ (long)
  have a := q 0; have b := q 1; have c := q 2
  --> a : (if 0 = 0 then 1 else 0) * G 0 x + x.ofLp 0 * pd 0 (G 0) x + ((if 1 = 0 then 1 else 0) * G 1 x + x.ofLp 1 * pd 0 (G 1) x) + ((if 2 = 0 then 1 else 0) * G 2 x + x.ofLp 2 * pd 0 (G 2) x) = 0 * g x + n * pd 0 g x
  --> b : (if 0 = 1 then 1 else 0) * G 0 x + x.ofLp 0 * pd 1 (G 0) x + ((if 1 = 1 then 1 else 0) * G 1 x + x.ofLp 1 * pd 1 (G 1) x) + ((if 2 = 1 then 1 else 0) * G 2 x + x.ofLp 2 * pd 1 (G 2) x) = 0 * g x + n * pd 1 g x
  --> c : (if 0 = 2 then 1 else 0) * G 0 x + x.ofLp 0 * pd 2 (G 0) x + ((if 1 = 2 then 1 else 0) * G 1 x + x.ofLp 1 * pd 2 (G 1) x) + ((if 2 = 2 then 1 else 0) * G 2 x + x.ofLp 2 * pd 2 (G 2) x) = 0 * g x + n * pd 2 g x
  --> ⊢ (long)
  simp [hG] at a b c
  --> a : G 0 x + x.ofLp 0 * pd 0 (G 0) x + x.ofLp 1 * pd 0 (G 1) x + x.ofLp 2 * pd 0 (G 2) x = n * G 0 x
  --> b : x.ofLp 0 * pd 1 (G 0) x + (G 1 x + x.ofLp 1 * pd 1 (G 1) x) + x.ofLp 2 * pd 1 (G 2) x = n * G 1 x
  --> c : x.ofLp 0 * pd 2 (G 0) x + x.ofLp 1 * pd 2 (G 1) x + (G 2 x + x.ofLp 2 * pd 2 (G 2) x) = n * G 2 x
  --> ⊢ (long)
  linear_combination f x * (x 0*a + x 1*b + x 2*c + (n+1)*e)
lemma En_nn (f) : 0 ≤ En f f := by
  refine div_nonneg (integral_nonneg fun w => ?_) (by positivity)
  --> w : ↑Sp  ⊢ 0 w ≤ (fun x => ∑ i, pd i f x * pd i f x - rd f x * rd f x) ↑w
  have := Finset.sum_mul_sq_le_sq_mul_sq Finset.univ (fun i => w.1 i) (fun i => pd i f w)
  --> this : (∑ i, (↑w).ofLp i * pd i f ↑w) ^ 2 ≤ (∑ i, (↑w).ofLp i ^ 2) * ∑ i, pd i f ↑w ^ 2
  rw [Fin.sum_univ_three (fun i => w.1 i^2), ← n2, sp_n2] at this
  --> this : (∑ i, (↑w).ofLp i * pd i f ↑w) ^ 2 ≤ 1 * ∑ i, pd i f ↑w ^ 2
  simpa [rd, sq] using this
end AV

structure Form (V : Type) [AddCommGroup V] [Module ℝ V] where
  f : V → V → ℝ
  sy : ∀ a b, f a b = f b a
  al : ∀ a b c, f (a+b) c = f a c + f b c
  sl : ∀ (r : ℝ) a b, f (r • a) b = r * f a b
namespace Form
variable {V : Type} [AddCommGroup V] [Module ℝ V] (B : Form V)
lemma ar (a b c) : B.f c (a+b) = B.f c a + B.f c b := by simp only [B.sy c, B.al]
lemma sr (r : ℝ) (a c) : B.f c (r • a) = r * B.f c a := by simp only [B.sy c, B.sl]
lemma zl (c) : B.f 0 c = 0 := by simpa using B.sl 0 0 c
lemma zr (c) : B.f c 0 = 0 := by rw [B.sy, zl]
lemma nl (a c) : B.f (-a) c = -B.f a c := by simpa using B.sl (-1) a c
lemma nr (a c) : B.f c (-a) = -B.f c a := by simp only [B.sy c, B.nl]
lemma ul (a b c) : B.f (a-b) c = B.f a c - B.f b c := by simp only [sub_eq_add_neg, al, nl]
lemma ur (a b c) : B.f c (a-b) = B.f c a - B.f c b := by simp only [B.sy c, B.ul]
lemma Sl {ι : Type} (s : Finset ι) (a : ι → V) (c) : B.f (∑ i ∈ s, a i) c = ∑ i ∈ s, B.f (a i) c := by
  induction s using Finset.cons_induction <;> simp_all [zl, al]
lemma Sr {ι : Type} (s : Finset ι) (a : ι → V) (c) : B.f c (∑ i ∈ s, a i) = ∑ i ∈ s, B.f c (a i) := by simp only [B.sy c, B.Sl]
end Form
macro "flin" loc:(Lean.Parser.Tactic.location)? : tactic => `(tactic| simp only [Form.al, Form.ar, Form.sl, Form.sr, Form.zl, Form.zr, Form.nl, Form.nr, Form.ul, Form.ur, Form.Sl, Form.Sr] $(loc)?)
namespace Form
variable {V : Type} [AddCommGroup V] [Module ℝ V] (B : Form V) (hB : ∀ a, 0 ≤ B.f a a)
include hB
lemma cs (a b) : B.f a b^2 ≤ B.f a a * B.f b b := by
  have := discrim_le_zero (a := B.f a a) (b := 2*B.f a b) (c := B.f b b) fun x => by
    --> x : ℝ  ⊢ 0 ≤ B.f a a * (x * x) + 2 * B.f a b * x + B.f b b
    have := hB (x • a + b); flin at this; rw [B.sy b a] at this; /-> this : 0 ≤ x * (x * B.f a a + B.f a b) + (x * B.f a b + B.f b b) -/ linarith
  --> this : discrim (B.f a a) (2 * B.f a b) (B.f b b) ≤ 0
  unfold discrim at this; /-> this : (2 * B.f a b) ^ 2 - 4 * B.f a a * B.f b b ≤ 0 -/ linarith
lemma am (a b) {d : ℝ} (h : 0 < d) : 2*|B.f a b| ≤ d*B.f a a + B.f b b/d := by
  have p := hB (d • a + b); have q := hB (d • a - b); flin at p q; rw [B.sy b a] at p q
  --> p : 0 ≤ d * (d * B.f a a + B.f a b) + (d * B.f a b + B.f b b)
  --> q : 0 ≤ d * (d * B.f a a - B.f a b) - (d * B.f a b - B.f b b)
  field_simp; /-> ⊢ 2 * |B.f a b| * d ≤ d ^ 2 * B.f a a + B.f b b -/ rcases abs_choice (B.f a b) with e|e <;> rw [e] <;> linarith
lemma proj {s : Set V} (h : s.Finite) (f) : ∃ p ∈ Submodule.span ℝ s, ∀ q ∈ Submodule.span ℝ s, B.f (f-p) q = 0 := by
  induction s, h using Set.Finite.induction_on generalizing f with
  --> ⊢ ∃ p ∈ Submodule.span ℝ ∅, ∀ q ∈ Submodule.span ℝ ∅, B.f (f - p) q = 0
  | empty => simp [zr]
  | @insert v s _ _ i =>
    --> v : V;  a✝ : v ∉ s
    --> i : ∀ (f : V), ∃ p ∈ Submodule.span ℝ s, ∀ q ∈ Submodule.span ℝ s, B.f (f - p) q = 0
    --> ⊢ ∃ p ∈ Submodule.span ℝ (insert v s), ∀ q ∈ Submodule.span ℝ (insert v s), B.f (f - p) q = 0
    obtain ⟨p,hp,a⟩ := i f; obtain ⟨w,hw,b⟩ := i v
    --> p : V;  hp : p ∈ Submodule.span ℝ s;  a : ∀ q ∈ Submodule.span ℝ s, B.f (f - p) q = 0;  w : V
    --> hw : w ∈ Submodule.span ℝ s;  b : ∀ q ∈ Submodule.span ℝ s, B.f (v - w) q = 0
    obtain ⟨t,ht⟩ : ∃ t, B.f (f-p) (v-w) = t * B.f (v-w) (v-w) := by
      by_cases h : B.f (v-w) (v-w) = 0
      --> h : B.f (v - w) (v - w) = 0
      · exact ⟨0, by simpa [h] using B.cs hB (f-p) (v-w)⟩
      --> h : ¬B.f (v - w) (v - w) = 0
      · exact ⟨_, (div_mul_cancel₀ _ h).symm⟩
    simp only [Submodule.mem_span_insert]
    --> ⊢ ∃ p, (∃ a, ∃ z ∈ Submodule.span ℝ s, p = a • v + z) ∧ ∀ (q : V), (∃ a, ∃ z ∈ Submodule.span ℝ s, q = a • v + z) → B.f (f - p) q = 0
    refine ⟨p + t • (v-w), ⟨t, p - t • w, sub_mem hp (Submodule.smul_mem _ _ hw), by module⟩, ?_⟩
    --> ⊢ ∀ (q : V), (∃ a, ∃ z ∈ Submodule.span ℝ s, q = a • v + z) → B.f (f - (p + t • (v - w))) q = 0
    rintro _ ⟨r,z,hz,rfl⟩
    --> r : ℝ;  z : V;  hz : z ∈ Submodule.span ℝ s  ⊢ B.f (f - (p + t • (v - w))) (r • v + z) = 0
    have a1 := a z hz; have a2 := a w hw; have b1 := b z hz; have b2 := b w hw
    --> a1 : B.f (f - p) z = 0;  a2 : B.f (f - p) w = 0;  b1 : B.f (v - w) z = 0;  b2 : B.f (v - w) w = 0
    flin at a1 a2 b1 b2 ht ⊢
    --> a1 : B.f f z - B.f p z = 0;  a2 : B.f f w - B.f p w = 0;  b1 : B.f v z - B.f w z = 0
    --> b2 : B.f v w - B.f w w = 0
    --> ht : B.f f v - B.f p v - (B.f f w - B.f p w) = t * (B.f v v - B.f w v - (B.f v w - B.f w w))
    --> ⊢ r * (B.f f v - (B.f p v + t * (B.f v v - B.f w v))) + (B.f f z - (B.f p z + t * (B.f v z - B.f w z))) = 0
    linear_combination r*ht + a1 + r*a2 - t*b1 - r*t*b2
lemma gap (E : Form V) (hE : ∀ a, 0 ≤ E.f a a) (P : ℕ → Submodule ℝ V) (m : Monotone P)
    (pr : ∀ n f, ∃ p ∈ P n, ∀ q ∈ P n, B.f (f-p) q = 0)
    (H : ∀ n f, (∀ q ∈ P n, B.f f q = 0) → ∀ p ∈ P (n+1), E.f f p = n*(n+1)*B.f f p) (k n f)
    (o : ∀ q ∈ P n, B.f f q = 0) (p) (hp : p ∈ P (n+k)) (l : ℝ) (l0 : 0 ≤ l) (hl : l ≤ n*(n+1)) : l*(B.f f f - B.f (f-p) (f-p)) ≤ E.f f f := by
  induction k generalizing n f p with
  --> hp : p ∈ P (n + 0)
  | zero => flin; rw [B.sy p f, o p hp]; /-> ⊢ l * (B.f f f - (B.f f f - 0 - (0 - B.f p p))) ≤ E.f f f -/ nlinarith [hB p, hE f]
  | succ k i =>
    --> i : ∀ (n : ℕ) (f : V), (∀ q ∈ P n, B.f f q = 0) → ∀ p ∈ P (n + k), l ≤ ↑n * (↑n + 1) → l * (B.f f f - B.f (f - p) (f - p)) ≤ E.f f f
    --> hp : p ∈ P (n + (k + 1))
    obtain ⟨d,hd,a⟩ := pr (n+1) f
    --> d : V;  hd : d ∈ P (n + 1);  a : ∀ q ∈ P (n + 1), B.f (f - d) q = 0
    have b := H n d (fun q hq => by simpa [ul, o q hq] using a q (m (by omega) hq)) d hd
    --> b : E.f d d = ↑n * (↑n + 1) * B.f d d
    have c := H n f o d hd
    --> c : E.f f d = ↑n * (↑n + 1) * B.f f d
    have e := i (n+1) (f-d) a (p-d) (sub_mem (m (by omega) hp) (m (by omega) hd)) (by push_cast; /-> ⊢ l ≤ (↑n + 1) * (↑n + 1 + 1) -/ nlinarith [n.cast_nonneg (α := ℝ)])
    --> e : l * (B.f (f - d) (f - d) - B.f (f - d - (p - d)) (f - d - (p - d))) ≤ E.f (f - d) (f - d)
    have g := a d hd
    --> g : B.f (f - d) d = 0
    flin at e g ⊢; rw [E.sy d f, B.sy d f, b, c, sub_eq_zero.1 g] at e
    --> e : l * (B.f f f - B.f d d - (B.f d d - B.f d d) - (B.f f f - B.f d d - (B.f p f - B.f d d) - (B.f d d - B.f d d - (B.f p d - B.f d d)) - (B.f f p - B.f d p - (B.f p p - B.f d p) - (B.f d d - B.f d d - (B.f p d - B.f d d))))) ≤ E.f f f - ↑n * (↑n + 1) * B.f d d - (↑n * (↑n + 1) * B.f d d - ↑n * (↑n + 1) * B.f d d)
    --> g : B.f f d - B.f d d = 0  ⊢ l * (B.f f f - (B.f f f - B.f p f - (B.f f p - B.f p p))) ≤ E.f f f
    nlinarith [hB d]
end Form

def C1 : Submodule ℝ (Space → ℝ) := ⟨⟨⟨{f | ContDiff ℝ 1 f}, fun a b => ContDiff.add (𝕜 := ℝ) (n := 1) a b⟩, contDiff_const (𝕜 := ℝ) (n := 1) (c := (0:ℝ))⟩, fun c f h => ContDiff.const_smul (𝕜 := ℝ) (n := 1) (f := f) c h⟩
lemma C1cd (f : C1) : ContDiff ℝ 1 f.1 := f.2
def BF : Form C1 := ⟨fun f g => av fun x => f.1 x * g.1 x, by simp [mul_comm], fun a b c => by
  --> ⊢ (av fun x => ↑(a + b) x * ↑c x) = (av fun x => ↑a x * ↑c x) + av fun x => ↑b x * ↑c x
  simp only [Submodule.coe_add, Pi.add_apply, add_mul]; exact av_add ((C1cd a).mul c.2).continuous ((C1cd b).mul c.2).continuous, by simp [mul_assoc, av_mul]⟩
def EF : Form C1 := ⟨fun f g => En f g, by simp [En, mul_comm], by
  --> ⊢ ∀ (a b c : ↥C1), En ↑(a + b) ↑c = En ↑a ↑c + En ↑b ↑c
  rintro ⟨a, (ha : ContDiff ℝ 1 a)⟩ ⟨b, (hb : ContDiff ℝ 1 b)⟩ ⟨c, (hc : ContDiff ℝ 1 c)⟩
  --> a : Space → ℝ;  ha : ContDiff ℝ 1 a;  b : Space → ℝ;  hb : ContDiff ℝ 1 b;  c : Space → ℝ
  --> hc : ContDiff ℝ 1 c  ⊢ En ↑(⟨a, ha⟩ + ⟨b, hb⟩) ↑⟨c, hc⟩ = En ↑⟨a, ha⟩ ↑⟨c, hc⟩ + En ↑⟨b, hb⟩ ↑⟨c, hc⟩
  show En (fun x => a x + b x) c = En a c + En b c
  unfold En; rw [← av_add (by fun_prop) (by fun_prop)]; refine av_congr fun x _ => ?_
  --> x : Space;  x✝ : n2 x = 1
  --> ⊢ ∑ i, pd i (fun x => a x + b x) x * pd i c x - rd (fun x => a x + b x) x * rd c x = ∑ i, pd i a x * pd i c x - rd a x * rd c x + (∑ i, pd i b x * pd i c x - rd b x * rd c x)
  simp only [rd, pd_add ha hb, Fin.sum_univ_three]; ring, fun r a b => by
  --> ⊢ En ↑(r • a) ↑b = r * En ↑a ↑b
  show En (fun x => r * a.1 x) b = _
  --> ⊢ En (fun x => r * ↑a x) ↑b = r * En ↑a ↑b
  unfold En; rw [← av_mul]; refine av_congr fun x _ => ?_
  --> x : Space;  x✝ : n2 x = 1
  --> ⊢ ∑ i, pd i (fun x => r * ↑a x) x * pd i (↑b) x - rd (fun x => r * ↑a x) x * rd (↑b) x = r * (∑ i, pd i (↑a) x * pd i (↑b) x - rd (↑a) x * rd (↑b) x)
  simp only [rd, pd_mul contDiff_const a.2, pd_const, Fin.sum_univ_three]; ring⟩
def moC (e : Ex) : C1 := ⟨mo e, mo_cd e⟩
def PP (n : ℕ) := Submodule.span ℝ (moC '' {e | e.d < n})
lemma PP_mono : Monotone PP := fun _ _ h => Submodule.span_mono (Set.image_mono fun _ he => lt_of_lt_of_le he h)
lemma PP_dense {f : Space → ℝ} (h : Continuous f) {ε : ℝ} (e : 0 < ε) : ∃ n, ∃ p ∈ PP n, ∀ x ∈ Sp, |p.1 x - f x| < ε := by
  let A : Subalgebra ℝ C(Space,ℝ) :=
    { carrier := {g | ∃ n, ∃ p ∈ PP n, ∀ x, g x = p.1 x}
      add_mem' := by
        --> ⊢ ∀ {a b : C(Space, ℝ)}, a ∈ {g | ∃ n, ∃ p ∈ PP n, ∀ (x : Space), g x = ↑p x} → b ∈ {g | ∃ n, ∃ p ∈ PP n, ∀ (x : Space), g x = ↑p x} → a + b ∈ {g | ∃ n, ∃ p ∈ PP n, ∀ (x : Space), g x = ↑p x}
        rintro a b ⟨n,p,hp,e⟩ ⟨m,q,hq,f⟩
        --> h : Continuous f✝;  a b : C(Space, ℝ);  n : ℕ;  p : ↥C1;  hp : p ∈ PP n
        --> e : ∀ (x : Space), a x = ↑p x;  m : ℕ;  q : ↥C1;  hq : q ∈ PP m;  f : ∀ (x : Space), b x = ↑q x
        exact ⟨n+m, p+q, add_mem (PP_mono (by omega) hp) (PP_mono (by omega) hq), by simp [e,f]⟩
      algebraMap_mem' := fun r => ⟨1, r • moC 0, Submodule.smul_mem _ _ (Submodule.subset_span ⟨0, by simp [Ex.d], rfl⟩), by simp [moC, mo]⟩
      mul_mem' := by
        --> ⊢ ∀ {a b : C(Space, ℝ)}, a ∈ {g | ∃ n, ∃ p ∈ PP n, ∀ (x : Space), g x = ↑p x} → b ∈ {g | ∃ n, ∃ p ∈ PP n, ∀ (x : Space), g x = ↑p x} → a * b ∈ {g | ∃ n, ∃ p ∈ PP n, ∀ (x : Space), g x = ↑p x}
        rintro a b ⟨n,p,hp,e⟩ ⟨m,q,hq,f⟩
        --> h : Continuous f✝;  a b : C(Space, ℝ);  n : ℕ;  p : ↥C1;  hp : p ∈ PP n
        --> e : ∀ (x : Space), a x = ↑p x;  m : ℕ;  q : ↥C1;  hq : q ∈ PP m;  f : ∀ (x : Space), b x = ↑q x
        have : (PP n).map C1.subtype * (PP m).map C1.subtype ≤ (PP (n+m)).map C1.subtype := by
          simp only [PP, Submodule.map_span, Submodule.span_mul_span]
          --> ⊢ Submodule.span ℝ (⇑C1.subtype '' moC '' {e | e.d < n} * ⇑C1.subtype '' moC '' {e | e.d < m}) ≤ Submodule.span ℝ (⇑C1.subtype '' moC '' {e | e.d < n + m})
          apply Submodule.span_mono
          --> ⊢ ⇑C1.subtype '' moC '' {e | e.d < n} * ⇑C1.subtype '' moC '' {e | e.d < m} ⊆ ⇑C1.subtype '' moC '' {e | e.d < n + m}
          rintro _ ⟨_,⟨_,⟨e,he,rfl⟩,rfl⟩,_,⟨_,⟨f,hf,rfl⟩,rfl⟩,rfl⟩
          --> h : Continuous f✝¹;  e : Ex;  he : e ∈ {e | e.d < n};  f : Ex;  hf : f ∈ {e | e.d < m}
          --> ⊢ (fun x1 x2 => x1 * x2) (C1.subtype (moC e)) (C1.subtype (moC f)) ∈ ⇑C1.subtype '' moC '' {e | e.d < n + m}
          exact ⟨_, ⟨e+f, by simp [Ex.d] at he hf ⊢; omega, rfl⟩, funext (mo_add e f)⟩
        obtain ⟨r,hr,g⟩ := this (Submodule.mul_mem_mul (Submodule.mem_map_of_mem hp) (Submodule.mem_map_of_mem hq))
        --> r : ↥C1;  hr : r ∈ ↑(PP (n + m));  g : C1.subtype r = C1.subtype p * C1.subtype q
        exact ⟨_, r, hr, fun x => by simpa [e,f] using (congrFun g x).symm⟩ }
  obtain ⟨g,⟨n,p,hp,a⟩,b⟩ := ContinuousMap.exists_mem_subalgebra_near_continuous_of_isCompact_of_separatesPoints (A := A) (by
    --> ⊢ A.SeparatesPoints
    intro x y h
    --> x y : Space;  h : x ≠ y  ⊢ ∃ f ∈ (fun f => ⇑f) '' ↑A, f x ≠ f y
    obtain ⟨i,hi⟩ : ∃ i, x i ≠ y i := by contrapose! h; ext; /-> h : ∀ (i : Fin 3), x.ofLp i = y.ofLp i;  i✝ : Fin 3  ⊢ x.ofLp i✝ = y.ofLp i✝ -/ apply h
    exact ⟨_, ⟨⟨fun x => x i, by fun_prop⟩, ⟨_, moC (Ex.u i), Submodule.subset_span ⟨Ex.u i, Nat.lt_succ_self _, rfl⟩, by fin_cases i <;> simp [moC, mo, Ex.u]⟩, rfl⟩, hi⟩)
    ⟨f,h⟩ (isCompact_sphere 0 1) e
  --> g : C(Space, ℝ);  b : ∀ x ∈ Metric.sphere 0 1, ‖g x - { toFun := f, continuous_toFun := h } x‖ < ε
  --> n : ℕ;  p : ↥C1;  hp : p ∈ PP n;  a : ∀ (x : Space), g x = ↑p x
  exact ⟨n,p,hp, fun x hx => a x ▸ b x hx⟩
lemma sph_gap (f : C1) (o : ∀ a < 49, av (fun x => SH a x * f.1 x) = 0) : 56 * BF.f f f ≤ EF.f f f := by
  have G := fun k => BF.gap (fun a => av_nn fun _ => mul_self_nonneg _) EF (fun a => En_nn _) PP PP_mono
    (fun n => BF.proj (fun a => av_nn fun _ => mul_self_nonneg _) (((Set.finite_Iic (n,n,n)).subset (by
      --> k n : ℕ  ⊢ {e | e.d < n} ⊆ Set.Iic (n, n, n)
      rintro ⟨a,b,c⟩ h; simp [Ex.d] at h ⊢; omega)).image _)) (by
    --> k : ℕ
    --> ⊢ ∀ (n : ℕ) (f : ↥C1), (∀ q ∈ PP n, BF.f f q = 0) → ∀ p ∈ PP (n + 1), EF.f f p = ↑n * (↑n + 1) * BF.f f p
    intro n f o p hp
    --> o✝ : ∀ a < 49, (av fun x => SH a x * ↑f✝ x) = 0;  n : ℕ;  o : ∀ q ∈ PP n, BF.f f q = 0;  p : ↥C1
    --> hp : p ∈ PP (n + 1)
    induction hp using Submodule.span_induction with
    --> ⊢ EF.f f 0 = ↑n * (↑n + 1) * BF.f f 0
    | zero => simp [Form.zr]
    --> x y : ↥C1;  hx✝ : x ∈ Submodule.span ℝ (moC '' {e | e.d < n + 1})
    --> hy✝ : y ∈ Submodule.span ℝ (moC '' {e | e.d < n + 1});  a : EF.f f x = ↑n * (↑n + 1) * BF.f f x
    --> b : EF.f f y = ↑n * (↑n + 1) * BF.f f y  ⊢ EF.f f (x + y) = ↑n * (↑n + 1) * BF.f f (x + y)
    | add x y _ _ a b => flin; /-> ⊢ EF.f f x + EF.f f y = ↑n * (↑n + 1) * (BF.f f x + BF.f f y) -/ linarith
    --> r : ℝ;  x : ↥C1;  hx✝ : x ∈ Submodule.span ℝ (moC '' {e | e.d < n + 1})
    --> a : EF.f f x = ↑n * (↑n + 1) * BF.f f x  ⊢ EF.f f (r • x) = ↑n * (↑n + 1) * BF.f f (r • x)
    | smul r x _ a => flin; rw [a]; /-> ⊢ r * (↑n * (↑n + 1) * BF.f f x) = ↑n * (↑n + 1) * (r * BF.f f x) -/ ring
    | mem x h =>
      --> x : ↥C1;  h : x ∈ moC '' {e | e.d < n + 1}  ⊢ EF.f f x = ↑n * (↑n + 1) * BF.f f x
      obtain ⟨e,he : e.d < n+1,rfl⟩ := h
      --> e : Ex;  he : e.d < n + 1  ⊢ EF.f f (moC e) = ↑n * (↑n + 1) * BF.f f (moC e)
      have o' (e : Ex) (h : e.d < n) : av (fun x => f.1 x * mo e x) = 0 := o _ (Submodule.subset_span ⟨e,h,rfl⟩)
      show En f (mo e) = _ * av (fun x => f.1 x * mo e x)
      --> ⊢ En (↑f) (mo e) = ↑n * (↑n + 1) * av fun x => ↑f x * mo e x
      have c := (C1cd f).continuous
      --> c : Continuous ↑f
      have c' (i) : ContDiff ℝ 1 (pd i (mo e)) := by rw [pd_mo]; /-> ⊢ ContDiff ℝ 1 fun x => ↑(e.g i) * mo (e - Ex.u i) x -/ fun_prop
      rw [En_hom f.2 (mo_cd e) c' _ (rd_mo e)]
      --> ⊢ (av fun x => ↑f x * (↑e.d * (↑e.d + 1) * mo e x - ∑ i, pd i (pd i (mo e)) x)) = …
      generalize f.1 = F at *
      --> F : Space → ℝ;  o' : ∀ (e : Ex), e.d < n → (av fun x => F x * mo e x) = 0;  c : Continuous F
      --> ⊢ (av fun x => F x * …) = ↑n * (↑n + 1) * av fun x => F x * mo e x
      have z (i) : av (fun x => F x * pd i (pd i (mo e)) x) = 0 := by
        simp (disch := fun_prop) only [pd_mo, pd_mul, pd_const, zero_mul, zero_add, mul_left_comm (F _), av_mul]
        --> ⊢ ↑(e.g i) * (↑((e - Ex.u i).g i) * av fun x => F x * mo (e - Ex.u i - Ex.u i) x) = 0
        by_cases h : e.g i = 0
        --> h : e.g i = 0
        · simp [h]
        --> h : ¬e.g i = 0
        · rw [o' _ (by fin_cases i <;> simp [Ex.d, Ex.u, Ex.g] at h he ⊢ <;> omega)]; /-> ⊢ ↑(e.g i) * (↑((e - Ex.u i).g i) * 0) = 0 -/ simp
      simp only [mul_sub, Finset.mul_sum, mul_left_comm (F _)]; alin; simp only [z]
      --> ⊢ (↑e.d * (↑e.d + 1) * av fun x => F x * mo e x) - ∑ x, 0 = ↑n * (↑n + 1) * av fun x => F x * mo e x
      rcases Nat.lt_succ_iff_lt_or_eq.1 he with h|h
      --> h : e.d < n
      · simp [o' e h]
      --> h : e.d = n
      · simp [h]) k 7 f (by
    --> k : ℕ  ⊢ ∀ q ∈ PP 7, BF.f f q = 0
    intro p hp
    --> p : ↥C1;  hp : p ∈ PP 7  ⊢ BF.f f p = 0
    induction hp using Submodule.span_induction with
    --> ⊢ BF.f f 0 = 0
    | zero => simp [Form.zr]
    --> x y : ↥C1;  hx✝ : x ∈ Submodule.span ℝ (moC '' {e | e.d < 7})
    --> hy✝ : y ∈ Submodule.span ℝ (moC '' {e | e.d < 7});  a : BF.f f x = 0;  b : BF.f f y = 0
    --> ⊢ BF.f f (x + y) = 0
    | add x y _ _ a b => flin; /-> ⊢ BF.f f x + BF.f f y = 0 -/ linarith
    --> r : ℝ;  x : ↥C1;  hx✝ : x ∈ Submodule.span ℝ (moC '' {e | e.d < 7});  a : BF.f f x = 0
    --> ⊢ BF.f f (r • x) = 0
    | smul r x _ a => flin; rw [a]; /-> ⊢ r * 0 = 0 -/ ring
    | mem x h =>
      --> x : ↥C1;  h : x ∈ moC '' {e | e.d < 7}  ⊢ BF.f f x = 0
      obtain ⟨⟨i,j,k⟩,he : i+j+k < 7,rfl⟩ := h
      --> i j : ℕ;  he : i + j + k < 7  ⊢ BF.f f (moC (i, j, k)) = 0
      have c := (C1cd f).continuous
      --> c : Continuous ↑f
      refine (av_congr (f := fun x => f.1 x * mo (i,j,k) x) (g := fun x => ∑ a ∈ range 49, (spc (i,j,k) a * nrmS a) * (SH a x * f.1 x)) fun x hx => ?_).trans ?_
      --> x : Space;  hx : n2 x = 1
      --> ⊢ ↑f x * mo (i, j, k) x = ∑ a ∈ range 49, ↑(spc (i, j, k) a) * nrmS a * (SH a x * ↑f x)
      · have := pev_eq (k_span i (by omega) j (by omega) k (by omega) he) x
        --> this : pev [(1, i, j, k)] x = pev (psum 49 fun a => if spc (i, j, k) a = 0 then [] else psm (spc (i, j, k) a) (pmul (hp a) (pr2 ((i + j + k - deg a) / 2)))) x
        simp at this; simp only [moC, this, Finset.mul_sum]
        --> this : mo (i, j, k) x = ∑ i_1 ∈ range 49, pev (if spc (i, j, k) i_1 = 0 then [] else psm (spc (i, j, k) i_1) (pmul (hp i_1) (pr2 ((i + j + k - deg i_1) / 2)))) x
        --> ⊢ ∑ i_1 ∈ range 49, ↑f x * pev (if spc (i, j, k) i_1 = 0 then [] else psm (spc (i, j, k) i_1) (pmul (hp i_1) (pr2 ((i + j + k - deg i_1) / 2)))) x = …
        refine scongr fun a ha => ?_
        --> a : ℕ;  ha : a ∈ range 49
        --> ⊢ ↑f x * pev (if spc (i, j, k) a = 0 then [] else psm (spc (i, j, k) a) (pmul (hp a) (pr2 ((i + j + k - deg a) / 2)))) x = …
        have := (nrm_sq (mr ha)).1
        --> this : nrmS a ≠ 0
        split_ifs with h <;> simp [h, hx, SH]; /-> h : ¬spc (i, j, k) a = 0  ⊢ ↑f x * (↑(spc (i, j, k) a) * pev (hp a) x) = ↑(spc (i, j, k) a) * nrmS a * ((nrmS a)⁻¹ * pev (hp a) x * ↑f x) -/ field_simp
      --> ⊢ (av fun x => ∑ a ∈ range 49, ↑(spc (i, j, k) a) * nrmS a * (SH a x * ↑f x)) = 0
      · generalize f.1 = F at *
        --> F : Space → ℝ;  o : ∀ a < 49, (av fun x => SH a x * F x) = 0;  c : Continuous F
        --> ⊢ (av fun x => ∑ a ∈ range 49, ↑(spc (i, j, k) a) * nrmS a * (SH a x * F x)) = 0
        alin; /-> ⊢ (∑ x ∈ range 49, ↑(spc (i, j, k) x) * nrmS x * av fun x_1 => SH x x_1 * F x_1) = 0 -/ exact Finset.sum_eq_zero fun a ha => by simp [o a (mr ha)])
  --> G : ∀ (k : ℕ), ∀ p ∈ PP (7 + k), ∀ (l : ℝ), 0 ≤ l → l ≤ ↑7 * (↑7 + 1) → l * (BF.f f f - BF.f (f - p) (f - p)) ≤ EF.f f f
  refine le_of_forall_pos_le_add fun ε h => ?_
  --> ε : ℝ;  h : 0 < ε  ⊢ 56 * BF.f f f ≤ EF.f f f + ε
  obtain ⟨n,p,hp,e⟩ := PP_dense (C1cd f).continuous (ε := √(ε/56)) (by positivity)
  --> n : ℕ;  p : ↥C1;  hp : p ∈ PP n;  e : ∀ x ∈ Sp, |↑p x - ↑f x| < √(ε / 56)
  have a := G n p (PP_mono (by omega) hp) 56 (by norm_num) (by norm_num)
  --> a : 56 * (BF.f f f - BF.f (f - p) (f - p)) ≤ EF.f f f
  have : BF.f (f-p) (f-p) ≤ av fun _ => ε/56 := av_mono ((C1cd _).mul (C1cd _)).continuous (by fun_prop) fun x hx => by
    --> x : Space;  hx : n2 x = 1  ⊢ ↑(f - p) x * ↑(f - p) x ≤ ε / 56
    have := e x (by rw [n2_eq] at hx; /-> hx : ‖x‖ ^ 2 = 1  ⊢ x ∈ Sp -/ simpa using (pow_eq_one_iff_of_nonneg (norm_nonneg x) (by simp)).1 hx)
    --> this : |↑p x - ↑f x| < √(ε / 56)
    rw [lt_sqrt (abs_nonneg _), sq_abs] at this
    --> this : (↑p x - ↑f x) ^ 2 < ε / 56
    simp; /-> ⊢ (↑f x - ↑p x) * (↑f x - ↑p x) ≤ ε / 56 -/ linarith
  --> this : BF.f (f - p) (f - p) ≤ av fun x => ε / 56
  rw [av_const] at this; /-> this : BF.f (f - p) (f - p) ≤ ε / 56 -/ linarith
lemma sph {f : Space → ℝ} (h : ContDiff ℝ 1 f) : ∃ ρ, 0 ≤ ρ ∧ av (fun x => f x^2) = ∑ a ∈ range 49, av (fun x => SH a x * f x)^2 + ρ ∧
    ∑ a ∈ range 49, deg a*(deg a+1)*av (fun x => SH a x * f x)^2 + 56*ρ ≤ En f f := by
  let S (a) : C1 := ⟨SH a, SH_cd a⟩
  let F : C1 := ⟨f,h⟩
  obtain ⟨p,hp⟩ : ∃ p, p = ∑ a ∈ range 49, BF.f (S a) F • S a := ⟨_,rfl⟩
  have o (a) (ha : a ∈ range 49) : BF.f (S a) p = BF.f (S a) F := by
    rw [hp]; flin
    --> ⊢ ∑ x ∈ range 49, BF.f (S x) F * BF.f (S a) (S x) = BF.f (S a) F
    rw [scongr fun b hb => by rw [show BF.f (S a) (S b) = _ from SH_orth (mr ha) (mr hb)]]; /-> ⊢ (∑ i ∈ range 49, BF.f (S i) F * if a = i then 1 else 0) = BF.f (S a) F -/ simp [mr ha]
  have e (a) (g : C1) : EF.f (S a) g = deg a*(deg a+1)*BF.f (S a) g := by
    rw [EF.sy]; refine (En_hom g.2 (SH_cd a) (pSH_cd · a) _ (SH_rd a)).trans ((av_congr fun x _ => ?_).trans (av_mul (f := fun x => SH a x * g.1 x) _))
    --> x : Space;  x✝ : n2 x = 1
    --> ⊢ ↑g x * (↑(deg a) * (↑(deg a) + 1) * SH a x - ∑ i, pd i (pd i (SH a)) x) = ↑(deg a) * (↑(deg a) + 1) * (SH a x * ↑g x)
    rw [SH_lap]; /-> ⊢ ↑g x * (↑(deg a) * (↑(deg a) + 1) * SH a x - 0) = ↑(deg a) * (↑(deg a) + 1) * (SH a x * ↑g x) -/ ring
  have g := sph_gap (F-p) fun a ha => show BF.f (S a) (F-p) = 0 by rw [Form.ur, o a (by simpa), sub_self]
  --> g : 56 * BF.f (F - p) (F - p) ≤ EF.f (F - p) (F - p)
  have k (g) (H : ∀ a ∈ range 49, BF.f (S a) g = BF.f (S a) F) : BF.f p g = ∑ a ∈ range 49, BF.f (S a) F^2 ∧ EF.f p g = ∑ a ∈ range 49, deg a*(deg a+1)*BF.f (S a) F^2 := by
    rw [hp]; flin; /-> ⊢ ∑ x ∈ range 49, BF.f (S x) F * BF.f (S x) g = ∑ a ∈ range 49, BF.f (S a) F ^ 2 ∧ ∑ x ∈ range 49, BF.f (S x) F * EF.f (S x) g = … -/ constructor <;> refine scongr fun a ha => ?_ <;> simp only [e, H a ha] <;> ring
  obtain ⟨a,b⟩ := k p o; obtain ⟨c,d⟩ := k F (by simp)
  --> a : BF.f p p = ∑ a ∈ range 49, BF.f (S a) F ^ 2
  --> b : EF.f p p = ∑ a ∈ range 49, ↑(deg a) * (↑(deg a) + 1) * BF.f (S a) F ^ 2
  --> c : BF.f p F = ∑ a ∈ range 49, BF.f (S a) F ^ 2
  --> d : EF.f p F = ∑ a ∈ range 49, ↑(deg a) * (↑(deg a) + 1) * BF.f (S a) F ^ 2
  refine ⟨BF.f (F-p) (F-p), av_nn fun _ => mul_self_nonneg _, ?_⟩
  --> ⊢ (av fun x => f x ^ 2) = … + BF.f (F - p) (F - p) ∧ … + 56 * BF.f (F - p) (F - p) ≤ En f f
  simp only [sq (f _)]
  --> ⊢ (av fun x => f x * f x) = … ∧ …
  show BF.f F F = ∑ a ∈ range 49, BF.f (S a) F^2 + _ ∧ ∑ a ∈ range 49, deg a*(deg a+1)*BF.f (S a) F^2 + _ ≤ EF.f F F
  --> ⊢ BF.f F F = ∑ a ∈ range 49, BF.f (S a) F ^ 2 + BF.f (F - p) (F - p) ∧ ∑ a ∈ range 49, ↑(deg a) * (↑(deg a) + 1) * BF.f (S a) F ^ 2 + 56 * BF.f (F - p) (F - p) ≤ EF.f F F
  flin at g ⊢; /-> g : 56 * (BF.f F F - BF.f p F - (BF.f F p - BF.f p p)) ≤ EF.f F F - EF.f p F - (EF.f F p - EF.f p p)  ⊢ BF.f F F = ∑ a ∈ range 49, BF.f (S a) F ^ 2 + (BF.f F F - BF.f p F - (BF.f F p - BF.f p p)) ∧ … + 56 * (BF.f F F - BF.f p F - (BF.f F p - BF.f p p)) ≤ EF.f F F -/ constructor <;> linarith [BF.sy p F, EF.sy p F]
end
end PartC

section PartD
noncomputable section
open MeasureTheory Real Numerics
open Finset (range)
/-! Finite sums of Gaussians, represented by their folds. -/
def GS := (ℝ → ℝ → ℝ) → ℝ
def RS := (ℝ → ℕ → ℝ → ℝ) → ℝ
class Pos (x : ℝ) : Prop where p : 0 < x
class OK (G : GS) : Prop where
  o : ∃ (ι : Type) (s : Finset ι) (c a : ι → ℝ), (∀ i, 0 < a i) ∧ ∀ K, G K = ∑ i ∈ s, K (c i) (a i)
class ROK (G : RS) : Prop where
  o : ∃ (ι : Type) (s : Finset ι) (c a : ι → ℝ) (p : ι → ℕ), (∀ i, 0 < a i) ∧ ∀ K, G K = ∑ i ∈ s, K (c i) (p i) (a i)
instance (x) : Pos (exp x) := ⟨exp_pos x⟩
instance (x) [h : Pos x] : Pos (2*x) := ⟨by linarith [h.p]⟩
def GS.ev (G : GS) (s : ℝ) := G fun c a => c * exp (-a*s)
def RS.ev (G : RS) (s : ℝ) := G fun c p a => c * (s^p * exp (-a*s))
def GS.one (c a : ℝ) : GS := fun K => K c a
def GS.smul (r : ℝ) (G : GS) : GS := fun K => G fun c a => K (r*c) a
def GS.add (G H : GS) : GS := fun K => G K + H K
def RS.add (G H : RS) : RS := fun K => G K + H K
def GS.sum (n : ℕ) (G : ℕ → GS) : GS := fun K => ∑ i ∈ range n, G i K
def GS.mul (G H : GS) : GS := fun K => G fun c a => H fun d b => K (c*d) (a+b)
def GS.wt (f : ℝ → ℝ) (G : GS) : GS := fun K => G fun c a => K (c * f a) a
def GS.cv (l : ℕ) (G H : GS) : GS := fun K => G fun c a => H fun d g => K (c*d*(vol (a+g)*(g/(a+g))^l)) (a*g/(a+g))
def GS.up (n : ℕ) (G : GS) : RS := fun K => G fun c a => K c n a
def rip (l : ℕ) (G H : RS) := G fun c p a => c * H fun d q b => d * mom (l+p+q) (a+b)
def gip (l : ℕ) (G H : GS) := G fun c a => c * H fun d b => d * mom (l+1) (a+b)
def GS.nrm (l : ℕ) (G : GS) := G.smul (1/√(gip l G G))
def GS.ort (l : ℕ) (G P : GS) := (G.add (P.smul (if l = 0 then -gip 0 P G else 0))).nrm l
def sp (G : GS) (R x : Space) := G.ev (n2 (x-R))
def sf (a : ℕ) (G : GS) (R x : Space) := SH a (x-R) * sp G R x
def rf (a : ℕ) (G : RS) (R x : Space) := SH a (x-R) * G.ev (n2 (x-R))
section
variable (G H : GS) [hG : OK G] [hH : OK H] (X Y : RS) [hX : ROK X] [hY : ROK Y]
instance (c a) [h : Pos a] : OK (.one c a) := ⟨Unit, {()}, fun _ => c, fun _ => a, fun _ => h.p, by simp [GS.one]⟩
instance (r) : OK (G.smul r) := by
  obtain ⟨ι,s,c,a,p,e⟩ := hG; /-> ι : Type;  s : Finset ι;  c a : ι → ℝ;  p : ∀ (i : ι), 0 < a i;  e : ∀ (K : ℝ → ℝ → ℝ), G K = ∑ i ∈ s, K (c i) (a i) -/ exact ⟨ι,s,fun i => r*c i,a,p,fun K => e _⟩
instance (f) : OK (G.wt f) := by
  obtain ⟨ι,s,c,a,p,e⟩ := hG; exact ⟨ι,s,fun i => c i*f (a i),a,p,fun K => e _⟩
instance (n) : ROK (G.up n) := by
  obtain ⟨ι,s,c,a,p,e⟩ := hG; exact ⟨ι,s,c,a,fun _ => n,p,fun K => e _⟩
instance : OK (G.add H) := by
  obtain ⟨ι,s,c,a,p,e⟩ := hG; obtain ⟨κ,t,d,b,q,f⟩ := hH
  --> ι : Type;  s : Finset ι;  c a : ι → ℝ;  p : ∀ (i : ι), 0 < a i
  --> e : ∀ (K : ℝ → ℝ → ℝ), G K = ∑ i ∈ s, K (c i) (a i);  κ : Type;  t : Finset κ;  d b : κ → ℝ
  --> q : ∀ (i : κ), 0 < b i;  f : ∀ (K : ℝ → ℝ → ℝ), H K = ∑ i ∈ t, K (d i) (b i)
  exact ⟨_,s.disjSum t,Sum.elim c d,Sum.elim a b,by simp [p,q],by simp [GS.add,e,f]⟩
instance : ROK (X.add Y) := by
  obtain ⟨ι,s,c,a,n,p,e⟩ := hX; obtain ⟨κ,t,d,b,m,q,f⟩ := hY
  --> ι : Type;  s : Finset ι;  c a : ι → ℝ;  n : ι → ℕ;  p : ∀ (i : ι), 0 < a i
  --> e : ∀ (K : ℝ → ℕ → ℝ → ℝ), X K = ∑ i ∈ s, K (c i) (n i) (a i);  κ : Type;  t : Finset κ;  d b : κ → ℝ
  --> m : κ → ℕ;  q : ∀ (i : κ), 0 < b i;  f : ∀ (K : ℝ → ℕ → ℝ → ℝ), Y K = ∑ i ∈ t, K (d i) (m i) (b i)
  exact ⟨_,s.disjSum t,Sum.elim c d,Sum.elim a b,Sum.elim n m,by simp [p,q],by simp [RS.add,e,f]⟩
instance : OK (G.mul H) := by
  obtain ⟨ι,s,c,a,p,e⟩ := hG; obtain ⟨κ,t,d,b,q,f⟩ := hH
  --> ι : Type;  s : Finset ι;  c a : ι → ℝ;  p : ∀ (i : ι), 0 < a i
  --> e : ∀ (K : ℝ → ℝ → ℝ), G K = ∑ i ∈ s, K (c i) (a i);  κ : Type;  t : Finset κ;  d b : κ → ℝ
  --> q : ∀ (i : κ), 0 < b i;  f : ∀ (K : ℝ → ℝ → ℝ), H K = ∑ i ∈ t, K (d i) (b i)
  exact ⟨_,s ×ˢ t,fun i => c i.1*d i.2,fun i => a i.1+b i.2,fun _ => add_pos (p _) (q _),by simp [GS.mul,e,f,Finset.sum_product]⟩
instance (l) : OK (G.cv l H) := by
  obtain ⟨ι,s,c,a,p,e⟩ := hG; obtain ⟨κ,t,d,b,q,f⟩ := hH
  --> ι : Type;  s : Finset ι;  c a : ι → ℝ;  p : ∀ (i : ι), 0 < a i
  --> e : ∀ (K : ℝ → ℝ → ℝ), G K = ∑ i ∈ s, K (c i) (a i);  κ : Type;  t : Finset κ;  d b : κ → ℝ
  --> q : ∀ (i : κ), 0 < b i;  f : ∀ (K : ℝ → ℝ → ℝ), H K = ∑ i ∈ t, K (d i) (b i)
  exact ⟨_,s ×ˢ t,fun i => c i.1*d i.2*(vol (a i.1+b i.2)*(b i.2/(a i.1+b i.2))^l),fun i => a i.1*b i.2/(a i.1+b i.2),fun i => by have := p i.1; have := q i.2; positivity,by simp [GS.cv,e,f,Finset.sum_product]⟩
instance (n) (F : ℕ → GS) [∀ i, OK (F i)] : OK (.sum n F) := by
  induction n with
  --> ⊢ OK (GS.sum 0 F)
  | zero => exact ⟨Unit,∅,1,1,by simp,by simp [GS.sum]⟩
  --> i : OK (GS.sum n F)  ⊢ OK (GS.sum (n + 1) F)
  | succ n i => rw [show GS.sum (n+1) F = (GS.sum n F).add (F n) from funext fun K => Finset.sum_range_succ ..]; /-> ⊢ OK ((GS.sum n F).add (F n)) -/ infer_instance
@[simp] lemma ev_one (c a s) : (GS.one c a).ev s = c*exp (-a*s) := rfl
@[simp] lemma ev_smul (r s) : (G.smul r).ev s = r * G.ev s := by
  obtain ⟨ι,s,c,a,p,e⟩ := hG; /-> ι : Type;  s : Finset ι;  c a : ι → ℝ;  p : ∀ (i : ι), 0 < a i;  e : ∀ (K : ℝ → ℝ → ℝ), G K = ∑ i ∈ s, K (c i) (a i)  ⊢ (GS.smul r G).ev s✝ = r * G.ev s✝ -/ simp [GS.ev,GS.smul,e,Finset.mul_sum,mul_assoc]
@[simp] lemma ev_add (G H : GS) (s) : (G.add H).ev s = G.ev s + H.ev s := rfl
@[simp] lemma rev_add (G H : RS) (s) : (G.add H).ev s = G.ev s + H.ev s := rfl
@[simp] lemma ev_sum (n F s) : (GS.sum n F).ev s = ∑ i ∈ range n, (F i).ev s := rfl
@[simp] lemma ev_mul (s) : (G.mul H).ev s = G.ev s * H.ev s := by
  obtain ⟨ι,s,c,a,p,e⟩ := hG; obtain ⟨κ,t,d,b,q,f⟩ := hH
  --> ι : Type;  s : Finset ι;  c a : ι → ℝ;  p : ∀ (i : ι), 0 < a i
  --> e : ∀ (K : ℝ → ℝ → ℝ), G K = ∑ i ∈ s, K (c i) (a i);  κ : Type;  t : Finset κ;  d b : κ → ℝ
  --> q : ∀ (i : κ), 0 < b i;  f : ∀ (K : ℝ → ℝ → ℝ), H K = ∑ i ∈ t, K (d i) (b i)
  --> ⊢ (G.mul H).ev s✝ = G.ev s✝ * H.ev s✝
  simp only [GS.ev,GS.mul,e,f,Finset.sum_mul_sum,neg_add,add_mul,exp_add]
  --> ⊢ ∑ i ∈ s, ∑ i_1 ∈ t, c i * d i_1 * (rexp (-a i * s✝) * rexp (-b i_1 * s✝)) = ∑ i ∈ s, ∑ j ∈ t, c i * rexp (-a i * s✝) * (d j * rexp (-b j * s✝))
  exact scongr fun _ _ => scongr fun _ _ => by ring
@[simp] lemma ev_up (n s) : (G.up n).ev s = s^n * G.ev s := by
  obtain ⟨ι,s,c,a,p,e⟩ := hG; /-> ι : Type;  s : Finset ι;  c a : ι → ℝ;  p : ∀ (i : ι), 0 < a i;  e : ∀ (K : ℝ → ℝ → ℝ), G K = ∑ i ∈ s, K (c i) (a i)  ⊢ (GS.up n G).ev s✝ = s✝ ^ n * G.ev s✝ -/ simp [GS.ev,RS.ev,GS.up,e,Finset.mul_sum,mul_left_comm]
@[fun_prop] lemma ev_c : Continuous G.ev := by
  obtain ⟨ι,s,c,a,p,e⟩ := hG; unfold GS.ev; simp only [e]; /-> ι : Type;  s : Finset ι;  c a : ι → ℝ;  p : ∀ (i : ι), 0 < a i;  e : ∀ (K : ℝ → ℝ → ℝ), G K = ∑ i ∈ s, K (c i) (a i)  ⊢ Continuous fun s_1 => ∑ i ∈ s, c i * rexp (-a i * s_1) -/ fun_prop
lemma rev_d1 : Dec fun r : ℝ => X.ev (r^2) := by
  obtain ⟨ι,s,c,a,n,p,e⟩ := hX; have := fun i => dga1 (p i); simp only [RS.ev,e]; /-> ι : Type;  s : Finset ι;  c a : ι → ℝ;  n : ι → ℕ;  p : ∀ (i : ι), 0 < a i;  e : ∀ (K : ℝ → ℕ → ℝ → ℝ), X K = ∑ i ∈ s, K (c i) (n i) (a i);  this : ∀ (i : ι), Dec fun x => rexp (-a i * x ^ 2)  ⊢ Dec fun r => ∑ i ∈ s, c i * ((r ^ 2) ^ n i * rexp (-a i * r ^ 2)) -/ dec
lemma rf_d (b R) : Dec fun x => rf b X R x := by
  obtain ⟨ι,s,c,a,n,p,e⟩ := hX; have := fun i => dgas (p i) R; simp only [rf,RS.ev,e,ga] at this ⊢; /-> ι : Type;  s : Finset ι;  c a : ι → ℝ;  n : ι → ℕ;  p : ∀ (i : ι), 0 < a i;  e : ∀ (K : ℝ → ℕ → ℝ → ℝ), X K = ∑ i ∈ s, K (c i) (n i) (a i);  this : ∀ (i : ι), Dec fun x => rexp (-a i * n2 (x - R))  ⊢ Dec fun x => SH b (x - R) * ∑ i ∈ s, c i * (n2 (x - R) ^ n i * rexp (-a i * n2 (x - R))) -/ dec
lemma rf_up (a R x) : rf a (G.up 0) R x = sf a G R x := by simp [rf,sf,sp]
lemma sf_0 (G R) : sf 0 G R = sp G R := by ext; /-> ⊢ sf 0 G R x✝ = sp G R x✝ -/ simp [sf,SH_0]
lemma ev_d1 : Dec fun r : ℝ => G.ev (r^2) := by simpa using rev_d1 (G.up 0)
lemma sf_d (a R) : Dec fun x => sf a G R x := by simpa only [rf_up] using rf_d (G.up 0) a R
lemma sp_d (R) : Dec fun x => sp G R x := sf_0 G R ▸ sf_d G 0 R
end
macro_rules | `(tactic| dec0) => `(tactic| first | ap rev_d1 | ap rf_d | ap ev_d1 | ap sf_d | ap sp_d)
section
variable {f g : ℝ → ℝ}
lemma I1_add (h : Dec f) (h' : Dec g) : I1 (fun x => f x + g x) = I1 f + I1 g := by
  simp only [I1, integral_add h.int.integrableOn h'.int.integrableOn, mul_add]
lemma I1_sub (h : Dec f) (h' : Dec g) : I1 (fun x => f x - g x) = I1 f - I1 g := by
  simp only [I1, integral_sub h.int.integrableOn h'.int.integrableOn, mul_sub]
lemma I1_mul (c : ℝ) : I1 (fun x => c * f x) = c * I1 f := by simp only [I1, integral_const_mul]; /-> ⊢ 4 * π * (c * ∫ (a : ℝ) in Set.Ioi 0, f a) = c * (4 * π * ∫ (a : ℝ) in Set.Ioi 0, f a) -/ ring
lemma I1_sum {ι : Type} {s : Finset ι} {f : ι → ℝ → ℝ} (h : ∀ j, Dec fun x => f j x) : I1 (fun x => ∑ j ∈ s, f j x) = ∑ j ∈ s, I1 fun x => f j x := by
  simp only [I1, integral_finset_sum _ fun j _ => (h j).int.integrableOn, Finset.mul_sum]
lemma I1_congr (h : ∀ x, 0 < x → f x = g x) : I1 f = I1 g := by rw [I1, setIntegral_congr_fun measurableSet_Ioi h]; /-> ⊢ 4 * π * ∫ (x : ℝ) in Set.Ioi 0, g x ∂volume = I1 g -/ rfl
lemma I1_nn (h : ∀ x, 0 ≤ f x) : 0 ≤ I1 f := mul_nonneg (by positivity) (integral_nonneg h)
lemma I1_mono (h : Dec f) (h' : Dec g) (H : ∀ x, 0 < x → f x ≤ g x) : I1 f ≤ I1 g :=
  mul_le_mul_of_nonneg_left (setIntegral_mono_on h.int.integrableOn h'.int.integrableOn measurableSet_Ioi H) (by positivity)
lemma I1_der (h : Dec f) (d : ∀ x, HasDerivAt f (g x) x) (h' : Dec g) (z : f 0 = 0) : I1 g = 0 := by
  rw [I1, integral_Ioi_of_hasDerivAt_of_tendsto' (fun x _ => d x) h'.int.integrableOn
    (tendsto_zero_of_hasDerivAt_of_integrableOn_Ioi (a := 0) (fun x _ => d x) h'.int.integrableOn h.int.integrableOn), z]; /-> ⊢ 4 * π * (0 - 0) = 0 -/ simp
macro "rlin" loc:(Lean.Parser.Tactic.location)? : tactic => `(tactic| simp (disch := dec) only [I1_add, I1_sub, I1_sum, I1_mul] $(loc)?)
lemma I1_mom (n) {a : ℝ} (h : 0 < a) : I1 (fun r => (r^2)^n * exp (-a*r^2)) = mom n a := by
  induction n with
  --> ⊢ (I1 fun r => (r ^ 2) ^ 0 * rexp (-a * r ^ 2)) = mom 0 a
  | zero => simp only [I1, pow_zero, one_mul, integral_gaussian_Ioi]; simp [mom, momC, sqrt_div' _ h.le]; /-> ⊢ 4 * π * (√π / √a / 2) = 2 * π * √π / √a -/ ring
  | succ n i =>
    --> i : (I1 fun r => (r ^ 2) ^ n * rexp (-a * r ^ 2)) = mom n a
    --> ⊢ (I1 fun r => (r ^ 2) ^ (n + 1) * rexp (-a * r ^ 2)) = mom (n + 1) a
    have := I1_der (f := fun r => r^(2*n+1) * exp (-a*r^2)) (g := fun r => (2*n+1)*((r^2)^n * exp (-a*r^2)) - 2*a*((r^2)^(n+1) * exp (-a*r^2))) (by dec)
      (fun r => ((hasDerivAt_pow _ r).mul ((hasDerivAt_pow 2 r).const_mul (-a)).exp).congr_deriv (by simp; ring)) (by dec) (by simp)
    --> this : (I1 fun r => (2 * ↑n + 1) * ((r ^ 2) ^ n * rexp (-a * r ^ 2)) - 2 * a * ((r ^ 2) ^ (n + 1) * rexp (-a * r ^ 2))) = 0
    rlin at this
    --> this : (((2 * ↑n + 1) * I1 fun x => (x ^ 2) ^ n * rexp (-a * x ^ 2)) - 2 * a * I1 fun x => (x ^ 2) ^ (n + 1) * rexp (-a * x ^ 2)) = 0
    apply mul_left_cancel₀ (a := 2*a) (by positivity)
    --> ⊢ (2 * a * I1 fun r => (r ^ 2) ^ (n + 1) * rexp (-a * r ^ 2)) = 2 * a * mom (n + 1) a
    rw [← sub_eq_zero.1 this, i]; simp only [mom, momC, Finset.prod_range_succ, pow_succ]; /-> ⊢ (2 * ↑n + 1) * ((2 * π * √π * ∏ k ∈ range n, (2 * ↑k + 1) / 2) / (√a * a ^ n)) = 2 * a * (2 * π * √π * ((∏ k ∈ range n, (2 * ↑k + 1) / 2) * ((2 * ↑n + 1) / 2)) / (√a * (a ^ n * a))) -/ field_simp
lemma rip_eq (l) (X Y : RS) [hX : ROK X] [hY : ROK Y] : rip l X Y = I1 fun r => (r^2)^l * (X.ev (r^2) * Y.ev (r^2)) := by
  obtain ⟨ι,s,c,a,n,p,e⟩ := hX; obtain ⟨κ,t,d,b,m,q,f⟩ := hY
  --> ι : Type;  s : Finset ι;  c a : ι → ℝ;  n : ι → ℕ;  p : ∀ (i : ι), 0 < a i
  --> e : ∀ (K : ℝ → ℕ → ℝ → ℝ), X K = ∑ i ∈ s, K (c i) (n i) (a i);  κ : Type;  t : Finset κ;  d b : κ → ℝ
  --> m : κ → ℕ;  q : ∀ (i : κ), 0 < b i;  f : ∀ (K : ℝ → ℕ → ℝ → ℝ), Y K = ∑ i ∈ t, K (d i) (m i) (b i)
  have D := fun i j => dga1 (add_pos (p i) (q j))
  --> D : ∀ (i : ι) (j : κ), Dec fun x => rexp (-(a i + b j) * x ^ 2)
  rw [I1_congr (g := fun r => ∑ i ∈ s, c i * ∑ j ∈ t, d j * ((r^2)^(l+n i+m j) * exp (-(a i+b j)*r^2)))]
  --> ⊢ rip l X Y = I1 fun r => ∑ i ∈ s, c i * ∑ j ∈ t, d j * ((r ^ 2) ^ (l + n i + m j) * rexp (-(a i + b j) * r ^ 2))
  · rlin; /-> ⊢ rip l X Y = ∑ x ∈ s, c x * ∑ x_1 ∈ t, d x_1 * I1 fun x_2 => (x_2 ^ 2) ^ (l + n x + m x_1) * rexp (-(a x + b x_1) * x_2 ^ 2) -/ simp only [rip,e,f,I1_mom _ (add_pos (p _) (q _))]
  --> ⊢ ∀ (x : ℝ), 0 < x → (x ^ 2) ^ l * (X.ev (x ^ 2) * Y.ev (x ^ 2)) = ∑ i ∈ s, c i * ∑ j ∈ t, d j * ((x ^ 2) ^ (l + n i + m j) * rexp (-(a i + b j) * x ^ 2))
  · intro r _; simp only [RS.ev,e,f,Finset.sum_mul_sum]; simp only [Finset.mul_sum,neg_add,add_mul,exp_add]
    --> r : ℝ;  a✝ : 0 < r
    --> ⊢ ∑ x ∈ s, ∑ i ∈ t, (r ^ 2) ^ l * (c x * ((r ^ 2) ^ n x * rexp (-a x * r ^ 2)) * (d i * ((r ^ 2) ^ m i * rexp (-b i * r ^ 2)))) = ∑ x ∈ s, ∑ i ∈ t, c x * (d i * ((r ^ 2) ^ (l + n x + m i) * (rexp (-a x * r ^ 2) * rexp (-b i * r ^ 2))))
    exact scongr fun _ _ => scongr fun _ _ => by ring
lemma gip_eq (l) (G H : GS) [OK G] [OK H] : gip l G H = I1 fun r => (r^2)^(l+1) * (G.ev (r^2) * H.ev (r^2)) :=
  (rip_eq (l+1) (G.up 0) (H.up 0)).trans (by simp)
end
lemma n2_smul (r : ℝ) (x) : n2 (r • x) = r^2 * n2 x := by simp [n2]; /-> ⊢ (r * x.ofLp 0) ^ 2 + (r * x.ofLp 1) ^ 2 + (r * x.ofLp 2) ^ 2 = r ^ 2 * (x.ofLp 0 ^ 2 + x.ofLp 1 ^ 2 + x.ofLp 2 ^ 2) -/ ring
lemma polarR {f : Space → ℝ} (h : Integrable f) (R) : ∫ x, f x = I1 fun r => r^2 * av fun w => f (r • w + R) := by
  rw [← polar (h.comp_add_right R), integral_add_right_eq_self]
def ip (f g : Space → ℝ) := ∫ x, f x * g x
lemma ip_sy (f g) : ip f g = ip g f := by simp [ip, mul_comm]
lemma ip_sf {a b} (ha : a < 49) (hb : b < 49) (G H : GS) [OK G] [OK H] (R) : ip (sf a G R) (sf b H R) = if a = b then gip (deg a) G H else 0 := by
  rw [ip, polarR (Dec.int (by dec)) R, ← boole_mul, gip_eq, ← I1_mul]
  --> ⊢ (I1 fun r => r ^ 2 * av fun w => sf a G R (r • w + R) * sf b H R (r • w + R)) = I1 fun x => (if a = b then 1 else 0) * ((x ^ 2) ^ (deg a + 1) * (G.ev (x ^ 2) * H.ev (x ^ 2)))
  refine I1_congr fun r _ => ?_
  --> r : ℝ;  x✝ : 0 < r
  --> ⊢ (r ^ 2 * …) = (if a = b then 1 else 0) * ((r ^ 2) ^ (deg a + 1) * (G.ev (r ^ 2) * H.ev (r ^ 2)))
  rw [av_congr (g := fun w => (r^deg a*r^deg b*G.ev (r^2)*H.ev (r^2)) * (SH a w * SH b w)) fun w h => by simp [sf,sp,SH_hom,n2_smul,h]; ring, av_mul, SH_orth ha hb]
  --> ⊢ r ^ 2 * (r ^ deg a * r ^ deg b * G.ev (r ^ 2) * H.ev (r ^ 2) * if a = b then 1 else 0) = …
  split_ifs with h
  --> h : a = b  ⊢ r ^ 2 * (… * 1) = 1 * …
  · rw [h]; /-> ⊢ r ^ 2 * (r ^ deg b * r ^ deg b * G.ev (r ^ 2) * H.ev (r ^ 2) * 1) = 1 * ((r ^ 2) ^ (deg b + 1) * (G.ev (r ^ 2) * H.ev (r ^ 2))) -/ ring
  --> h : ¬a = b  ⊢ r ^ 2 * (… * 0) = 0 * …
  · simp
lemma ip_sp (G H : GS) [OK G] [OK H] (R) : ip (sp G R) (sp H R) = gip 0 G H := by
  simpa [sf_0, deg0] using ip_sf (a := 0) (b := 0) (by omega) (by omega) G H R
instance (l G) [OK G] : OK (G.nrm l) := by unfold GS.nrm; /-> ⊢ OK (GS.smul (1 / √(gip l G G)) G) -/ infer_instance
instance (l G P) [OK G] [OK P] : OK (G.ort l P) := by unfold GS.ort; /-> ⊢ OK (GS.nrm l (G.add (GS.smul (if l = 0 then -gip 0 P G else 0) P))) -/ infer_instance
lemma gip_sy (l) (G H : GS) [OK G] [OK H] : gip l G H = gip l H G := by simp [gip_eq, mul_comm]
lemma gip_smul (l c) (G H : GS) [OK G] [OK H] : gip l G (H.smul c) = c * gip l G H := by
  rw [gip_eq, gip_eq, ← I1_mul]; /-> ⊢ (I1 fun r => (r ^ 2) ^ (l + 1) * (G.ev (r ^ 2) * (GS.smul c H).ev (r ^ 2))) = I1 fun x => c * ((x ^ 2) ^ (l + 1) * (G.ev (x ^ 2) * H.ev (x ^ 2))) -/ exact I1_congr fun _ _ => by rw [ev_smul]; /-> x✝ : 0 < x✝¹  ⊢ (x✝¹ ^ 2) ^ (l + 1) * (G.ev (x✝¹ ^ 2) * (c * H.ev (x✝¹ ^ 2))) = c * ((x✝¹ ^ 2) ^ (l + 1) * (G.ev (x✝¹ ^ 2) * H.ev (x✝¹ ^ 2))) -/ ring
lemma gip_nrm (l G) [OK G] (h : 0 < gip l (G.nrm l) (G.nrm l)) : gip l (G.nrm l) (G.nrm l) = 1 := by
  rw [GS.nrm, gip_smul, gip_sy l (G.smul _), gip_smul] at *
  --> h : 0 < 1 / √(gip l G G) * (1 / √(gip l G G) * gip l G G)
  --> ⊢ 1 / √(gip l G G) * (1 / √(gip l G G) * gip l G G) = 1
  have : 0 < gip l G G := by by_contra! k; /-> k : gip l G G ≤ 0  ⊢ False -/ simp [sqrt_eq_zero'.2 k] at h
  field_simp; /-> ⊢ gip l G G = √(gip l G G) ^ 2 -/ rw [sq_sqrt this.le]
lemma gip_ort (G P) [OK G] [OK P] (h : gip 0 P P = 1) : gip 0 P (G.ort 0 P) = 0 := by
  have (H) [OK H] : gip 0 P (G.add H) = gip 0 P G + gip 0 P H := by simp only [gip_eq, ev_add, mul_add]; /-> ⊢ (I1 fun r => (r ^ 2) ^ (0 + 1) * (P.ev (r ^ 2) * G.ev (r ^ 2)) + (r ^ 2) ^ (0 + 1) * (P.ev (r ^ 2) * H.ev (r ^ 2))) = (I1 fun r => (r ^ 2) ^ (0 + 1) * (P.ev (r ^ 2) * G.ev (r ^ 2))) + I1 fun r => (r ^ 2) ^ (0 + 1) * (P.ev (r ^ 2) * H.ev (r ^ 2)) -/ rlin
  rw [GS.ort, GS.nrm, gip_smul, this, gip_smul, h]; /-> ⊢ 1 / √(gip 0 (G.add (GS.smul (if 0 = 0 then -gip 0 P G else 0) P)) (G.add (GS.smul (if 0 = 0 then -gip 0 P G else 0) P))) * (gip 0 P G + (if 0 = 0 then -gip 0 P G else 0) * 1) = 0 -/ simp
structure ON (p u : Space → ℝ) : Prop where
  pp : ip p p = 1
  uu : ip u u = 1
  pu : ip p u = 0
lemma mkON {a} (ha : a < 49) (G P) [OK G] [OK P] (R) (h : 0 < gip 0 (P.nrm 0) (P.nrm 0)) (k : 0 < gip (deg a) (G.ort (deg a) (P.nrm 0)) (G.ort (deg a) (P.nrm 0))) :
    ON (sp (P.nrm 0) R) (sf a (G.ort (deg a) (P.nrm 0)) R) := by
  have h := gip_nrm _ _ h
  --> h : gip 0 (GS.nrm 0 P) (GS.nrm 0 P) = 1
  refine ⟨by rwa [ip_sp], by rw [ip_sf ha ha, if_pos rfl]; exact gip_nrm _ _ k, ?_⟩
  --> ⊢ ip (sp (GS.nrm 0 P) R) (sf a (GS.ort (deg a) G (GS.nrm 0 P)) R) = 0
  rw [← sf_0, ip_sf (by omega) ha]; split_ifs with e
  --> e : 0 = a  ⊢ gip (deg 0) (GS.nrm 0 P) (GS.ort (deg a) G (GS.nrm 0 P)) = 0
  · subst e; /-> ha : 0 < 49;  k : 0 < gip (deg 0) (GS.ort (deg 0) G (GS.nrm 0 P)) (GS.ort (deg 0) G (GS.nrm 0 P))  ⊢ gip (deg 0) (GS.nrm 0 P) (GS.ort (deg 0) G (GS.nrm 0 P)) = 0 -/ exact gip_ort _ _ h
  --> e : ¬0 = a  ⊢ 0 = 0
  · rfl
lemma int_ga {p} (h : 0 < p) (P) : ∫ x, ga p (x-P) = vol p := by
  rw [polarR (dgas h P).int P, I1_congr (g := fun r => (r^2)^1*exp (-p*r^2)), I1_mom 1 h]
  --> ⊢ mom 1 p = vol p
  · simp [mom,momC,vol,pi32]; /-> ⊢ 2 * π * √π * 2⁻¹ / (√p * p) = π * √π / (p * √p) -/ ring
  --> ⊢ ∀ (x : ℝ), 0 < x → (x ^ 2 * av fun w => ga p (x • w + P - P)) = (x ^ 2) ^ 1 * rexp (-p * x ^ 2)
  · intro r _; /-> r : ℝ;  a✝ : 0 < r  ⊢ (r ^ 2 * av fun w => ga p (r • w + P - P)) = (r ^ 2) ^ 1 * rexp (-p * r ^ 2) -/ rw [av_congr (g := fun _ => exp (-p*r^2)) fun w h => by simp [ga,n2_smul,h], av_const, pow_one]
lemma vol_pos {p} (h : 0 < p) : 0 < vol p := by unfold vol pi32; positivity
lemma ga_mul {a b} (h : 0 < a+b) (A B x : Space) : ga a (x-A) * ga b (x-B) = exp (-(a*b/(a+b))*n2 (B-A)) * ga (a+b) (x-(A+(b/(a+b)) • (B-A))) := by
  simp only [ga, ← exp_add]; congr 1; simp [n2]; field_simp; ring
lemma ga_D1 {p} (h : 0 < p) : D1 (ga p) := ⟨ga_cd p, dga h, fun i => by simp only [pd_ga]; /-> ⊢ Dec fun x => -2 * p * x.ofLp i * ga p x -/ dec⟩
lemma pr_D1 (a) {p} (h : 0 < p) : D1 fun x => SH a x * ga p x := (ga_D1 h).mul (SH_cd a) (SH_g a) (pSH_g · a)
lemma stein (a) {p} (h : 0 < p) (A P : Space) {f : Space → ℝ} (c : ContDiff ℝ 1 f) (d : Gro f) (e : ∀ i, Gro fun x => pd i f x) :
    deg a * ∫ x, SH a (x-A) * (f x * ga p (x-P)) = ∑ i, ((P-A) i * (∫ x, pd i (SH a) (x-A) * (f x * ga p (x-P))) + 1/(2*p) * ∫ x, pd i (SH a) (x-A) * (pd i f x * ga p (x-P))) := by
  have k (i) := (((ga_D1 h).shift P).mul c d e).ibp (i := i) (g := fun x => pd i (SH a) (x-A)) ((pSH_cd i a).comp (by fun_prop)) (by gro) (by simp only [pd_shift]; /-> i : Fin 3  ⊢ Gro fun x => pd i (pd i (SH a)) (x - A) -/ gro)
  --> k : ∀ (i : Fin 3), ∫ (x : Space), pd i (SH a) (x - A) * pd i (fun x => f x * ga p (x - P)) x + pd i (fun x => pd i (SH a) (x - A)) x * (f x * ga p (x - P)) = 0
  simp only [pd_mul c ((ga_D1 h).shift P).c, pd_shift, pd_ga, PiLp.sub_apply] at k
  --> k : ∀ (i : Fin 3), ∫ (x : Space), pd i (SH a) (x - A) * (pd i f x * ga p (x - P) + f x * (-2 * p * (x.ofLp i - P.ofLp i) * ga p (x - P))) + pd i (pd i (SH a)) (x - A) * (f x * ga p (x - P)) = 0
  have z := Finset.sum_eq_zero (s := .univ) fun i _ => k i
  --> z : ∑ x, ∫ (x_1 : Space), pd x (SH a) (x_1 - A) * (pd x f x_1 * ga p (x_1 - P) + f x_1 * (-2 * p * (x_1.ofLp x - P.ofLp x) * ga p (x_1 - P))) + pd x (pd x (SH a)) (x_1 - A) * (f x_1 * ga p (x_1 - P)) = 0
  rw [← isum (by dec)] at z
  --> z : ∫ (x : Space), ∑ i, (pd i (SH a) (x - A) * (pd i f x * ga p (x - P) + f x * (-2 * p * (x.ofLp i - P.ofLp i) * ga p (x - P))) + pd i (pd i (SH a)) (x - A) * (f x * ga p (x - P))) = 0
  have : ∫ x, (2*p)*(∑ i, ((P-A) i * (pd i (SH a) (x-A) * (f x * ga p (x-P))) + 1/(2*p) * (pd i (SH a) (x-A) * (pd i f x * ga p (x-P)))) - deg a * (SH a (x-A) * (f x * ga p (x-P)))) = 0 := by
    rw [← z]; refine icongr fun x => ?_
    --> x : Space
    --> ⊢ … = ∑ i, (pd i (SH a) (x - A) * (pd i f x * ga p (x - P) + f x * (-2 * p * (x.ofLp i - P.ofLp i) * ga p (x - P))) + pd i (pd i (SH a)) (x - A) * (f x * ga p (x - P)))
    have u := SH_rd a (x-A); have v := SH_lap a (x-A)
    --> u : rd (SH a) (x - A) = ↑(deg a) * SH a (x - A);  v : ∑ i, pd i (pd i (SH a)) (x - A) = 0
    simp only [rd, Fin.sum_univ_three, PiLp.sub_apply] at u v ⊢
    --> u : (x.ofLp 0 - A.ofLp 0) * pd 0 (SH a) (x - A) + (x.ofLp 1 - A.ofLp 1) * pd 1 (SH a) (x - A) + (x.ofLp 2 - A.ofLp 2) * pd 2 (SH a) (x - A) = ↑(deg a) * SH a (x - A)
    --> v : pd 0 (pd 0 (SH a)) (x - A) + pd 1 (pd 1 (SH a)) (x - A) + pd 2 (pd 2 (SH a)) (x - A) = 0
    --> ⊢ (long)
    linear_combination (norm := (field_simp; ring)) f x * ga p (x-P) * (2*p*u - v)
  ilin at this
  --> this : 2 * p * (∑ x, (((P - A).ofLp x * ∫ (a_1 : Space), pd x (SH a) (a_1 - A) * (f a_1 * ga p (a_1 - P))) + 1 / (2 * p) * ∫ (a_1 : Space), pd x (SH a) (a_1 - A) * (pd x f a_1 * ga p (a_1 - P))) - ↑(deg a) * ∫ (a_1 : Space), SH a (a_1 - A) * (f a_1 * ga p (a_1 - P))) = 0
  exact (sub_eq_zero.1 ((mul_eq_zero.1 this).resolve_left (by positivity))).symm
def sel (x : Space) (i : ℕ) := if i = 0 then x 0 else if i = 1 then x 1 else x 2
lemma sel_f (x) (i : Fin 3) : sel x i = x i := by fin_cases i <;> rfl
def eul (a : ℕ) (F : ℕ → ℕ → ℝ) : ℝ := (∑ i ∈ range 3, ∑ j ∈ range (gL a i), gC a i j * F i (min (gJ a i j) (a-1))) / deg a
def gder (b i : ℕ) (F : ℕ → ℝ) := ∑ m ∈ range (gL b i), gC b i m * F (gJ b i m)
lemma eul_congr {a F G} (h : a < 49) (H : ∀ i < 3, ∀ b < a, deg a = deg b+1 → F i b = G i b) : eul a F = eul a G := by
  unfold eul; congr 1; refine scongr fun i hi => scongr fun j hj => ?_
  --> i : ℕ;  hi : i ∈ range 3;  j : ℕ;  hj : j ∈ range (gL a i)
  --> ⊢ gC a i j * F i (min (gJ a i j) (a - 1)) = gC a i j * G i (min (gJ a i j) (a - 1))
  have := k_gJ a h i (mr hi) j (mr hj)
  --> this : gJ a i j < a ∧ deg a = deg (gJ a i j) + 1
  rw [min_eq_left (by omega), H i (mr hi) _ this.1 this.2]
lemma gder_congr {a i F G} (h : a < 49) (hi : i < 3) (H : ∀ b < a, deg a = deg b+1 → F b = G b) : gder a i F = gder a i G :=
  scongr fun j hj => by have := k_gJ a h i hi j (mr hj); /-> this : gJ a i j < a ∧ deg a = deg (gJ a i j) + 1  ⊢ gC a i j * F (gJ a i j) = gC a i j * G (gJ a i j) -/ rw [H _ this.1 this.2]
lemma mul_eul (c a F) : c * eul a F = eul a fun i b => c * F i b := by simp only [eul, mul_div, Finset.mul_sum, mul_left_comm c]
lemma mul_gder (c a i F) : c * gder a i F = gder a i fun b => c * F b := by simp only [gder, Finset.mul_sum, mul_left_comm c]
lemma sum_eul (n a) (F : ℕ → ℕ → ℕ → ℝ) : ∑ k ∈ range n, eul a (F k) = eul a fun i b => ∑ k ∈ range n, F k i b := by
  simp only [eul, ← Finset.sum_div, Finset.mul_sum, Finset.sum_comm (s := range n)]
lemma sum_gder (n a i) (F : ℕ → ℕ → ℝ) : ∑ k ∈ range n, gder a i (F k) = gder a i fun b => ∑ k ∈ range n, F k b := by
  simp only [gder, Finset.mul_sum, Finset.sum_comm (s := range n)]
def IsPol (Q : ℕ → ℕ → ℝ) (x y : Space) (w : ℝ) := ∀ a < 49, ∀ b < 49, Q a b =
  if a = 0 then (if b = 0 then 1 else eul b fun i b => sel y i * Q a b) else eul a fun i a => sel x i * Q a b + w * gder b i (Q a)
lemma IsPol.uniq {Q R x y w} (h : IsPol Q x y w) (k : IsPol R x y w) (a) (ha : a < 49) (b) (hb : b < 49) : Q a b = R a b := by
  induction a using Nat.strong_induction_on generalizing b with | _ a ia =>
  --> ia : ∀ m < a, m < 49 → ∀ b < 49, Q m b = R m b
  induction b using Nat.strong_induction_on with | _ b ib =>
  --> ib : ∀ m < b, m < 49 → Q a m = R a m
  rw [h a ha b hb, k a ha b hb]; split_ifs
  --> h✝¹ : a = 0;  h✝ : b = 0  ⊢ 1 = 1
  · rfl
  --> h✝¹ : a = 0;  h✝ : ¬b = 0  ⊢ (eul b fun i b => sel y i * Q a b) = eul b fun i b => sel y i * R a b
  · exact eul_congr hb fun i _ c h _ => by rw [ib c h (by omega)]
  --> h✝ : ¬a = 0
  --> ⊢ (eul a fun i a => sel x i * Q a b + w * gder b i (Q a)) = eul a fun i a => sel x i * R a b + w * gder b i (R a)
  · exact eul_congr ha fun i hi c h _ => by rw [ia c h (by omega) b hb, gder_congr hb hi fun d _ _ => ia c h (by omega) d (by omega)]
lemma IsPol.scale {Q x y w} (h : IsPol Q x y w) (u v : ℝ) : IsPol (fun a b => u^deg a*v^deg b*Q a b) (u • x) (v • y) (u*v*w) := by
  have s (u : ℝ) (x i) : sel (u • x) i = u * sel x i := by simp [sel]
  intro a ha b hb; simp only [s]; rw [h a ha b hb]; split_ifs with p q
  --> a : ℕ;  ha : a < 49;  b : ℕ;  hb : b < 49;  p : a = 0;  q : b = 0  ⊢ u ^ deg a * v ^ deg b * 1 = 1
  · simp [p,q,deg0]
  --> a : ℕ;  ha : a < 49;  b : ℕ;  hb : b < 49;  p : a = 0;  q : ¬b = 0
  --> ⊢ (u ^ deg a * v ^ deg b * eul b fun i b => sel y i * Q a b) = eul b fun i b => v * sel y i * (u ^ deg a * v ^ deg b * Q a b)
  · rw [mul_eul]; /-> ⊢ (eul b fun i b_1 => u ^ deg a * v ^ deg b * (sel y i * Q a b_1)) = … -/ exact eul_congr hb fun i _ c _ e => by rw [e]; /-> i : ℕ;  x✝¹ : i < 3;  c : ℕ;  x✝ : c < b;  e : deg b = deg c + 1  ⊢ u ^ deg a * v ^ (deg c + 1) * (sel y i * Q a c) = v * sel y i * (u ^ deg a * v ^ deg c * Q a c) -/ ring
  --> a : ℕ;  ha : a < 49;  b : ℕ;  hb : b < 49;  p : ¬a = 0
  --> ⊢ (u ^ deg a * v ^ deg b * eul a fun i a => sel x i * Q a b + w * gder b i (Q a)) = eul a fun i a => u * sel x i * (u ^ deg a * v ^ deg b * Q a b) + u * v * w * gder b i fun b => u ^ deg a * v ^ deg b * Q a b
  · rw [mul_eul]; refine eul_congr ha fun i hi c _ e => ?_
    --> i : ℕ;  hi : i < 3;  c : ℕ;  x✝ : c < a;  e : deg a = deg c + 1
    --> ⊢ u ^ deg a * v ^ deg b * (sel x i * Q c b + w * gder b i (Q c)) = u * sel x i * (u ^ deg c * v ^ deg b * Q c b) + u * v * w * gder b i fun b => u ^ deg c * v ^ deg b * Q c b
    simp only [mul_add, mul_gder, e]; congr 1
    --> ⊢ u ^ (deg c + 1) * v ^ deg b * (sel x i * Q c b) = u * sel x i * (u ^ deg c * v ^ deg b * Q c b)
    · ring
    --> ⊢ (gder b i fun b_1 => u ^ (deg c + 1) * v ^ deg b * (w * Q c b_1)) = gder b i fun b => u * v * w * (u ^ deg c * v ^ deg b * Q c b)
    · exact gder_congr hb hi fun d _ e => by rw [e]; /-> d : ℕ;  x✝ : d < b;  e : deg b = deg d + 1  ⊢ u ^ (deg c + 1) * v ^ (deg d + 1) * (w * Q c d) = u * v * w * (u ^ deg c * v ^ deg d * Q c d) -/ ring
def polS (a b) (x y : Space) (w) := pol a b (x 0) (x 1) (x 2) (y 0) (y 1) (y 2) w
lemma pol_is (x y w) : IsPol (fun a b => polS a b x y w) x y w := by
  intro a _ b _; simp only [polS]; rw [pol]; /-> a : ℕ;  a✝¹ : a < 49;  b : ℕ;  a✝ : b < 49  ⊢ (long) -/ rfl
lemma eul_eq {a} (h : a < 49) (F) : eul a F = (∑ i : Fin 3, gder a i (F i)) / deg a := by
  rw [eul, Finset.sum_range]; congr 1
  --> ⊢ ∑ i, ∑ j ∈ range (gL a ↑i), gC a (↑i) j * F (↑i) (min (gJ a (↑i) j) (a - 1)) = ∑ i, gder a (↑i) (F ↑i)
  exact scongr fun i _ => scongr fun j hj => by have := k_gJ a h i i.2 j (mr hj); /-> i : Fin 3;  x✝ : i ∈ Finset.univ;  j : ℕ;  hj : j ∈ range (gL a ↑i);  this : gJ a (↑i) j < a ∧ deg a = deg (gJ a (↑i) j) + 1  ⊢ gC a (↑i) j * F (↑i) (min (gJ a (↑i) j) (a - 1)) = gC a (↑i) j * F (↑i) (gJ a (↑i) j) -/ rw [min_eq_left (by omega)]
lemma int_is {p} (h : 0 < p) (A B P : Space) : IsPol (fun a b => (vol p)⁻¹ * ∫ x, SH a (x-A) * (SH b (x-B) * ga p (x-P))) (P-A) (P-B) (1/(2*p)) := by
  have k {a} (ha : a < 49) (i A) {f : Space → ℝ} (d : Dec f) : ∫ x, pd i (SH a) (x-A) * f x = gder a i fun a => ∫ x, SH a (x-A) * f x := by
    simp only [pd_SH ha, Finset.sum_mul, mul_assoc, gder]; /-> ⊢ ∫ (x : Space), ∑ x_1 ∈ range (gL a ↑i), gC a (↑i) x_1 * (SH (gJ a (↑i) x_1) (x - A) * f x) = ∑ x ∈ range (gL a ↑i), gC a (↑i) x * ∫ (x_1 : Space), SH (gJ a (↑i) x) (x_1 - A) * f x_1 -/ ilin
  intro a ha b hb; split_ifs with a0 b0
  --> a : ℕ;  ha : a < 49;  b : ℕ;  hb : b < 49;  a0 : a = 0;  b0 : b = 0
  --> ⊢ (fun a b => (vol p)⁻¹ * ∫ (x : Space), SH a (x - A) * (SH b (x - B) * ga p (x - P))) a b = 1
  · simp [a0,b0,SH_0,int_ga h,(vol_pos h).ne']
  --> a : ℕ;  ha : a < 49;  b : ℕ;  hb : b < 49;  a0 : a = 0;  b0 : ¬b = 0
  --> ⊢ … a b = eul b fun i b => sel (P - B) i * (fun a b => (vol p)⁻¹ * ∫ (x : Space), SH a (x - A) * (SH b (x - B) * ga p (x - P))) a b
  · have := stein b h B P (f := fun _ => 1) (by fun_prop) (by gro) (fun _ => by simp only [pd_const]; /-> x✝ : Fin 3  ⊢ Gro fun x => 0 -/ gro)
    --> this : ↑(deg b) * ∫ (x : Space), SH b (x - B) * (1 * ga p (x - P)) = ∑ i, (((P - B).ofLp i * ∫ (x : Space), pd i (SH b) (x - B) * (1 * ga p (x - P))) + 1 / (2 * p) * ∫ (x : Space), pd i (SH b) (x - B) * (pd i (fun x => 1) x * ga p (x - P)))
    simp only [pd_const, one_mul, zero_mul, mul_zero, integral_zero, add_zero, k hb _ _ (dgas h P)] at this
    --> this : ↑(deg b) * ∫ (x : Space), SH b (x - B) * ga p (x - P) = ∑ x, (P - B).ofLp x * gder b ↑x fun a => ∫ (x : Space), SH a (x - B) * ga p (x - P)
    simp only [a0, SH_0, one_mul]
    --> ⊢ (vol p)⁻¹ * ∫ (x : Space), SH b (x - B) * ga p (x - P) = eul b fun i b => sel (P - B) i * ((vol p)⁻¹ * ∫ (x : Space), SH b (x - B) * ga p (x - P))
    rw [eul_eq hb, eq_div_iff (mod_cast (k_deg b hb).2.1 b0), mul_assoc, mul_comm _ (deg b : ℝ), this]
    --> ⊢ ((vol p)⁻¹ * ∑ x, (P - B).ofLp x * gder b ↑x fun a => ∫ (x : Space), SH a (x - B) * ga p (x - P)) = ∑ i, gder b ↑i fun b => sel (P - B) ↑i * …
    simp only [Finset.mul_sum, mul_gder, sel_f, mul_left_comm (vol p)⁻¹]
  --> a : ℕ;  ha : a < 49;  b : ℕ;  hb : b < 49;  a0 : ¬a = 0
  --> ⊢ … a b = eul a fun i a => sel (P - A) i * (fun a b => (vol p)⁻¹ * ∫ (x : Space), SH a (x - A) * (SH b (x - B) * ga p (x - P))) a b + 1 / (2 * p) * gder b i ((fun a b => (vol p)⁻¹ * ∫ (x : Space), SH a (x - A) * (SH b (x - B) * ga p (x - P))) a)
  · have := stein a h A P (f := fun x => SH b (x-B)) (by fun_prop) (by gro) (fun _ => by simp only [pd_shift]; /-> x✝ : Fin 3  ⊢ Gro fun x => pd x✝ (SH b) (x - B) -/ gro)
    --> this : ↑(deg a) * ∫ (x : Space), SH a (x - A) * (SH b (x - B) * ga p (x - P)) = ∑ i, (((P - A).ofLp i * ∫ (x : Space), pd i (SH a) (x - A) * (SH b (x - B) * ga p (x - P))) + 1 / (2 * p) * ∫ (x : Space), pd i (SH a) (x - A) * (pd i (fun x => SH b (x - B)) x * ga p (x - P)))
    simp (disch := dec) only [pd_shift, k ha] at this
    --> this : … = ∑ x, (((P - A).ofLp x * gder a ↑x fun a => ∫ (x : Space), SH a (x - A) * (SH b (x - B) * ga p (x - P))) + 1 / (2 * p) * gder a ↑x fun a => ∫ (x_1 : Space), SH a (x_1 - A) * (pd x (SH b) (x_1 - B) * ga p (x_1 - P)))
    dsimp only
    --> ⊢ … = eul a fun i a => sel (P - A) i * ((vol p)⁻¹ * …) + 1 / (2 * p) * gder b i fun b => …
    rw [eul_eq ha, eq_div_iff (mod_cast (k_deg a ha).2.1 a0), mul_assoc, mul_comm _ (deg a : ℝ), this]
    --> ⊢ (vol p)⁻¹ * ∑ x, (((P - A).ofLp x * gder a ↑x fun a => …) + 1 / (2 * p) * gder a ↑x fun a => ∫ (x_1 : Space), SH a (x_1 - A) * (pd x (SH b) (x_1 - B) * ga p (x_1 - P))) = ∑ i, gder a ↑i fun a => sel (P - A) ↑i * … + 1 / (2 * p) * gder b ↑i …
    have k' (a i) : ∫ x, SH a (x-A) * (pd i (SH b) (x-B) * ga p (x-P)) = gder b i fun b => ∫ x, SH a (x-A) * (SH b (x-B) * ga p (x-P)) := by
      simp only [mul_left_comm (SH a (_-A))]; /-> ⊢ ∫ (x : Space), pd i (SH b) (x - B) * (SH a (x - A) * ga p (x - P)) = gder b ↑i fun b => ∫ (x : Space), SH b (x - B) * (SH a (x - A) * ga p (x - P)) -/ exact k hb _ _ (by dec)
    simp only [k', gder, sel_f, Finset.mul_sum, mul_add, Finset.sum_add_distrib]
    congr 1 <;> (repeat refine scongr fun _ _ => ?_) <;> ring
lemma int_pol {p} (h : 0 < p) {A B P : Space} {Q x y w} (k : IsPol Q x y w) (e1 : x = P-A) (e2 : y = P-B) (e3 : w = 1/(2*p)) {a b} (ha : a < 49) (hb : b < 49) :
    ∫ x, SH a (x-A) * (SH b (x-B) * ga p (x-P)) = vol p * Q a b := by
  subst e1 e2 e3; /-> k : IsPol Q (P - A) (P - B) (1 / (2 * p)) -/ rw [k.uniq (int_is h A B P) a ha b hb, mul_inv_cancel_left₀ (vol_pos h).ne']
lemma int_SH {p} (h : 0 < p) (B P : Space) {b} (hb : b < 49) : ∫ x, SH b (x-B) * ga p (x-P) = vol p * SH b (P-B) := by
  have := int_pol (A := B) (B := B) (P := P) (a := 0) h (pol_is _ _ _) rfl rfl rfl (by omega) hb
  --> this : ∫ (x : Space), SH 0 (x - B) * (SH b (x - B) * ga p (x - P)) = vol p * polS 0 b (P - B) (P - B) (1 / (2 * p))
  simp only [SH_0, one_mul] at this; rw [this]; congr 1; clear this
  --> ⊢ polS 0 b (P - B) (P - B) (1 / (2 * p)) = SH b (P - B)
  induction b using Nat.strong_induction_on with | _ b ib =>
  --> ib : ∀ m < b, m < 49 → polS 0 m (P - B) (P - B) (1 / (2 * p)) = SH m (P - B)
  refine (pol_is _ _ _ 0 (by omega) b hb).trans ?_
  --> ⊢ (if 0 = 0 then if b = 0 then 1 else eul b fun i b => sel (P - B) i * (fun a b => polS a b (P - B) (P - B) (1 / (2 * p))) 0 b else eul 0 fun i a => sel (P - B) i * (fun a b => polS a b (P - B) (P - B) (1 / (2 * p))) a b + 1 / (2 * p) * gder b i ((fun a b => polS a b (P - B) (P - B) (1 / (2 * p))) a)) = SH b (P - B)
  rw [if_pos rfl]; split_ifs with b0
  --> b0 : b = 0  ⊢ 1 = SH b (P - B)
  · rw [b0, SH_0]
  --> b0 : ¬b = 0
  --> ⊢ (eul b fun i b => sel (P - B) i * (fun a b => polS a b (P - B) (P - B) (1 / (2 * p))) 0 b) = SH b (P - B)
  rw [eul_congr hb (G := fun i b => sel (P-B) i * SH b (P-B)) fun i _ c h _ => by simp only [ib c h (by omega)], eul_eq hb, div_eq_iff (mod_cast (k_deg b hb).2.1 b0), mul_comm, ← SH_rd]
  --> ⊢ (∑ i, gder b ↑i fun b => sel (P - B) ↑i * SH b (P - B)) = rd (SH b) (P - B)
  simp only [rd, pd_SH hb, ← mul_gder, sel_f]; /-> ⊢ (∑ x, (P - B).ofLp x * gder b ↑x fun b => SH b (P - B)) = ∑ x, (P - B).ofLp x * ∑ j ∈ range (gL b ↑x), gC b (↑x) j * SH (gJ b (↑x) j) (P - B) -/ rfl
lemma conv_sf {n} (hn : n < 49) (G H : GS) [hG : OK G] [hH : OK H] (R x) : ∫ z, sf n G R z * sp H x z = sf n (G.cv (deg n) H) R x := by
  obtain ⟨ι,s,c,a,p,e⟩ := hG; obtain ⟨κ,t,d,b,q,f⟩ := hH
  --> ι : Type;  s : Finset ι;  c a : ι → ℝ;  p : ∀ (i : ι), 0 < a i
  --> e : ∀ (K : ℝ → ℝ → ℝ), G K = ∑ i ∈ s, K (c i) (a i);  κ : Type;  t : Finset κ;  d b : κ → ℝ
  --> q : ∀ (i : κ), 0 < b i;  f : ∀ (K : ℝ → ℝ → ℝ), H K = ∑ i ∈ t, K (d i) (b i)
  have D := fun i => dgas (p i); have D' := fun i => dgas (q i)
  --> D : ∀ (i : ι) (R : Space), Dec fun x => ga (a i) (x - R)
  --> D' : ∀ (i : κ) (R : Space), Dec fun x => ga (b i) (x - R)
  rw [icongr (g := fun z => ∑ i ∈ s, ∑ j ∈ t, c i * d j * (SH n (z-R) * (ga (a i) (z-R) * ga (b j) (z-x))))]
  --> ⊢ ∫ (x_1 : Space), ∑ i ∈ s, ∑ j ∈ t, c i * d j * (SH n (x_1 - R) * (ga (a i) (x_1 - R) * ga (b j) (x_1 - x))) ∂volume = sf n (GS.cv (deg n) G H) R x
  · ilin; simp only [sf,sp,GS.ev,GS.cv,e,f,Finset.mul_sum]
    --> ⊢ ∑ x_1 ∈ s, ∑ x_2 ∈ t, c x_1 * d x_2 * ∫ (a_1 : Space), SH n (a_1 - R) * (ga (a x_1) (a_1 - R) * ga (b x_2) (a_1 - x)) = ∑ x_1 ∈ s, ∑ i ∈ t, SH n (x - R) * (c x_1 * d i * (vol (a x_1 + b i) * (b i / (a x_1 + b i)) ^ deg n) * rexp (-(a x_1 * b i / (a x_1 + b i)) * n2 (x - R)))
    refine scongr fun i _ => scongr fun j _ => ?_
    --> i : ι;  x✝¹ : i ∈ s;  j : κ;  x✝ : j ∈ t
    --> ⊢ c i * d j * ∫ (a_1 : Space), SH n (a_1 - R) * (ga (a i) (a_1 - R) * ga (b j) (a_1 - x)) = SH n (x - R) * (c i * d j * (vol (a i + b j) * (b j / (a i + b j)) ^ deg n) * rexp (-(a i * b j / (a i + b j)) * n2 (x - R)))
    have h := add_pos (p i) (q j)
    --> h : 0 < a i + b j
    simp only [ga_mul h, mul_left_comm (SH _ _) (exp _), integral_const_mul, int_SH h _ _ hn, add_sub_cancel_left, SH_hom]; /-> ⊢ c i * d j * (… * (vol (a i + b j) * ((b j / (a i + b j)) ^ deg n * SH n (x - R)))) = SH n (x - R) * (c i * d j * (vol (a i + b j) * (b j / (a i + b j)) ^ deg n) * rexp (-(a i * b j / (a i + b j)) * n2 (x - R))) -/ ring
  --> ⊢ ∀ (x_1 : Space), sf n G R x_1 * sp H x x_1 = ∑ i ∈ s, ∑ j ∈ t, c i * d j * (SH n (x_1 - R) * (ga (a i) (x_1 - R) * ga (b j) (x_1 - x)))
  · intro z; simp only [sf,sp,GS.ev,e,f,mul_assoc (SH _ _),Finset.sum_mul_sum]; simp only [Finset.mul_sum,ga]
    --> z : Space
    --> ⊢ ∑ x_1 ∈ s, ∑ i ∈ t, SH n (z - R) * (c x_1 * rexp (-a x_1 * n2 (z - R)) * (d i * rexp (-b i * n2 (z - x)))) = ∑ i ∈ s, ∑ j ∈ t, c i * d j * (SH n (z - R) * (rexp (-a i * n2 (z - R)) * rexp (-b j * n2 (z - x))))
    exact scongr fun _ _ => scongr fun _ _ => by ring
lemma conv_sp (G H : GS) [OK G] [OK H] (R x) : ∫ z, sp G R z * sp H x z = sp (G.cv 0 H) R x := by
  simpa [sf_0, deg0] using conv_sf (n := 0) (by omega) G H R x
lemma sp_rev (G x y) : sp G x y = sp G y x := by rw [sp, n2_rev, sp]
end
end PartD

section PartE
noncomputable section
open MeasureTheory Real Numerics
open Finset (range)
/-! Two- and three-centre integrals. -/
def IsAng (T : ℕ → ℕ → ℕ → ℝ) (d : Space) := ∀ a b k, T a b k =
  if deg a < k then 0 else if a = 0 then (if b = 0 then 1 else eul b fun i b => -sel d i * T a b k) else
    eul a fun i a => sel d i * T a b k + if k = 0 then 0 else gder b i fun b => T a b (k-1)
variable {T : ℕ → ℕ → ℕ → ℝ} {A B : Space} {a b : ℕ} {α β : ℝ}
lemma IsAng.pol {d} (h : IsAng T d) (w) : IsPol (fun a b => ∑ k ∈ range (deg a+1), w^k * T a b k) d (-d) w := by
  intro a ha b hb; dsimp only
  --> a : ℕ;  ha : a < 49;  b : ℕ;  hb : b < 49
  --> ⊢ … = if a = 0 then if b = 0 then 1 else eul b fun i b => sel (-d) i * ∑ k ∈ range (deg a + 1), w ^ k * T a b k else eul a fun i a => sel d i * ∑ k ∈ range (deg a + 1), w ^ k * T a b k + w * gder b i fun b => ∑ k ∈ range (deg a + 1), w ^ k * T a b k
  rw [scongr fun k hk => by rw [h a b k, if_neg (by have := mr hk; /-> k : ℕ;  hk : k ∈ range (deg a + 1);  this : k < deg a + 1  ⊢ ¬deg a < k -/ omega)]]
  --> ⊢ (∑ i ∈ range (deg a + 1), w ^ i * if a = 0 then if b = 0 then 1 else eul b fun i_1 b => -sel d i_1 * T a b i else eul a fun i_1 a => sel d i_1 * T a b i + if i = 0 then 0 else gder b i_1 fun b => T a b (i - 1)) = …
  split_ifs with p q
  --> p : a = 0;  q : b = 0  ⊢ ∑ x ∈ range (deg a + 1), w ^ x * 1 = 1
  · simp [p,deg0]
  --> p : a = 0;  q : ¬b = 0  ⊢ (∑ x ∈ range (deg a + 1), w ^ x * eul b fun i b => -sel d i * T a b x) = …
  · have (i : ℕ) : sel (-d) i = -sel d i := by unfold sel; /-> ⊢ (if i = 0 then (-d).ofLp 0 else if i = 1 then (-d).ofLp 1 else (-d).ofLp 2) = -if i = 0 then d.ofLp 0 else if i = 1 then d.ofLp 1 else d.ofLp 2 -/ split_ifs <;> rfl
    simp [p,deg0,this]
  --> p : ¬a = 0
  --> ⊢ (∑ x ∈ range (deg a + 1), w ^ x * eul a fun i a => sel d i * T a b x + if x = 0 then 0 else gder b i fun b => T a b (x - 1)) = …
  · simp only [mul_eul, sum_eul]; refine eul_congr ha fun i _ c _ e => ?_
    --> i : ℕ;  x✝¹ : i < 3;  c : ℕ;  x✝ : c < a;  e : deg a = deg c + 1
    --> ⊢ ∑ k ∈ range (deg a + 1), w ^ k * (sel d i * T c b k + if k = 0 then 0 else gder b i fun b => T c b (k - 1)) = sel d i * ∑ k ∈ range (deg c + 1), w ^ k * T c b k + w * gder b i fun b => ∑ k ∈ range (deg c + 1), w ^ k * T c b k
    simp only [mul_add, Finset.sum_add_distrib, e]; congr 1
    --> ⊢ ∑ x ∈ range (deg c + 1 + 1), w ^ x * (sel d i * T c b x) = sel d i * ∑ k ∈ range (deg c + 1), w ^ k * T c b k
    · rw [Finset.sum_range_succ, h c b (_+1), if_pos (by omega)]; /-> ⊢ ∑ x ∈ range (deg c + 1), w ^ x * (sel d i * T c b x) + w ^ (deg c + 1) * (sel d i * 0) = … -/ simp [Finset.mul_sum, mul_left_comm]
    --> ⊢ (∑ x ∈ range (deg c + 1 + 1), w ^ x * if x = 0 then 0 else gder b i fun b => T c b (x - 1)) = …
    · rw [Finset.sum_range_succ']; /-> ⊢ ((∑ k ∈ range (deg c + 1), w ^ (k + 1) * if k + 1 = 0 then 0 else gder b i fun b => T c b (k + 1 - 1)) + w ^ 0 * if 0 = 0 then 0 else gder b i fun b => T c b (0 - 1)) = … -/ simp [mul_gder, sum_gder, Finset.mul_sum, pow_succ', mul_assoc]
def fk (κ γ d : ℝ) : ℕ → ℕ → ℝ
  | 0, n => γ^n
  | o+1, n => κ * fk κ γ d o n + ((2*n+3 : ℕ) : ℝ) * fk κ γ d o (n+1) - 2*d*fk κ γ d o (n+2)
def kF (κ d : ℝ) (o n : ℕ) (α β : ℝ) := vol (α+β) * exp (-(α*β/(α+β))*d) * fk κ (α*β/(α+β)) d o n
def pr (a) (α) (A x : Space) := SH a (x-A) * ga α (x-A)
def apr (κ : ℝ) (a) (α) (A x : Space) := (κ+(2*deg a+3)*α) * pr a α A x - 2*α^2*(n2 (x-A) * pr a α A x)
lemma pr_d (h : 0 < α) (a A) : Dec fun x => pr a α A x := by unfold pr; /-> ⊢ Dec fun x => SH a (x - A) * ga α (x - A) -/ dec
lemma apr_d (h : 0 < α) (κ a A) : Dec fun x => apr κ a α A x := by unfold apr pr; /-> ⊢ Dec fun x => (κ + (2 * ↑(deg a) + 3) * α) * (SH a (x - A) * ga α (x - A)) - 2 * α ^ 2 * (n2 (x - A) * (SH a (x - A) * ga α (x - A))) -/ dec
def tc (T : ℕ → ℕ → ℕ → ℝ) (κ d o a b α β) := ∑ k ∈ range (deg a+1), T a b k / 2^k / β^deg b * (kF κ d o (deg a+deg b-k) α β / α^deg a)
lemma tc0 (h : IsAng T (B-A)) (ha : a < 49) (hb : b < 49) (p : 0 < α) (q : 0 < β) (κ) : ip (pr a α A) (pr b β B) = tc T κ (n2 (B-A)) 0 a b α β := by
  have r := add_pos p q
  --> r : 0 < α + β
  rw [ip, icongr (g := fun x => SH a (x-A) * (SH b (x-B) * (ga α (x-A) * ga β (x-B)))) fun x => by unfold pr; /-> x : Space  ⊢ SH a (x - A) * ga α (x - A) * (SH b (x - B) * ga β (x - B)) = SH a (x - A) * (SH b (x - B) * (ga α (x - A) * ga β (x - B))) -/ ring]
  --> ⊢ ∫ (x : Space), SH a (x - A) * (SH b (x - B) * (ga α (x - A) * ga β (x - B))) ∂volume = tc T κ (n2 (B - A)) 0 a b α β
  simp only [ga_mul r, mul_left_comm (SH _ _) (exp _), integral_const_mul]
  --> ⊢ rexp (-(α * β / (α + β)) * n2 (B - A)) * ∫ (a_1 : Space), SH a (a_1 - A) * (SH b (a_1 - B) * ga (α + β) (a_1 - (A + (β / (α + β)) • (B - A)))) ∂volume = tc T κ (n2 (B - A)) 0 a b α β
  rw [int_pol r ((h.pol (1/(2*(α*β/(α+β))))).scale (α*β/(α+β)/α) (α*β/(α+β)/β)) (by ext; simp; left; field_simp) (by ext; simp; field_simp; ring) (by field_simp) ha hb]
  --> ⊢ … * (vol (α + β) * ((α * β / (α + β) / α) ^ deg a * (α * β / (α + β) / β) ^ deg b * ∑ k ∈ range (deg a + 1), (1 / (2 * (α * β / (α + β)))) ^ k * T a b k)) = tc T κ (n2 (B - A)) 0 a b α β
  simp only [tc, kF, fk, Finset.mul_sum]
  --> ⊢ ∑ i ∈ range (deg a + 1), … * (vol (α + β) * (… * ((1 / (2 * (α * β / (α + β)))) ^ i * T a b i))) = ∑ k ∈ range (deg a + 1), T a b k / 2 ^ k / β ^ deg b * (vol (α + β) * rexp (-(α * β / (α + β)) * n2 (B - A)) * (α * β / (α + β)) ^ (deg a + deg b - k) / α ^ deg a)
  have : 0 < α*β/(α+β) := by positivity
  generalize α*β/(α+β) = γ at *
  --> γ : ℝ;  this : 0 < γ
  --> ⊢ ∑ i ∈ range (deg a + 1), rexp (-γ * n2 (B - A)) * (vol (α + β) * ((γ / α) ^ deg a * (γ / β) ^ deg b * ((1 / (2 * γ)) ^ i * T a b i))) = ∑ k ∈ range (deg a + 1), T a b k / 2 ^ k / β ^ deg b * (vol (α + β) * rexp (-γ * n2 (B - A)) * γ ^ (deg a + deg b - k) / α ^ deg a)
  refine scongr fun k hk => ?_
  --> k : ℕ;  hk : k ∈ range (deg a + 1)
  --> ⊢ rexp (-γ * n2 (B - A)) * (vol (α + β) * ((γ / α) ^ deg a * (γ / β) ^ deg b * ((1 / (2 * γ)) ^ k * T a b k))) = …
  rw [pow_sub₀ _ this.ne' (by have := mr hk; omega)]; simp only [div_pow, mul_pow, one_pow, pow_add]; /-> ⊢ rexp (-γ * n2 (B - A)) * (vol (α + β) * (γ ^ deg a / α ^ deg a * (γ ^ deg b / β ^ deg b) * (1 / (2 ^ k * γ ^ k) * T a b k))) = T a b k / 2 ^ k / β ^ deg b * (… * (γ ^ deg a * γ ^ deg b * (γ ^ k)⁻¹) / α ^ deg a) -/ field_simp
def Step (κ : ℝ) (l : ℕ) (α : ℝ) (F : ℝ → ℝ) (v : ℝ) := ∃ d, HasDerivAt F d α ∧ (κ+(2*l+3)*α)*F α+2*α^2*d = v
lemma Step.lin {κ l F G u v} (h : Step κ l α F u) (k : Step κ l α G v) (c e : ℝ) : Step κ l α (fun x => c*F x+e*G x) (c*u+e*v) := by
  obtain ⟨d,h,rfl⟩ := h; obtain ⟨d',k,rfl⟩ := k
  --> d : ℝ;  h : HasDerivAt F d α;  d' : ℝ;  k : HasDerivAt G d' α
  --> ⊢ Step κ l α (fun x => c * F x + e * G x) (c * ((κ + (2 * ↑l + 3) * α) * F α + 2 * α ^ 2 * d) + e * ((κ + (2 * ↑l + 3) * α) * G α + 2 * α ^ 2 * d'))
  exact ⟨_, (h.const_mul c).add (k.const_mul e), by ring⟩
lemma step_kF (p : 0 < α) (q : 0 < β) (κ d l o n) : Step κ l α (fun x => kF κ d o n x β / x^l) (kF κ d (o+1) n α β / α^l) := by
  induction o generalizing n with
  | succ o i =>
    --> i : ∀ (n : ℕ), Step κ l α (fun x => kF κ d o n x β / x ^ l) (kF κ d (o + 1) n α β / α ^ l)
    --> ⊢ Step κ l α (fun x => kF κ d (o + 1) n x β / x ^ l) (kF κ d (o + 1 + 1) n α β / α ^ l)
    convert ((i n).lin (i (n+1)) κ (2*n+3 : ℕ)).lin (i (n+2)) 1 (-2*d) using 2 <;> simp only [kF,fk] <;> ring
  | zero =>
    --> ⊢ Step κ l α (fun x => kF κ d 0 n x β / x ^ l) (kF κ d (0 + 1) n α β / α ^ l)
    have s := (hasDerivAt_id' α).add_const β
    --> s : HasDerivAt (fun x => x + β) 1 α
    have g : HasDerivAt (fun x => x*β/(x+β)) (α*β/(α+β)*(β/α/(α+β))) α := (((hasDerivAt_id' α).mul_const β).div s (by positivity)).congr_deriv (by field_simp; /-> ⊢ α + β - α = β -/ ring)
    have pw {f : ℝ → ℝ} {u} (h : HasDerivAt f (f α*u) α) (n : ℕ) : HasDerivAt (fun x => f x^n) (f α^n*(n*u)) α := (h.pow n).congr_deriv (by cases n <;> simp; /-> f : ℝ → ℝ;  u : ℝ;  h : HasDerivAt f (f α * u) α  ⊢ (↑n✝ + 1) * f α ^ n✝ * (f α * u) = f α ^ (n✝ + 1) * ((↑n✝ + 1) * u) -/ ring)
    have v : HasDerivAt (fun x => vol (x+β)) (vol (α+β)*(-3/2/(α+β))) α := ((hasDerivAt_const α pi32).div (s.fun_mul (s.sqrt (by positivity))) (by positivity)).congr_deriv (by
      --> ⊢ (0 * ((α + β) * √(α + β)) - pi32 * (1 * √(α + β) + (α + β) * (1 / (2 * √(α + β))))) / ((α + β) * √(α + β)) ^ 2 = vol (α + β) * (-3 / 2 / (α + β))
      unfold vol; field_simp; rw [sq_sqrt (by positivity)]; /-> ⊢ 0 * (α + β) * (α + β) * 2 - pi32 * ((α + β) * 2 + (α + β)) = -((α + β) * pi32 * 3) -/ ring)
    refine ⟨_, ((v.fun_mul (g.fun_neg.mul_const d).exp).fun_mul (pw g n)).div (pw (u := 1/α) ((hasDerivAt_id' α).congr_deriv (by field_simp)) l) (by positivity), ?_⟩
    simp only [kF,fk,pow_add]; push_cast; generalize (α*β/(α+β))^n = u; generalize exp _ = e; field_simp; /-> u e : ℝ  ⊢ vol (α + β) * e * u * ((κ + (2 * ↑l + 3) * α) * (α + β) ^ 2 + α * (α * (-(3 * (α + β)) + -(2 * β ^ 2 * d)) + 2 * β * (α + β) * ↑n - 2 * ↑l * (α + β) ^ 2)) = vol (α + β) * e * u * ((α + β) * (κ * (α + β) + α * β * (2 * ↑n + 3)) - 2 * α ^ 2 * β ^ 2 * d) -/ ring
lemma step_int (p : 0 < α) (q : 0 < β) {g} (dg : Dec g) {κ d o m} (c : ℕ → ℝ) (n : ℕ → ℕ)
    (H : ∀ α > 0, ip (pr a α A) g = ∑ k ∈ range m, c k * (kF κ d o (n k) α β / α^deg a)) :
    ip (apr κ a α A) g = ∑ k ∈ range m, c k * (kF κ d (o+1) (n k) α β / α^deg a) := by
  obtain ⟨u,h,e⟩ : Step κ (deg a) α (fun α => ∑ k ∈ range m, c k * (kF κ d o (n k) α β / α^deg a)) (∑ k ∈ range m, c k * (kF κ d (o+1) (n k) α β / α^deg a)) := by
    clear H; induction m with
    --> ⊢ Step κ (deg a) α (fun α => ∑ k ∈ range 0, …) (∑ k ∈ range 0, …)
    | zero => exact ⟨0, hasDerivAt_const _ (0:ℝ), by simp⟩
    --> i : Step κ (deg a) α (fun α => ∑ k ∈ range m, c k * (kF κ d o (n k) α β / α ^ deg a)) (∑ k ∈ range m, c k * (kF κ d (o + 1) (n k) α β / α ^ deg a))
    --> ⊢ Step κ (deg a) α (fun α => ∑ k ∈ range (m + 1), …) (∑ k ∈ range (m + 1), …)
    | succ m i => simpa [Finset.sum_range_succ] using i.lin (step_kF p q κ d _ o (n m)) 1 (c m)
  have D := pr_d p a A
  --> D : Dec fun x => pr a α A x
  have := (hasDerivAt_integral_of_dominated_loc_of_deriv_le (μ := volume) (F := fun α x => pr a α A x * g x) (F' := fun α x => -(n2 (x-A) * (pr a α A x * g x))) (Ioi_mem_nhds p)
    ((lt_mem_nhds p).mono fun _ h => (dg.mull (pr_d h a A).gro).int.1) (Dec.int (by dec)) (Dec.int (by dec)).1
    (.of_forall fun x t (ht : 0 < t) => by
      --> x : Space;  t : ℝ;  ht : 0 < t
      --> ⊢ ‖-(n2 (x - A) * (pr a t A x * g x))‖ ≤ ‖n2 (x - A) * (SH a (x - A) * g x)‖
      have : ‖ga t (x-A)‖ ≤ 1 := by simpa [ga, ht] using n2_nn _
      simp only [pr, norm_neg, norm_mul]; /-> ⊢ ‖n2 (x - A)‖ * (‖SH a (x - A)‖ * ‖ga t (x - A)‖ * ‖g x‖) ≤ ‖n2 (x - A)‖ * (‖SH a (x - A)‖ * ‖g x‖) -/ grw [this, mul_one])
    (Dec.int (f := fun x => n2 (x-A) * (SH a (x-A) * g x)) (by dec)).norm
    (.of_forall fun x t _ => ((((hasDerivAt_neg' t).mul_const _).exp.const_mul _).mul_const _).congr_deriv (by simp only [pr,ga]; ring))).2
  --> this : HasDerivAt (fun n => ∫ (a_1 : Space), pr a n A a_1 * g a_1) (∫ (a_1 : Space), -(n2 (a_1 - A) * (pr a α A a_1 * g a_1))) α
  rw [← e, ← this.unique (h.congr_of_eventuallyEq ((lt_mem_nhds p).mono H))]
  --> ⊢ ip (apr κ a α A) g = (κ + (2 * ↑(deg a) + 3) * α) * (fun α => ∑ k ∈ range m, c k * (kF κ d o (n k) α β / α ^ deg a)) α + 2 * α ^ 2 * ∫ (a_1 : Space), -(n2 (a_1 - A) * (pr a α A a_1 * g a_1))
  simp only [← H α p, ip, apr, sub_mul, mul_assoc]; ilin; /-> ⊢ ((κ + (2 * ↑(deg a) + 3) * α) * ∫ (a_1 : Space), pr a α A a_1 * g a_1) - 2 * (α ^ 2 * ∫ (a_1 : Space), n2 (a_1 - A) * (pr a α A a_1 * g a_1)) = ((κ + (2 * ↑(deg a) + 3) * α) * ∫ (x : Space), pr a α A x * g x) + 2 * (α ^ 2 * -∫ (a_1 : Space), n2 (a_1 - A) * (pr a α A a_1 * g a_1)) -/ ring
lemma tc1 (h : IsAng T (B-A)) (ha : a < 49) (hb : b < 49) (p : 0 < α) (q : 0 < β) (κ) : ip (apr κ a α A) (pr b β B) = tc T κ (n2 (B-A)) 1 a b α β :=
  step_int p q (pr_d q _ _) _ _ fun _ p => tc0 h ha hb p q κ
lemma tc2 (h : IsAng T (B-A)) (ha : a < 49) (hb : b < 49) (p : 0 < α) (q : 0 < β) (κ) : ip (apr κ a α A) (apr κ b β B) = tc T κ (n2 (B-A)) 2 a b α β := by
  have this (d o β) : tc T κ d o a b α β = ∑ k ∈ range (deg a+1), T a b k / 2^k / α^deg a * (kF κ d o (deg a+deg b-k) β α / β^deg b) :=
    scongr fun _ _ => by simp only [kF, add_comm β, mul_comm β]; /-> q : 0 < β✝;  d : ℝ;  o : ℕ;  x✝ : x✝¹ ∈ range (deg a + 1)  ⊢ T a b x✝¹ / 2 ^ x✝¹ / β ^ deg b * (vol (α + β) * rexp (-(α * β / (α + β)) * d) * fk κ (α * β / (α + β)) d o (deg a + deg b - x✝¹) / α ^ deg a) = T a b x✝¹ / 2 ^ x✝¹ / α ^ deg a * (vol (α + β) * rexp (-(α * β / (α + β)) * d) * fk κ (α * β / (α + β)) d o (deg a + deg b - x✝¹) / β ^ deg b) -/ ring
  rw [ip_sy, this]
  --> ⊢ ip (apr κ b β B) (apr κ a α A) = ∑ k ∈ range (deg a + 1), T a b k / 2 ^ k / α ^ deg a * (kF κ (n2 (B - A)) 2 (deg a + deg b - k) β α / β ^ deg b)
  exact step_int q p (apr_d p _ _ _) _ _ fun _ q => by rw [ip_sy, ← this]; /-> q : x✝ > 0  ⊢ ip (fun x => apr κ a α A x) (pr b x✝ B) = tc T κ (n2 (B - A)) 1 a b α x✝ -/ exact tc1 h ha hb p q κ
def GS.ap (κ : ℝ) (l : ℕ) (G : GS) : RS := ((G.wt fun a => κ+(2*l+3)*a).up 0).add ((G.wt fun a => -2*a^2).up 1)
instance (κ l G) [OK G] : ROK (G.ap κ l) := by unfold GS.ap; /-> ⊢ ROK ((GS.up 0 (GS.wt (fun a => κ + (2 * ↑l + 3) * a) G)).add (GS.up 1 (GS.wt (fun a => -2 * a ^ 2) G))) -/ infer_instance
def Ad (κ : ℝ) (f g : Space → ℝ) (x : Space) := (∑ i, pd i f x * pd i g x)/2 + κ*(f x*g x)
def Af (κ f g) := ∫ x, Ad κ f g x
lemma Ad_d {f g} (h : D1 f) (k : D1 g) (κ) : Dec fun x => Ad κ f g x := by
  obtain ⟨-,_,_⟩ := h; obtain ⟨-,_,_⟩ := k; unfold Ad; /-> d✝¹ : Dec f;  p✝¹ : ∀ (i : Fin 3), Dec fun x => pd i f x;  d✝ : Dec g;  p✝ : ∀ (i : Fin 3), Dec fun x => pd i g x  ⊢ Dec fun x => (∑ i, pd i f x * pd i g x) / 2 + κ * (f x * g x) -/ dec
lemma prD (p : 0 < α) (a A) : D1 (pr a α A) := (pr_D1 a p).shift A
lemma Af_pr (p : 0 < α) {g} (h : D1 g) (κ) : Af κ (pr a α A) g = ip (apr κ a α A) g := by
  have c := pSH_cd
  --> c : ∀ (i : Fin 3) (a : ℕ), ContDiff ℝ 1 (pd i (SH a))
  have e (i) : pd i (pr a α A) = fun x => (pd i (SH a) (x-A) - 2*α*(x i-A i)*SH a (x-A)) * ga α (x-A) := by
    ext x; unfold pr; simp (disch := fun_prop) only [pd_mul, pd_shift, pd_ga, PiLp.sub_apply]; /-> x : Space  ⊢ pd i (SH a) (x - A) * ga α (x - A) + SH a (x - A) * (-2 * α * (x.ofLp i - A.ofLp i) * ga α (x - A)) = … -/ ring
  have e2 (i x) : pd i (pd i (pr a α A)) x = (pd i (pd i (SH a)) (x-A) - 4*α*(x i-A i)*pd i (SH a) (x-A) + (4*α^2*(x i-A i)^2-2*α)*SH a (x-A)) * ga α (x-A) := by
    have c := c i a
    --> c : ContDiff ℝ 1 (pd i (SH a))
    rw [e]; generalize hF : pd i (SH a) = F at *
    --> F : Space → ℝ;  hF : pd i (SH a) = F;  c : ContDiff ℝ 1 F
    --> ⊢ pd i (fun x => (F (x - A) - 2 * α * (x.ofLp i - A.ofLp i) * SH a (x - A)) * ga α (x - A)) x = (pd i F (x - A) - 4 * α * (x.ofLp i - A.ofLp i) * F (x - A) + …) * ga α (x - A)
    simp (disch := fun_prop) only [pd_mul, pd_sub, pd_shift, pd_ga, PiLp.sub_apply, pd_const, pd_co, if_true, hF]; /-> ⊢ (pd i F (x - A) - (((0 * α + 2 * 0) * (x.ofLp i - A.ofLp i) + 2 * α * (1 - 0)) * SH a (x - A) + 2 * α * (x.ofLp i - A.ofLp i) * F (x - A))) * ga α (x - A) + … * (-2 * α * (x.ofLp i - A.ofLp i) * ga α (x - A)) = … -/ ring
  have G (i) : Gro fun x => pd i (pd i (pr a α A)) x := by simp only [e2]; /-> ⊢ Gro fun x => (pd i (pd i (SH a)) (x - A) - 4 * α * (x.ofLp i - A.ofLp i) * pd i (SH a) (x - A) + (4 * α ^ 2 * (x.ofLp i - A.ofLp i) ^ 2 - 2 * α) * SH a (x - A)) * ga α (x - A) -/ gro
  have z := Finset.sum_eq_zero (s := .univ) fun i _ => h.ibp (i := i) (g := pd i (pr a α A)) (by
    --> i : Fin 3;  x✝ : i ∈ Finset.univ  ⊢ ContDiff ℝ 1 (pd i (pr a α A))
    have c := c i a; rw [e]; generalize pd i (SH a) = F at *; fun_prop) ((prD p a A).p i).gro (G i)
  --> z : ∑ x, ∫ (x_1 : Space), pd x (pr a α A) x_1 * pd x g x_1 + pd x (pd x (pr a α A)) x_1 * g x_1 = 0
  have := h.d; have := h.p; have := (prD p a A).p; have := apr_d p
  --> this✝² : Dec g;  this✝¹ : ∀ (i : Fin 3), Dec fun x => pd i g x
  --> this✝ : ∀ (i : Fin 3), Dec fun x => pd i (pr a α A) x
  --> this : ∀ (κ : ℝ) (a : ℕ) (A : Space), Dec fun x => apr κ a α A x
  rw [← isum (by dec)] at z
  --> z : ∫ (x : Space), ∑ i, (pd i (pr a α A) x * pd i g x + pd i (pd i (pr a α A)) x * g x) = 0
  rw [← sub_eq_zero, Af, ip, ← isub (Ad_d (prD p a A) h κ) (by dec), ← zero_div 2, ← z, ← integral_div]
  --> ⊢ ∫ (x : Space), Ad κ (pr a α A) g x - apr κ a α A x * g x = ∫ (a_1 : Space), (∑ i, (pd i (pr a α A) a_1 * pd i g a_1 + pd i (pd i (pr a α A)) a_1 * g a_1)) / 2
  refine icongr fun x => ?_
  --> x : Space  ⊢ … = (∑ i, (pd i (pr a α A) x * pd i g x + pd i (pd i (pr a α A)) x * g x)) / 2
  have u := SH_rd a (x-A); have v := SH_lap a (x-A)
  --> u : rd (SH a) (x - A) = ↑(deg a) * SH a (x - A);  v : ∑ i, pd i (pd i (SH a)) (x - A) = 0
  simp only [e2]; simp only [Ad, apr, pr, n2, rd, Fin.sum_univ_three, PiLp.sub_apply] at u v ⊢
  --> u : (x.ofLp 0 - A.ofLp 0) * pd 0 (SH a) (x - A) + (x.ofLp 1 - A.ofLp 1) * pd 1 (SH a) (x - A) + (x.ofLp 2 - A.ofLp 2) * pd 2 (SH a) (x - A) = ↑(deg a) * SH a (x - A)
  --> v : pd 0 (pd 0 (SH a)) (x - A) + pd 1 (pd 1 (SH a)) (x - A) + pd 2 (pd 2 (SH a)) (x - A) = 0
  --> ⊢ (long)
  linear_combination g x * ga α (x-A) * (2*α*u - v/2)
lemma sf_ex (G : GS) [hG : OK G] (a A) : sf a G A = fun x => G fun c α => c * pr a α A x := by
  obtain ⟨ι,s,c,a,p,e⟩ := hG; ext; /-> ι : Type;  s : Finset ι;  c a : ι → ℝ;  p : ∀ (i : ι), 0 < a i;  e : ∀ (K : ℝ → ℝ → ℝ), G K = ∑ i ∈ s, K (c i) (a i)  ⊢ sf a✝ G A x✝ = G fun c α => c * pr a✝ α A x✝ -/ simp only [sf,sp,GS.ev,e,pr,ga,Finset.mul_sum,mul_left_comm (SH _ _)]
lemma rf_ex (G : GS) [hG : OK G] (κ a A) : rf a (G.ap κ (deg a)) A = fun x => G fun c α => c * apr κ a α A x := by
  obtain ⟨ι,s,c,a,p,e⟩ := hG; ext; simp only [rf,RS.ev,GS.ap,RS.add,GS.up,GS.wt,e,apr,pr,ga,← Finset.sum_add_distrib,Finset.mul_sum]
  --> ι : Type;  s : Finset ι;  c a : ι → ℝ;  p : ∀ (i : ι), 0 < a i
  --> e : ∀ (K : ℝ → ℝ → ℝ), G K = ∑ i ∈ s, K (c i) (a i)
  --> ⊢ ∑ i ∈ s, SH a✝ (x✝ - A) * (c i * (κ + (2 * ↑(deg a✝) + 3) * a i) * (n2 (x✝ - A) ^ 0 * rexp (-a i * n2 (x✝ - A))) + c i * (-2 * a i ^ 2) * (n2 (x✝ - A) ^ 1 * rexp (-a i * n2 (x✝ - A)))) = ∑ i ∈ s, c i * ((κ + (2 * ↑(deg a✝) + 3) * a i) * (SH a✝ (x✝ - A) * rexp (-a i * n2 (x✝ - A))) - 2 * a i ^ 2 * (n2 (x✝ - A) * (SH a✝ (x✝ - A) * rexp (-a i * n2 (x✝ - A)))))
  exact scongr fun _ _ => by ring
lemma sf_D1 (G : GS) [hG : OK G] (a A) : D1 (sf a G A) := by
  rw [sf_ex]; obtain ⟨ι,s,c,a,p,e⟩ := hG; simp only [e]; /-> ι : Type;  s : Finset ι;  c a : ι → ℝ;  p : ∀ (i : ι), 0 < a i;  e : ∀ (K : ℝ → ℝ → ℝ), G K = ∑ i ∈ s, K (c i) (a i)  ⊢ D1 fun x => ∑ i ∈ s, c i * pr a✝ (a i) A x -/ exact D1.sum fun i => (prD (p i) _ _).smul _
lemma Af_sf (G : GS) [hG : OK G] {g} (h : D1 g) (κ) : Af κ (sf a G A) g = ip (rf a (G.ap κ (deg a)) A) g := by
  rw [sf_ex, rf_ex]; obtain ⟨ι,s,c,α,p,e⟩ := hG
  --> ι : Type;  s : Finset ι;  c α : ι → ℝ;  p : ∀ (i : ι), 0 < α i
  --> e : ∀ (K : ℝ → ℝ → ℝ), G K = ∑ i ∈ s, K (c i) (α i)
  --> ⊢ Af κ (fun x => G fun c α => c * pr a α A x) g = ip (fun x => G fun c α => c * apr κ a α A x) g
  have := h.d; have := fun i => apr_d (p i); have := fun i => Ad_d (prD (p i) a A) h κ
  --> this✝¹ : Dec g;  this✝ : ∀ (i : ι) (κ : ℝ) (a : ℕ) (A : Space), Dec fun x => apr κ a (α i) A x
  --> this : ∀ (i : ι), Dec fun x => Ad κ (pr a (α i) A) g x
  simp only [e]
  --> ⊢ Af κ (fun x => ∑ i ∈ s, c i * pr a (α i) A x) g = ip (fun x => ∑ i ∈ s, c i * apr κ a (α i) A x) g
  rw [Af, icongr (g := fun x => ∑ i ∈ s, c i * Ad κ (pr a (α i) A) g x)]
  --> ⊢ ∫ (x : Space), ∑ i ∈ s, c i * Ad κ (pr a (α i) A) g x ∂volume = …
  · simp only [ip, Finset.sum_mul, mul_assoc]; ilin; /-> ⊢ ∑ x ∈ s, c x * ∫ (a_1 : Space), Ad κ (pr a (α x) A) g a_1 = ∑ x ∈ s, c x * ∫ (a_1 : Space), apr κ a (α x) A a_1 * g a_1 -/ exact scongr fun i _ => congrArg _ (Af_pr (p i) h κ)
  --> ⊢ ∀ (x : Space), Ad κ (fun x => ∑ i ∈ s, c i * pr a (α i) A x) g x = ∑ i ∈ s, c i * Ad κ (pr a (α i) A) g x
  · intro x; simp only [Ad, pd_sum fun i => ((prD (p i) a A).smul (c i)).c, pd_mul contDiff_const (prD (p _) a A).c, pd_const, Fin.sum_univ_three, Finset.sum_mul, Finset.mul_sum, Finset.sum_div, ← Finset.sum_add_distrib]
    --> x : Space  ⊢ (long)
    exact scongr fun _ _ => by ring
def radI (κ d : ℝ) (o l m : ℕ) (G H : GS) (k : ℕ) := (H fun e β => e/β^m * G fun c α => c/α^l * kF κ d o (l+m-k) α β) / 2^k
lemma two_c (G H : GS) [hG : OK G] [hH : OK H] {f g : ℝ → Space → ℝ} (df : ∀ α > 0, Dec (f α)) (dg : ∀ α > 0, Dec (g α)) {κ d o}
    (h : ∀ α > 0, ∀ β > 0, ip (f α) (g β) = tc T κ d o a b α β) :
    ip (fun x => G fun c α => c*f α x) (fun x => H fun c α => c*g α x) = ∑ k ∈ range (deg a+1), T a b k * radI κ d o (deg a) (deg b) G H k := by
  obtain ⟨ι,s,c,α,p,e⟩ := hG; obtain ⟨κ,t,d,β,q,e'⟩ := hH
  --> h : ∀ α > 0, ∀ β > 0, ip (f α) (g β) = tc T κ✝ d✝ o a b α β;  ι : Type;  s : Finset ι;  c α : ι → ℝ
  --> p : ∀ (i : ι), 0 < α i;  e : ∀ (K : ℝ → ℝ → ℝ), G K = ∑ i ∈ s, K (c i) (α i);  κ : Type;  t : Finset κ
  --> d β : κ → ℝ;  q : ∀ (i : κ), 0 < β i;  e' : ∀ (K : ℝ → ℝ → ℝ), H K = ∑ i ∈ t, K (d i) (β i)
  --> ⊢ … = ∑ k ∈ range (deg a + 1), T a b k * radI κ✝ d✝ o (deg a) (deg b) G H k
  have := fun i => df _ (p i); have := fun i => dg _ (q i); clear df dg
  --> this✝ : ∀ (i : ι), Dec (f (α i));  this : ∀ (i : κ), Dec (g (β i))
  simp only [ip] at h
  --> h : ∀ α > 0, ∀ β > 0, ∫ (x : Space), f α x * g β x = tc T κ✝ d✝ o a b α β
  simp only [ip,radI,e,e',Finset.sum_mul_sum,mul_mul_mul_comm (c _) (f _ _)]; ilin
  --> ⊢ ∑ x ∈ s, ∑ x_1 ∈ t, c x * d x_1 * ∫ (a : Space), f (α x) a * g (β x_1) a = ∑ x ∈ range (deg a + 1), T a b x * ((∑ i ∈ t, d i / β i ^ deg b * ∑ i_1 ∈ s, c i_1 / α i_1 ^ deg a * kF κ✝ d✝ o (deg a + deg b - x) (α i_1) (β i)) / 2 ^ x)
  simp only [h _ (p _) _ (q _), tc, Finset.mul_sum, Finset.sum_div, Finset.sum_comm (s := range _)]
  --> ⊢ ∑ x ∈ s, ∑ x_1 ∈ t, ∑ i ∈ range (deg a + 1), c x * d x_1 * (T a b i / 2 ^ i / β x_1 ^ deg b * (kF κ✝ d✝ o (deg a + deg b - i) (α x) (β x_1) / α x ^ deg a)) = ∑ x ∈ t, ∑ y ∈ s, ∑ x_1 ∈ range (deg a + 1), T a b x_1 * (d x / β x ^ deg b * (c y / α y ^ deg a * kF κ✝ d✝ o (deg a + deg b - x_1) (α y) (β x)) / 2 ^ x_1)
  rw [Finset.sum_comm]; /-> ⊢ ∑ y ∈ t, ∑ x ∈ s, ∑ i ∈ range (deg a + 1), c x * d y * (T a b i / 2 ^ i / β y ^ deg b * (kF κ✝ d✝ o (deg a + deg b - i) (α x) (β y) / α x ^ deg a)) = … -/ exact scongr fun _ _ => scongr fun _ _ => scongr fun _ _ => by ring
section
variable (h : IsAng T (B-A)) (ha : a < 49) (hb : b < 49) (G H : GS) [OK G] [OK H] (κ : ℝ)
include h ha hb
lemma two0 : ip (sf a G A) (sf b H B) = ∑ k ∈ range (deg a+1), T a b k * radI κ (n2 (B-A)) 0 (deg a) (deg b) G H k := by
  rw [sf_ex, sf_ex]; /-> ⊢ (ip (fun x => G fun c α => c * pr a α A x) fun x => H fun c α => c * pr b α B x) = … -/ exact two_c G H (fun _ p => pr_d p _ _) (fun _ p => pr_d p _ _) fun _ p _ q => tc0 h ha hb p q κ
lemma two1 : Af κ (sf a G A) (sf b H B) = ∑ k ∈ range (deg a+1), T a b k * radI κ (n2 (B-A)) 1 (deg a) (deg b) G H k := by
  rw [Af_sf G (sf_D1 ..), rf_ex, sf_ex]; /-> ⊢ (ip (fun x => G fun c α => c * apr κ a α A x) fun x => H fun c α => c * pr b α B x) = … -/ exact two_c G H (fun _ p => apr_d p _ _ _) (fun _ p => pr_d p _ _) fun _ p _ q => tc1 h ha hb p q κ
lemma two2 : ip (rf a (G.ap κ (deg a)) A) (rf b (H.ap κ (deg b)) B) = ∑ k ∈ range (deg a+1), T a b k * radI κ (n2 (B-A)) 2 (deg a) (deg b) G H k := by
  rw [rf_ex, rf_ex]; /-> ⊢ (ip (fun x => G fun c α => c * apr κ a α A x) fun x => H fun c α => c * apr κ b α B x) = … -/ exact two_c G H (fun _ p => apr_d p _ _ _) (fun _ p => apr_d p _ _ _) fun _ p _ q => tc2 h ha hb p q κ
end

def tri3 (a b : ℕ) (q X m : ℝ) (x y z : Space) (U : GS) : ℝ :=
  U fun c γ => if m*q < γ*(q*n2 z-m) then 0 else
    c * (exp (-X-γ/(q+γ)*(q*n2 z)) * (vol (q+γ) * polS a b (x+(γ/(q+γ)) • z) (y+(γ/(q+γ)) • z) (1/(2*(q+γ)))))
def tri1 (cut : ℝ) (n : ℕ) (R : ℕ → Space) (U : ℕ → GS) (a b : ℕ) (A B : Space) (α β : ℝ) : ℝ :=
  let X := α*β/(α+β)*n2 (B-A)
  let P := A+(β/(α+β)) • (B-A)
  if cut < X then 0 else ∑ C ∈ range n, tri3 a b (α+β) X (cut-X) (P-A) (P-B) (R C-P) (U C)
def bdC (l : ℕ) (α : ℝ) := 4*√(24/α)^l
lemma pr_bd (ha : a < 49) (p : 0 < α) (x) : |pr a α A x| ≤ bdC (deg a) α * ga (7/8*α) (x-A) := by
  unfold pr; generalize x-A = x
  --> ⊢ |SH a x * ga α x| ≤ bdC (deg a) α * ga (7 / 8 * α) x
  have nn := n2_nn x
  --> nn : 0 ≤ n2 x
  have u := (Finset.single_le_sum (fun _ _ => by positivity) (Finset.mem_range.2 ha)).trans_eq (SH_add (deg_lt a) x)
  --> u : (if deg a = deg a then SH a x ^ 2 else 0) ≤ (2 * ↑(deg a) + 1) * n2 x ^ deg a
  rw [if_pos rfl] at u
  --> u : SH a x ^ 2 ≤ (2 * ↑(deg a) + 1) * n2 x ^ deg a
  have l : (deg a : ℝ) ≤ 6 := mod_cast Nat.le_of_lt_succ (deg_lt a)
  have v : n2 x ≤ 24/α*exp (α*n2 x/24) := by grw [← add_one_le_exp]; field_simp; /-> ⊢ n2 x * α ≤ n2 x * α + 24 -/ linarith
  have : |SH a x| ≤ bdC (deg a) α * exp (α*n2 x/8) := by
    refine abs_le_of_sq_le_sq (u.trans ?_) (by unfold bdC; /-> ⊢ 0 ≤ 4 * √(24 / α) ^ deg a * rexp (α * n2 x / 8) -/ positivity)
    --> ⊢ (2 * ↑(deg a) + 1) * n2 x ^ deg a ≤ (bdC (deg a) α * rexp (α * n2 x / 8)) ^ 2
    grw [pow_le_pow_left₀ nn v]
    --> ⊢ (2 * ↑(deg a) + 1) * (24 / α * rexp (α * n2 x / 24)) ^ deg a ≤ (bdC (deg a) α * rexp (α * n2 x / 8)) ^ 2
    simp only [bdC, mul_pow, pow_right_comm _ (deg a) 2, sq_sqrt (show 0 ≤ 24/α by positivity), ← exp_nat_mul, mul_assoc]
    --> ⊢ (2 * ↑(deg a) + 1) * ((24 / α) ^ deg a * rexp (↑(deg a) * (α * n2 x / 24))) ≤ 4 ^ 2 * ((24 / α) ^ deg a * rexp (↑2 * (α * n2 x / 8)))
    gcongr ?_ * (_ * exp ?_) <;> nlinarith [mul_nonneg p.le nn]
  grw [abs_mul, this]; simp only [ga, abs_exp, mul_assoc, ← exp_add]; apply le_of_eq; /-> ⊢ bdC (deg a) α * rexp (α * n2 x / 8 + -α * n2 x) = bdC (deg a) α * rexp (-(7 / 8 * α) * n2 x) -/ ring_nf
lemma ga3 {γ} (p : 0 < α) (q : 0 < β) (r : 0 < γ) (A B C P x : Space) (e : P = A+(β/(α+β)) • (B-A)) : ga α (x-A) * ga β (x-B) * ga γ (x-C) =
    exp (-(α*β/(α+β)*n2 (B-A))-γ/(α+β+γ)*((α+β)*n2 (C-P))) * ga (α+β+γ) (x-(P+(γ/(α+β+γ)) • (C-P))) := by
  rw [ga_mul (by positivity), ← e, mul_assoc, ga_mul (by positivity), ← mul_assoc, ← exp_add]; congr 2; /-> ⊢ -(α * β / (α + β)) * n2 (B - A) + -((α + β) * γ / (α + β + γ)) * n2 (C - P) = -(α * β / (α + β) * n2 (B - A)) - … -/ ring
lemma tri_sm {γ cut} (ha : a < 49) (hb : b < 49) (p : 0 < α) (q : 0 < β) (r : 0 < γ) (C P : Space) (e : P = A+(β/(α+β)) • (B-A))
    (h : cut ≤ α*β/(α+β)*n2 (B-A)+γ/(α+β+γ)*((α+β)*n2 (C-P))) :
    |∫ x, ga γ (x-C) * (pr a α A x * pr b β B x)| ≤ bdC (deg a) α * bdC (deg b) β * (exp (-(7/8*cut)) * vol (7/8*γ)) := by
  refine (norm_integral_le_of_norm_le (G := ℝ) (g := fun x => bdC (deg a) α * bdC (deg b) β * (ga (7/8*α) (x-A) * ga (7/8*β) (x-B) * ga (7/8*γ) (x-C))) (Dec.int (by dec)) (.of_forall fun x => ?_)).trans ?_
  --> x : Space
  --> ⊢ ‖…‖ ≤ bdC (deg a) α * bdC (deg b) β * (ga (7 / 8 * α) (x - A) * ga (7 / 8 * β) (x - B) * ga (7 / 8 * γ) (x - C))
  · have : |ga γ (x-C)| ≤ ga (7/8*γ) (x-C) := by rw [ga, abs_exp]; apply exp_le_exp.2; /-> ⊢ -γ * n2 (x - C) ≤ -(7 / 8 * γ) * n2 (x - C) -/ nlinarith [n2_nn (x-C)]
    have u := pr_bd (A := A) ha p x
    --> u : |pr a α A x| ≤ bdC (deg a) α * ga (7 / 8 * α) (x - A)
    simp only [norm_eq_abs, abs_mul]
    --> ⊢ |ga γ (x - C)| * (|pr a α A x| * |pr b β B x|) ≤ …
    exact (mul_le_mul this (mul_le_mul u (pr_bd hb q x) (abs_nonneg _) ((abs_nonneg _).trans u)) (by positivity) (exp_pos _).le).trans_eq (by ring)
  --> ⊢ ∫ (x : Space), bdC (deg a) α * bdC (deg b) β * (ga (7 / 8 * α) (x - A) * ga (7 / 8 * β) (x - B) * ga (7 / 8 * γ) (x - C)) ≤ …
  · have := fun x => ga3 (α := 7/8*α) (β := 7/8*β) (γ := 7/8*γ) (by positivity) (by positivity) (by positivity) A B C P x (by rw [e]; congr 2; /-> x : Space  ⊢ β / (α + β) = 7 / 8 * β / (7 / 8 * α + 7 / 8 * β) -/ field_simp)
    --> this : ∀ (x : Space), ga (7 / 8 * α) (x - A) * ga (7 / 8 * β) (x - B) * ga (7 / 8 * γ) (x - C) = rexp (-(7 / 8 * α * (7 / 8 * β) / (7 / 8 * α + 7 / 8 * β) * n2 (B - A)) - 7 / 8 * γ / (7 / 8 * α + 7 / 8 * β + 7 / 8 * γ) * ((7 / 8 * α + 7 / 8 * β) * n2 (C - P))) * ga (7 / 8 * α + 7 / 8 * β + 7 / 8 * γ) (x - (P + (7 / 8 * γ / (7 / 8 * α + 7 / 8 * β + 7 / 8 * γ)) • (C - P)))
    simp only [this, integral_const_mul]; rw [int_ga (by positivity)]; unfold bdC vol pi32
    gcongr _ * (exp ?_ * (_ / (?_ * √?_)))
    --> ⊢ -(7 / 8 * α * (7 / 8 * β) / (7 / 8 * α + 7 / 8 * β) * n2 (B - A)) - 7 / 8 * γ / (7 / 8 * α + 7 / 8 * β + 7 / 8 * γ) * ((7 / 8 * α + 7 / 8 * β) * n2 (C - P)) ≤ -(7 / 8 * cut)
    · grw [h]; apply le_of_eq; field_simp; /-> ⊢ -(α * β * n2 (B - A) * (α + β + γ)) - (α + β) ^ 2 * γ * n2 (C - P) = -(α * β * n2 (B - A) * (α + β + γ) + (α + β) ^ 2 * γ * n2 (C - P)) -/ ring
    --> ⊢ 7 / 8 * γ ≤ 7 / 8 * α + 7 / 8 * β + 7 / 8 * γ
    all_goals linarith
def Wp (n : ℕ) (R : ℕ → Space) (U : ℕ → GS) (x : Space) := ∑ C ∈ range n, sp (U C) (R C) x
def abU (cut : ℝ) (n : ℕ) (U : ℕ → GS) := ∑ C ∈ range n, U C fun c γ => |c| * (exp (-(7/8*cut)) * vol (7/8*γ))
lemma abs_sum_sub {ι : Type} {s : Finset ι} {f g e : ι → ℝ} (h : ∀ i, |f i - g i| ≤ e i) : |∑ i ∈ s, f i - ∑ i ∈ s, g i| ≤ ∑ i ∈ s, e i := by
  grw [← Finset.sum_sub_distrib, Finset.abs_sum_le_sum_abs]; /-> ⊢ ∑ i ∈ s, |f i - g i| ≤ ∑ i ∈ s, e i -/ exact Finset.sum_le_sum fun i _ => h i
lemma tri1_ok (cut n R) (U : ℕ → GS) [hU : ∀ C, OK (U C)] (ha : a < 49) (hb : b < 49) (p : 0 < α) (q : 0 < β) :
    |(∫ x, Wp n R U x * (pr a α A x * pr b β B x)) - tri1 cut n R U a b A B α β| ≤ bdC (deg a) α * bdC (deg b) β * abU cut n U := by
  have d1 := pr_d p; have d2 := pr_d q
  --> d1 : ∀ (a : ℕ) (A : Space), Dec fun x => pr a α A x
  --> d2 : ∀ (a : ℕ) (A : Space), Dec fun x => pr a β A x
  have S {ι : Type} (s : Finset ι) (f : ι → ℝ) (X) : (if cut < X then 0 else ∑ i ∈ s, f i) = ∑ i ∈ s, if cut < X then 0 else f i := by split_ifs <;> simp
  simp only [Wp, tri1, abU, Finset.sum_mul, S, Finset.mul_sum]; ilin
  refine abs_sum_sub fun C => ?_
  --> C : ℕ
  --> ⊢ |(∫ (x : Space), sp (U C) (R C) x * (pr a α A x * pr b β B x)) - if cut < α * β / (α + β) * n2 (B - A) then 0 else tri3 a b (α + β) (α * β / (α + β) * n2 (B - A)) (cut - α * β / (α + β) * n2 (B - A)) (A + (β / (α + β)) • (B - A) - A) (A + (β / (α + β)) • (B - A) - B) (R C - (A + (β / (α + β)) • (B - A))) (U C)| ≤ bdC (deg a) α * bdC (deg b) β * U C fun c γ => |c| * (rexp (-(7 / 8 * cut)) * vol (7 / 8 * γ))
  obtain ⟨ι,s,c,γ,r,e⟩ := hU C
  --> ι : Type;  s : Finset ι;  c γ : ι → ℝ;  r : ∀ (i : ι), 0 < γ i
  --> e : ∀ (K : ℝ → ℝ → ℝ), U C K = ∑ i ∈ s, K (c i) (γ i)
  have d3 := fun i => dgas (r i)
  --> d3 : ∀ (i : ι) (R : Space), Dec fun x => ga (γ i) (x - R)
  simp only [sp, GS.ev, tri3, e, Finset.sum_mul, S, Finset.mul_sum, ← ga.eq_1, mul_assoc (c _)]; ilin
  refine abs_sum_sub fun i => ?_
  --> i : ι  ⊢ (long)
  have r := r i
  --> r : 0 < γ i  ⊢ (long)
  generalize hP : A+(β/(α+β)) • (B-A) = P
  --> P : Space;  hP : A + (β / (α + β)) • (B - A) = P  ⊢ (long)
  have nn := n2_nn (R C-P)
  --> nn : 0 ≤ n2 (R C - P)  ⊢ (long)
  have k := fun h => mul_le_mul_of_nonneg_left (tri_sm (cut := cut) ha hb p q r (R C) P hP.symm h) (abs_nonneg (c i))
  --> k : cut ≤ α * β / (α + β) * n2 (B - A) + γ i / (α + β + γ i) * ((α + β) * n2 (R C - P)) → |c i| * |∫ (x : Space), ga (γ i) (x - R C) * (pr a α A x * pr b β B x)| ≤ |c i| * (bdC (deg a) α * bdC (deg b) β * (rexp (-(7 / 8 * cut)) * vol (7 / 8 * γ i)))
  --> ⊢ (long)
  rw [mul_left_comm _ |c i|]
  split_ifs with u v
  --> u : cut < α * β / (α + β) * n2 (B - A)
  --> ⊢ |(c i * ∫ (a_1 : Space), ga (γ i) (a_1 - R C) * (pr a α A a_1 * pr b β B a_1)) - 0| ≤ |c i| * (bdC (deg a) α * bdC (deg b) β * (rexp (-(7 / 8 * cut)) * vol (7 / 8 * γ i)))
  · rw [sub_zero, abs_mul]; /-> ⊢ |c i| * |…| ≤ … -/ exact k (le_add_of_le_of_nonneg u.le (by positivity))
  --> u : ¬cut < α * β / (α + β) * n2 (B - A)
  --> v : (cut - α * β / (α + β) * n2 (B - A)) * (α + β) < γ i * ((α + β) * n2 (R C - P) - (cut - α * β / (α + β) * n2 (B - A)))
  --> ⊢ |(c i * ∫ (a_1 : Space), ga (γ i) (a_1 - R C) * (pr a α A a_1 * pr b β B a_1)) - 0| ≤ |c i| * (bdC (deg a) α * bdC (deg b) β * (rexp (-(7 / 8 * cut)) * vol (7 / 8 * γ i)))
  · rw [sub_zero, abs_mul]; apply k
    --> ⊢ cut ≤ α * β / (α + β) * n2 (B - A) + γ i / (α + β + γ i) * ((α + β) * n2 (R C - P))
    rw [← sub_le_iff_le_add', div_mul_eq_mul_div (γ i), le_div_iff₀ (by positivity)]; /-> ⊢ (cut - α * β / (α + β) * n2 (B - A)) * (α + β + γ i) ≤ γ i * ((α + β) * n2 (R C - P)) -/ linarith
  --> u : ¬cut < α * β / (α + β) * n2 (B - A)
  --> v : ¬(cut - α * β / (α + β) * n2 (B - A)) * (α + β) < γ i * ((α + β) * n2 (R C - P) - (cut - α * β / (α + β) * n2 (B - A)))
  --> ⊢ |(c i * ∫ (a_1 : Space), ga (γ i) (a_1 - R C) * (pr a α A a_1 * pr b β B a_1)) - c i * (rexp (-(α * β / (α + β) * n2 (B - A)) - γ i / (α + β + γ i) * ((α + β) * n2 (R C - P))) * (vol (α + β + γ i) * polS a b (P - A + (γ i / (α + β + γ i)) • (R C - P)) (P - B + (γ i / (α + β + γ i)) • (R C - P)) (1 / (2 * (α + β + γ i)))))| ≤ |c i| * (bdC (deg a) α * bdC (deg b) β * (rexp (-(7 / 8 * cut)) * vol (7 / 8 * γ i)))
  · rw [icongr (g := fun x => SH a (x-A) * (SH b (x-B) * (ga α (x-A) * ga β (x-B) * ga (γ i) (x-R C)))) fun x => by unfold pr; /-> x : Space  ⊢ ga (γ i) (x - R C) * (SH a (x - A) * ga α (x - A) * (SH b (x - B) * ga β (x - B))) = SH a (x - A) * (SH b (x - B) * (ga α (x - A) * ga β (x - B) * ga (γ i) (x - R C))) -/ ring]
    --> ⊢ |c i * ∫ (x : Space), SH a (x - A) * (SH b (x - B) * (ga α (x - A) * ga β (x - B) * ga (γ i) (x - R C))) ∂volume - …| ≤ …
    simp only [ga3 p q r A B _ P _ hP.symm, mul_left_comm (SH _ _) (exp _), integral_const_mul]
    --> ⊢ |c i * (… * ∫ (a_1 : Space), SH a (a_1 - A) * (SH b (a_1 - B) * ga (α + β + γ i) (a_1 - (P + (γ i / (α + β + γ i)) • (R C - P)))) ∂volume) - c i * (rexp (-(α * β / (α + β) * n2 (B - A)) - γ i / (α + β + γ i) * ((α + β) * n2 (R C - P))) * …)| ≤ …
    rw [int_pol (by positivity) (pol_is _ _ _) (sub_add_eq_add_sub ..) (sub_add_eq_add_sub ..) rfl ha hb, sub_self, abs_zero]
    --> ⊢ 0 ≤ |c i| * (bdC (deg a) α * bdC (deg b) β * (rexp (-(7 / 8 * cut)) * vol (7 / 8 * γ i)))
    unfold bdC vol pi32; /-> ⊢ 0 ≤ |c i| * (4 * √(24 / α) ^ deg a * (4 * √(24 / β) ^ deg b) * (rexp (-(7 / 8 * cut)) * (π * √π / (7 / 8 * γ i * √(7 / 8 * γ i))))) -/ positivity
def abG (l) (G : GS) := G fun c α => |c| * bdC l α
lemma tri_ok (cut n R) (U : ℕ → GS) [∀ C, OK (U C)] (ha : a < 49) (hb : b < 49) (G H : GS) [hG : OK G] [hH : OK H] :
    |(∫ x, Wp n R U x * (sf a G A x * sf b H B x)) - G fun c α => H fun d β => c*d*tri1 cut n R U a b A B α β| ≤ abG (deg a) G * abG (deg b) H * abU cut n U := by
  rw [sf_ex, sf_ex]
  --> ⊢ |(∫ (x : Space), Wp n R U x * ((fun x => G fun c α => c * pr a α A x) x * (fun x => H fun c α => c * pr b α B x) x)) - …| ≤ …
  obtain ⟨ι,s,c,α,p,e⟩ := hG; obtain ⟨κ,t,d,β,q,e'⟩ := hH
  --> ι : Type;  s : Finset ι;  c α : ι → ℝ;  p : ∀ (i : ι), 0 < α i
  --> e : ∀ (K : ℝ → ℝ → ℝ), G K = ∑ i ∈ s, K (c i) (α i);  κ : Type;  t : Finset κ;  d β : κ → ℝ
  --> q : ∀ (i : κ), 0 < β i;  e' : ∀ (K : ℝ → ℝ → ℝ), H K = ∑ i ∈ t, K (d i) (β i)
  have := fun i => pr_d (p i); have := fun i => pr_d (q i)
  --> this✝ : ∀ (i : ι) (a : ℕ) (A : Space), Dec fun x => pr a (α i) A x
  --> this : ∀ (i : κ) (a : ℕ) (A : Space), Dec fun x => pr a (β i) A x
  have : Dec (Wp n R U) := by unfold Wp; /-> ⊢ Dec fun x => ∑ C ∈ range n, sp (U C) (R C) x -/ dec
  simp only [abG,e,e',Finset.sum_mul_sum,mul_mul_mul_comm (c _) (pr _ _ _ _)]
  --> ⊢ |(∫ (x : Space), Wp n R U x * ∑ x_1 ∈ s, ∑ x_2 ∈ t, c x_1 * d x_2 * (pr a (α x_1) A x * pr b (β x_2) B x)) - ∑ i ∈ s, ∑ i_1 ∈ t, c i * d i_1 * tri1 cut n R U a b A B (α i) (β i_1)| ≤ (∑ i ∈ s, ∑ j ∈ t, |c i| * bdC (deg a) (α i) * (|d j| * bdC (deg b) (β j))) * abU cut n U
  simp only [Finset.mul_sum, Finset.sum_mul, mul_left_comm (Wp _ _ _ _) (_*_)]; ilin
  --> ⊢ |(∑ x ∈ s, ∑ x_1 ∈ t, c x * d x_1 * ∫ (a_1 : Space), Wp n R U a_1 * (pr a (α x) A a_1 * pr b (β x_1) B a_1)) - …| ≤ ∑ x ∈ s, ∑ i ∈ t, |c x| * bdC (deg a) (α x) * (|d i| * bdC (deg b) (β i)) * abU cut n U
  refine abs_sum_sub fun i => abs_sum_sub fun j => ?_
  --> i : ι;  j : κ
  --> ⊢ |(c i * d j * ∫ (a_1 : Space), Wp n R U a_1 * (pr a (α i) A a_1 * pr b (β j) B a_1)) - c i * d j * tri1 cut n R U a b A B (α i) (β j)| ≤ |c i| * bdC (deg a) (α i) * (|d j| * bdC (deg b) (β j)) * abU cut n U
  grw [← mul_sub, abs_mul, tri1_ok cut n R U ha hb (p i) (q j), abs_mul]; apply le_of_eq; /-> ⊢ |c i| * |d j| * (bdC (deg a) (α i) * bdC (deg b) (β j) * abU cut n U) = … -/ ring
end
end PartE

section PartF
noncomputable section
open MeasureTheory Real Numerics
open Finset (range)
/-! Pointwise checks on grids, and the radial inequality. -/
def gH0 (G : GS) (x y : ℝ) := G fun c a => if 0 ≤ c then c*(exp (-a*x)*(1-a*(y-x))) else c*exp (-a*y)
def gL0 (G : GS) (x y : ℝ) := min (G.ev x) (gH0 G x y)
def GS.d (G : GS) := G.wt fun a => -a
instance (G) [OK G] : OK G.d := by unfold GS.d; /-> ⊢ OK (GS.wt (fun a => -a) G) -/ infer_instance
def gHi (G : GS) (x y : ℝ) := G.ev x+(y-x)*G.d.ev x+(y-x)^2/2*min 0 (gL0 G.d.d x y)
def gLo (G : GS) (x y : ℝ) := min (G.ev x) (gHi G x y)
def gUp (G : GS) (x y : ℝ) := -gLo (G.smul (-1)) x y
def gTl (G : GS) (x : ℝ) := G fun c a => if 0 ≤ c then 0 else c*exp (-a*x)
def Tail (G : GS) (x z : ℝ) := (G fun c a => if 0 ≤ c ∨ z ≤ a then 0 else 1) ≤ 0 ∧ 0 ≤ G fun c a => if 0 ≤ c ∧ z < a then 0 else c*exp (-a*x)
lemma cover (g : ℕ → ℝ) (n) (s) : s < g 0 ∨ g n ≤ s ∨ ∃ j < n, g j ≤ s ∧ s ≤ g (j+1) := by
  induction n with
  | zero => grind
  | succ n i =>
    rcases i with h|h|⟨j,a,b⟩
    · exact .inl h
    · exact .inr ((le_total _ _).imp id fun k => ⟨n, by omega, h, k⟩)
    · exact .inr (.inr ⟨j, by omega, b⟩)
lemma seg {x y s : ℝ} (h : x ≤ s) (k : s ≤ y) : ∃ t, 0 ≤ t ∧ 0 ≤ 1-t ∧ s = (1-t)*x+t*y := by
  obtain ⟨a,b,p,q,e,rfl⟩ := Icc_subset_segment (𝕜 := ℝ) ⟨h,k⟩
  exact ⟨b,q,by linarith,by rw [← e]; ring⟩
section
variable (G : GS) [hG : OK G] {x y s z : ℝ}
lemma gH0_ok {t : ℝ} (p : 0 ≤ t) (q : 0 ≤ 1-t) (x y) : (1-t)*G.ev x + t*gH0 G x y ≤ G.ev ((1-t)*x+t*y) := by
  obtain ⟨ι,s,c,a,-,e⟩ := hG
  --> ι : Type;  s : Finset ι;  c a : ι → ℝ;  e : ∀ (K : ℝ → ℝ → ℝ), G K = ∑ i ∈ s, K (c i) (a i)
  simp only [GS.ev,gH0,e,Finset.mul_sum,← Finset.sum_add_distrib]
  --> ⊢ ∑ x_1 ∈ s, ((1 - t) * (c x_1 * rexp (-a x_1 * x)) + t * if 0 ≤ c x_1 then c x_1 * (rexp (-a x_1 * x) * (1 - a x_1 * (y - x))) else c x_1 * rexp (-a x_1 * y)) ≤ ∑ i ∈ s, c i * rexp (-a i * ((1 - t) * x + t * y))
  refine Finset.sum_le_sum fun i _ => ?_
  --> i : ι;  x✝ : i ∈ s
  --> ⊢ ((1 - t) * (c i * rexp (-a i * x)) + t * if 0 ≤ c i then c i * (rexp (-a i * x) * (1 - a i * (y - x))) else c i * rexp (-a i * y)) ≤ …
  split_ifs with h
  --> h : 0 ≤ c i  ⊢ (1 - t) * (c i * rexp (-a i * x)) + t * (c i * …) ≤ …
  · grw [show -a i*((1-t)*x+t*y) = -a i*x + -(a i*t*(y-x)) by ring, exp_add, ← add_one_le_exp (-_)]; /-> ⊢ … ≤ c i * (rexp (-a i * x) * (-(a i * t * (y - x)) + 1)) -/ linarith
  --> h : ¬0 ≤ c i
  --> ⊢ (1 - t) * (c i * rexp (-a i * x)) + t * (c i * rexp (-a i * y)) ≤ c i * rexp (-a i * ((1 - t) * x + t * y))
  · have := convexOn_exp.2 (Set.mem_univ (-a i*x)) (Set.mem_univ (-a i*y)) q p (by ring)
    --> this : rexp ((1 - t) • (-a i * x) + t • (-a i * y)) ≤ (1 - t) • rexp (-a i * x) + t • rexp (-a i * y)
    simp only [smul_eq_mul, mul_left_comm _ (-a i), ← mul_add] at this; /-> this : rexp (-a i * ((1 - t) * x + t * y)) ≤ (1 - t) * rexp (-a i * x) + t * rexp (-a i * y) -/ nlinarith
lemma gL0_ok (h : x ≤ s) (k : s ≤ y) : gL0 G x y ≤ G.ev s := by
  obtain ⟨t,p,q,rfl⟩ := seg h k
  --> t : ℝ;  p : 0 ≤ t;  q : 0 ≤ 1 - t;  h : x ≤ (1 - t) * x + t * y;  k : (1 - t) * x + t * y ≤ y
  --> ⊢ gL0 G x y ≤ G.ev ((1 - t) * x + t * y)
  grw [← gH0_ok G p q, gL0]; /-> ⊢ min (G.ev x) (gH0 G x y) ≤ (1 - t) * G.ev x + t * gH0 G x y -/ nlinarith [min_le_left (G.ev x) (gH0 G x y), min_le_right (G.ev x) (gH0 G x y)]
lemma ev_der (s) : HasDerivAt G.ev (G.d.ev s) s := by
  obtain ⟨ι,t,c,a,-,e⟩ := hG
  --> ι : Type;  t : Finset ι;  c a : ι → ℝ;  e : ∀ (K : ℝ → ℝ → ℝ), G K = ∑ i ∈ t, K (c i) (a i)
  unfold GS.ev; simp only [GS.d,GS.wt,e]
  --> ⊢ HasDerivAt (fun s => ∑ i ∈ t, c i * rexp (-a i * s)) (∑ i ∈ t, c i * -a i * rexp (-a i * s)) s
  exact HasDerivAt.fun_sum fun i _ => (((hasDerivAt_id' s).const_mul _).exp.const_mul _).congr_deriv (by ring)
lemma gHi_ok {t : ℝ} (p : 0 ≤ t) (q : 0 ≤ 1-t) (l : x ≤ y) : (1-t)*G.ev x + t*gHi G x y ≤ G.ev ((1-t)*x+t*y) := by
  have M {f g : ℝ → ℝ} (d : ∀ s, HasDerivAt f (g s) s) (h : ∀ s ∈ Set.Icc x y, 0 ≤ g s) (s) (k : s ∈ Set.Icc x y) : f x ≤ f s :=
    monotoneOn_of_hasDerivWithinAt_nonneg (convex_Icc x y) (fun s _ => (d s).continuousAt.continuousWithinAt) (fun s _ => (d s).hasDerivWithinAt) (fun s k => h s (interior_subset k)) ⟨le_rfl,l⟩ k k.1
  have a (s) (k : s ∈ Set.Icc x y) := (min_le_right 0 _).trans (gL0_ok G.d.d k.1 k.2)
  --> a : ∀ s ∈ Set.Icc x y, min 0 (gL0 G.d.d x y) ≤ G.d.d.ev s
  have b := min_le_left 0 (gL0 G.d.d x y)
  --> b : min 0 (gL0 G.d.d x y) ≤ 0
  unfold gHi; generalize min 0 (gL0 G.d.d x y) = m at *
  --> m : ℝ;  a : ∀ s ∈ Set.Icc x y, m ≤ G.d.d.ev s;  b : m ≤ 0
  --> ⊢ (1 - t) * G.ev x + t * (G.ev x + (y - x) * G.d.ev x + (y - x) ^ 2 / 2 * m) ≤ G.ev ((1 - t) * x + t * y)
  have c := M (fun s => (ev_der G.d s).fun_sub ((hasDerivAt_id' s).const_mul m)) fun s k => by linarith [a s k]
  --> c : ∀ s ∈ Set.Icc x y, G.d.ev x - m * x ≤ G.d.ev s - m * s
  have d := M (fun s => ((ev_der G s).fun_sub ((hasDerivAt_id' s).const_mul (G.d.ev x-m*x))).fun_sub ((hasDerivAt_pow 2 s).const_mul (m/2))) (fun s k => by push_cast; linarith [c s k]) ((1-t)*x+t*y) ⟨by nlinarith, by nlinarith⟩
  --> d : G.ev x - (G.d.ev x - m * x) * x - m / 2 * x ^ 2 ≤ G.ev ((1 - t) * x + t * y) - (G.d.ev x - m * x) * ((1 - t) * x + t * y) - m / 2 * ((1 - t) * x + t * y) ^ 2
  linear_combination d+t*(1-t)*(y-x)^2/2*b
lemma gLo_ok (h : x ≤ s) (k : s ≤ y) : gLo G x y ≤ G.ev s := by
  obtain ⟨t,p,q,rfl⟩ := seg h k
  --> t : ℝ;  p : 0 ≤ t;  q : 0 ≤ 1 - t;  h : x ≤ (1 - t) * x + t * y;  k : (1 - t) * x + t * y ≤ y
  --> ⊢ gLo G x y ≤ G.ev ((1 - t) * x + t * y)
  grw [← gHi_ok G p q (h.trans k), gLo]; /-> ⊢ min (G.ev x) (gHi G x y) ≤ (1 - t) * G.ev x + t * gHi G x y -/ nlinarith [min_le_left (G.ev x) (gHi G x y), min_le_right (G.ev x) (gHi G x y)]
lemma gUp_ok (h : x ≤ s) (k : s ≤ y) : G.ev s ≤ gUp G x y := by
  have := gLo_ok (G.smul (-1)) h k; rw [ev_smul] at this; rw [gUp]; /-> this : gLo (GS.smul (-1) G) x y ≤ -1 * G.ev s  ⊢ G.ev s ≤ -gLo (GS.smul (-1) G) x y -/ linarith
lemma gTl_ok (h : x ≤ s) : gTl G x ≤ G.ev s := by
  obtain ⟨ι,t,c,a,p,e⟩ := hG
  --> ι : Type;  t : Finset ι;  c a : ι → ℝ;  p : ∀ (i : ι), 0 < a i
  --> e : ∀ (K : ℝ → ℝ → ℝ), G K = ∑ i ∈ t, K (c i) (a i)
  simp only [GS.ev,gTl,e]; refine Finset.sum_le_sum fun i _ => ?_
  --> i : ι;  x✝ : i ∈ t  ⊢ (if 0 ≤ c i then 0 else c i * rexp (-a i * x)) ≤ c i * rexp (-a i * s)
  split_ifs with k
  --> k : 0 ≤ c i  ⊢ 0 ≤ c i * rexp (-a i * s)
  · positivity
  --> k : ¬0 ≤ c i  ⊢ c i * rexp (-a i * x) ≤ c i * rexp (-a i * s)
  · exact mul_le_mul_of_nonpos_left (exp_le_exp.2 (by nlinarith [p i])) (by linarith)
lemma Tail.ok {G : GS} [hG : OK G] (H : Tail G x z) (h : x ≤ s) : 0 ≤ G.ev s := by
  obtain ⟨ι,t,c,a,p,e⟩ := hG
  --> ι : Type;  t : Finset ι;  c a : ι → ℝ;  p : ∀ (i : ι), 0 < a i
  --> e : ∀ (K : ℝ → ℝ → ℝ), G K = ∑ i ∈ t, K (c i) (a i)
  simp only [GS.ev,Tail,e] at *
  --> H : (∑ i ∈ t, if 0 ≤ c i ∨ z ≤ a i then 0 else 1) ≤ 0 ∧ 0 ≤ ∑ i ∈ t, if 0 ≤ c i ∧ z < a i then 0 else c i * rexp (-a i * x)
  --> e : ∀ (K : ℝ → ℝ → ℝ), True  ⊢ 0 ≤ ∑ i ∈ t, c i * rexp (-a i * s)
  refine (mul_nonneg H.2 (exp_pos (-z*(s-x))).le).trans ?_
  --> ⊢ (∑ i ∈ t, if 0 ≤ c i ∧ z < a i then 0 else c i * rexp (-a i * x)) * rexp (-z * (s - x)) ≤ ∑ i ∈ t, c i * rexp (-a i * s)
  rw [Finset.sum_mul]; refine Finset.sum_le_sum fun i hi => ?_
  --> i : ι;  hi : i ∈ t
  --> ⊢ (if 0 ≤ c i ∧ z < a i then 0 else c i * rexp (-a i * x)) * rexp (-z * (s - x)) ≤ c i * rexp (-a i * s)
  have := (Finset.single_le_sum (fun _ _ => by positivity) hi).trans H.1
  --> this : (if 0 ≤ c i ∨ z ≤ a i then 0 else 1) ≤ 0
  have : 0 ≤ c i ∨ z ≤ a i := by by_contra k; /-> k : ¬(0 ≤ c i ∨ z ≤ a i)  ⊢ False -/ norm_num [k] at this
  split_ifs with k
  --> k : 0 ≤ c i ∧ z < a i  ⊢ 0 * rexp (-z * (s - x)) ≤ c i * rexp (-a i * s)
  · rw [zero_mul]; have := k.1; /-> this : 0 ≤ c i  ⊢ 0 ≤ c i * rexp (-a i * s) -/ positivity
  --> k : ¬(0 ≤ c i ∧ z < a i)  ⊢ c i * rexp (-a i * x) * rexp (-z * (s - x)) ≤ c i * rexp (-a i * s)
  rw [mul_assoc, ← exp_add]
  --> ⊢ c i * rexp (-a i * x + -z * (s - x)) ≤ c i * rexp (-a i * s)
  by_cases u : 0 ≤ c i
  --> u : 0 ≤ c i
  · have : a i ≤ z := by simpa [u] using k
    gcongr 2; /-> ⊢ -a i * x + -z * (s - x) ≤ -a i * s -/ nlinarith
  --> u : ¬0 ≤ c i
  · exact mul_le_mul_of_nonpos_left (exp_le_exp.2 (by nlinarith [this.resolve_left u])) (by linarith)
def sGr (u v : ℝ) (j : ℕ) : ℝ := (exp (j/u)-1)*v
def NN (G : GS) (n : ℕ) (u v z : ℝ) := (∀ j < n, 0 ≤ gLo G (sGr u v j) (sGr u v (j+1))) ∧ Tail G (sGr u v n) z
lemma NN.ok {G : GS} [OK G] (n u v z) (H : NN G n u v z) (h : 0 ≤ s) : 0 ≤ G.ev s := by
  rcases cover (sGr u v) n s with k|k|⟨j,a,b,c⟩
  --> k : s < sGr u v 0
  · simp [sGr] at k; /-> k : s < 0 -/ linarith
  --> k : sGr u v n ≤ s
  · exact H.2.ok k
  --> j : ℕ;  a : j < n;  b : sGr u v j ≤ s;  c : s ≤ sGr u v (j + 1)
  · exact (H.1 j a).trans (gLo_ok G b c)
def NucOK (G : GS) (Z c η : ℝ) (n : ℕ) (r : ℕ → ℝ) := Z*r 0 ≤ η ∧ Z/r n ≤ gTl G (r n^2)+c ∧ ∀ j < n,
  Z/r j ≤ G.ev (r j^2)+c+η/r j^2 ∧ Z/r (j+1) ≤ gHi G (r j^2) (r (j+1)^2)+c+η*((2-r (j+1)^2/r j^2)/r j^2)
lemma inv_tan (h : 0 < x) (k : 0 < y) : (3-y^2/x^2)/(2*x) ≤ 1/y := by
  field_simp; /-> ⊢ y * (3 * x ^ 2 - y ^ 2) ≤ x ^ 3 * 2 -/ nlinarith [show 0 ≤ (x-y)^2*(2*x+y) by positivity]
lemma NucOK.ok {G : GS} [OK G] {Z c η n r} (H : NucOK G Z c η n r) (hZ : 0 ≤ Z) (hη : 0 ≤ η) (hr : ∀ j, 0 < r j) (h0 : 0 ≤ gLo G 0 (r 0^2)+c) (h : 0 < x) : Z/x ≤ G.ev (x^2)+c+η/x^2 := by
  rcases cover r n x with k|k|⟨j,a,b,d⟩
  --> k : x < r 0
  · have := gLo_ok G (sq_nonneg x) (pow_le_pow_left₀ h.le k.le 2)
    --> this : gLo G 0 (r 0 ^ 2) ≤ G.ev (x ^ 2)
    have : Z/x ≤ η/x^2 := by field_simp; /-> ⊢ Z * x ≤ η -/ nlinarith [H.1]
    linarith
  --> k : r n ≤ x
  · have := hr n
    --> this : 0 < r n
    linarith [H.2.1, gTl_ok G (pow_le_pow_left₀ this.le k 2), show Z/x ≤ Z/r n by gcongr, show 0 ≤ η/x^2 by positivity]
  --> j : ℕ;  a : j < n;  b : r j ≤ x;  d : x ≤ r (j + 1)
  · have rj := hr j
    --> rj : 0 < r j
    obtain ⟨t,p,q,e⟩ := seg (pow_le_pow_left₀ rj.le b 2) (pow_le_pow_left₀ h.le d 2)
    --> t : ℝ;  p : 0 ≤ t;  q : 0 ≤ 1 - t;  e : x ^ 2 = (1 - t) * r j ^ 2 + t * r (j + 1) ^ 2
    obtain ⟨u,v⟩ := H.2.2 j a
    --> u : Z / r j ≤ G.ev (r j ^ 2) + c + η / r j ^ 2
    --> v : Z / r (j + 1) ≤ gHi G (r j ^ 2) (r (j + 1) ^ 2) + c + η * ((2 - r (j + 1) ^ 2 / r j ^ 2) / r j ^ 2)
    have w := gHi_ok G p q (pow_le_pow_left₀ rj.le (b.trans d) 2); rw [← e] at w
    --> w : (1 - t) * G.ev (r j ^ 2) + t * gHi G (r j ^ 2) (r (j + 1) ^ 2) ≤ G.ev (x ^ 2)
    have y : (2-x^2/r j^2)/r j^2 ≤ 1/x^2 := by field_simp; /-> ⊢ x ^ 2 * (2 * r j ^ 2 - x ^ 2) ≤ r j ^ 4 -/ nlinarith only [sq_nonneg (x^2-r j^2)]
    have z : 1/x = (3-x^2/x^2)/(2*x) := by field_simp; /-> ⊢ 2 = 3 - 1 -/ ring
    have z' : 1/r j^2 = (2-r j^2/r j^2)/r j^2 := by field_simp; /-> ⊢ 1 = 2 - 1 -/ ring
    linear_combination (1-t)*η*z'+(1-t)*u+t*v+w+η*y+Z*z+Z*(1-t)*inv_tan h rj+Z*t*inv_tan h (hr (j+1))+(η/r j^2/r j^2-Z/x^2/(2*x))*e
def EEOK (G : GS) (n : ℕ) (r : ℕ → ℝ) := gUp G 0 (r 0^2) ≤ 1/r 0 ∧ (G fun c a => |c|/a) ≤ r n ∧ ∀ j < n,
  G.ev (r j^2) ≤ 1/r j ∧ -gHi (G.smul (-1)) (r j^2) (r (j+1)^2) ≤ (3-r (j+1)^2/r j^2)/(2*r j)
lemma EEOK.ok {G : GS} [hG : OK G] {n r} (H : EEOK G n r) (hr : ∀ j, 0 < r j) (h : 0 < x) : G.ev (x^2) ≤ 1/x := by
  rcases cover r n x with k|k|⟨j,a,b,d⟩
  --> k : x < r 0
  · grw [gUp_ok G (sq_nonneg x) (pow_le_pow_left₀ h.le k.le 2), H.1, k]
  --> k : r n ≤ x
  · have := H.2.1.trans k
    --> this : (G fun c a => |c| / a) ≤ x
    obtain ⟨ι,t,c,a,p,e⟩ := hG
    --> ι : Type;  t : Finset ι;  c a : ι → ℝ;  p : ∀ (i : ι), 0 < a i
    --> e : ∀ (K : ℝ → ℝ → ℝ), G K = ∑ i ∈ t, K (c i) (a i)
    refine le_trans ?_ ((div_le_div_of_nonneg_right this (sq_nonneg x)).trans_eq (by field_simp))
    --> ⊢ G.ev (x ^ 2) ≤ (G fun c a => |c| / a) / x ^ 2
    simp only [GS.ev,e,Finset.sum_div]; refine Finset.sum_le_sum fun i _ => ?_
    --> i : ι;  x✝ : i ∈ t  ⊢ c i * rexp (-a i * x ^ 2) ≤ |c i| / a i / x ^ 2
    have := p i
    --> this : 0 < a i
    rw [neg_mul, exp_neg, div_div, ← div_eq_mul_inv]; gcongr
    --> ⊢ c i ≤ |c i|
    · exact le_abs_self _
    --> ⊢ a i * x ^ 2 ≤ rexp (a i * x ^ 2)
    · linarith [add_one_le_exp (a i*x^2)]
  --> j : ℕ;  a : j < n;  b : r j ≤ x;  d : x ≤ r (j + 1)
  · have rj := hr j
    --> rj : 0 < r j
    obtain ⟨t,p,q,e⟩ := seg (pow_le_pow_left₀ rj.le b 2) (pow_le_pow_left₀ h.le d 2)
    --> t : ℝ;  p : 0 ≤ t;  q : 0 ≤ 1 - t;  e : x ^ 2 = (1 - t) * r j ^ 2 + t * r (j + 1) ^ 2
    obtain ⟨u,v⟩ := H.2.2 j a
    --> u : G.ev (r j ^ 2) ≤ 1 / r j
    --> v : -gHi (GS.smul (-1) G) (r j ^ 2) (r (j + 1) ^ 2) ≤ (3 - r (j + 1) ^ 2 / r j ^ 2) / (2 * r j)
    have w := gHi_ok (G.smul (-1)) p q (pow_le_pow_left₀ rj.le (b.trans d) 2); rw [← e, ev_smul, ev_smul] at w
    --> w : (1 - t) * (-1 * G.ev (r j ^ 2)) + t * gHi (GS.smul (-1) G) (r j ^ 2) (r (j + 1) ^ 2) ≤ -1 * G.ev (x ^ 2)
    have z : 1/r j = (3-r j^2/r j^2)/(2*r j) := by field_simp; ring
    linear_combination (1-t)*u+t*v+w+(1-t)*z+inv_tan rj h+(1/r j^2/(2*r j))*e
end
lemma cell_cs {f f' : ℝ → ℝ} (d : ∀ r, HasDerivAt f (f' r) r) (c : Continuous f') {x y r} (l : x < y) (h : r ∈ Set.Icc x y) :
    (f r-f x)^2 ≤ (y-x)*∫ t in x..y, f' t^2 := …  -- left out, as it's proved elsewhere
lemma sq_sp (a b : ℝ) {e : ℝ} (h : 0 < e) : a^2 ≤ (1+e)*b^2+(1+1/e)*(a-b)^2 := by
  field_simp; /-> ⊢ a ^ 2 * e ≤ e * (1 + e) * b ^ 2 + (e + 1) * (a - b) ^ 2 -/ linarith [sq_nonneg (e*b-(a-b))]
structure Cr where
  U : GS
  b : GS
  (κ τ ω ν c z : ℝ)
  (l N n : ℕ)
  r : ℕ → ℝ
  P : ℕ → GS
  Q : ℕ → ℕ → ℝ
def GS.rm (G : GS) (X : RS) : RS := fun K => G fun c a => X fun d p b => K (c*d) p (a+b)
instance (G X) [hG : OK G] [hX : ROK X] : ROK (G.rm X) := by
  obtain ⟨ι,s,c,a,p,e⟩ := hG; obtain ⟨κ,t,d,b,n,q,f⟩ := hX
  --> ι : Type;  s : Finset ι;  c a : ι → ℝ;  p : ∀ (i : ι), 0 < a i
  --> e : ∀ (K : ℝ → ℝ → ℝ), G K = ∑ i ∈ s, K (c i) (a i);  κ : Type;  t : Finset κ;  d b : κ → ℝ
  --> n : κ → ℕ;  q : ∀ (i : κ), 0 < b i;  f : ∀ (K : ℝ → ℕ → ℝ → ℝ), X K = ∑ i ∈ t, K (d i) (n i) (b i)
  exact ⟨_,s ×ˢ t,fun i => c i.1*d i.2,fun i => a i.1+b i.2,fun i => n i.2,fun _ => add_pos (p _) (q _),by simp [GS.rm,e,f,Finset.sum_product]⟩
@[simp] lemma ev_rm (G X) [hG : OK G] [hX : ROK X] (s) : (G.rm X).ev s = G.ev s * X.ev s := by
  obtain ⟨ι,s,c,a,p,e⟩ := hG; obtain ⟨κ,t,d,b,n,q,f⟩ := hX
  --> ι : Type;  s : Finset ι;  c a : ι → ℝ;  p : ∀ (i : ι), 0 < a i
  --> e : ∀ (K : ℝ → ℝ → ℝ), G K = ∑ i ∈ s, K (c i) (a i);  κ : Type;  t : Finset κ;  d b : κ → ℝ
  --> n : κ → ℕ;  q : ∀ (i : κ), 0 < b i;  f : ∀ (K : ℝ → ℕ → ℝ → ℝ), X K = ∑ i ∈ t, K (d i) (n i) (b i)
  --> ⊢ (G.rm X).ev s✝ = G.ev s✝ * X.ev s✝
  simp only [GS.ev,RS.ev,GS.rm,e,f,Finset.sum_mul_sum,neg_add,add_mul,exp_add]
  --> ⊢ ∑ i ∈ s, ∑ i_1 ∈ t, c i * d i_1 * (s✝ ^ n i_1 * (rexp (-a i * s✝) * rexp (-b i_1 * s✝))) = ∑ i ∈ s, ∑ j ∈ t, c i * rexp (-a i * s✝) * (d j * (s✝ ^ n j * rexp (-b j * s✝)))
  exact scongr fun _ _ => scongr fun _ _ => by ring
def GS.dR (l : ℕ) (G : GS) : RS := ((G.wt fun _ => l).up 0).add ((G.wt fun a => -2*a).up 1)
instance (l G) [OK G] : ROK (G.dR l) := by unfold GS.dR; /-> ⊢ ROK ((GS.up 0 (GS.wt (fun x => ↑l) G)).add (GS.up 1 (GS.wt (fun a => -2 * a) G))) -/ infer_instance
lemma dR_ok (l : ℕ) (G) [hG : OK G] : ∃ p' : ℝ → ℝ, Continuous p' ∧ (∀ r, HasDerivAt (fun r => r^l*G.ev (r^2)) (p' r) r) ∧ ∀ r, r*p' r = r^l*(G.dR l).ev (r^2) := by
  obtain ⟨ι,s,c,a,p,e⟩ := hG
  --> ι : Type;  s : Finset ι;  c a : ι → ℝ;  p : ∀ (i : ι), 0 < a i
  --> e : ∀ (K : ℝ → ℝ → ℝ), G K = ∑ i ∈ s, K (c i) (a i)
  simp only [GS.ev,RS.ev,GS.dR,RS.add,GS.up,GS.wt,e,← Finset.sum_add_distrib,Finset.mul_sum]
  --> ⊢ ∃ p', Continuous p' ∧ (∀ (r : ℝ), HasDerivAt (fun r => ∑ i ∈ s, r ^ l * (c i * rexp (-a i * r ^ 2))) (p' r) r) ∧ ∀ (r : ℝ), r * p' r = ∑ i ∈ s, r ^ l * (c i * ↑l * ((r ^ 2) ^ 0 * rexp (-a i * r ^ 2)) + c i * (-2 * a i) * ((r ^ 2) ^ 1 * rexp (-a i * r ^ 2)))
  refine ⟨_, ?_, fun r => HasDerivAt.fun_sum fun i _ => (hasDerivAt_pow l r).mul (((hasDerivAt_pow 2 r).const_mul _).exp.const_mul _), fun r => ?_⟩
  --> ⊢ Continuous fun r => ∑ i ∈ s, (↑l * r ^ (l - 1) * (c i * rexp (-a i * r ^ 2)) + r ^ l * (c i * (rexp (-a i * r ^ 2) * (-a i * (↑2 * r ^ (2 - 1))))))
  · fun_prop
  --> r : ℝ
  --> ⊢ r * ∑ i ∈ s, (↑l * r ^ (l - 1) * (c i * rexp (-a i * r ^ 2)) + r ^ l * (c i * (rexp (-a i * r ^ 2) * (-a i * (↑2 * r ^ (2 - 1)))))) = …
  · rw [Finset.mul_sum]; refine scongr fun _ _ => ?_; /-> x✝¹ : ι;  x✝ : x✝¹ ∈ s  ⊢ r * (↑l * r ^ (l - 1) * (c x✝¹ * rexp (-a x✝¹ * r ^ 2)) + r ^ l * (c x✝¹ * (rexp (-a x✝¹ * r ^ 2) * (-a x✝¹ * (↑2 * r ^ (2 - 1)))))) = r ^ l * (c x✝¹ * ↑l * ((r ^ 2) ^ 0 * rexp (-a x✝¹ * r ^ 2)) + c x✝¹ * (-2 * a x✝¹) * ((r ^ 2) ^ 1 * rexp (-a x✝¹ * r ^ 2))) -/ cases l <;> simp <;> ring
abbrev GS.lc (n : ℕ) (a : ℕ → ℝ) (P : ℕ → GS) : GS := .sum n fun k => (P k).smul (a k)
def qf (n : ℕ) (M : ℕ → ℕ → ℝ) (x : ℕ → ℝ) := ∑ i ∈ range n, ∑ j ∈ range n, x i*M i j*x j
namespace Cr
variable (C : Cr)
def h (j : ℕ) := C.r (j+1)-C.r j
def e (j : ℕ) := C.c*C.h j/C.r j
def u (j : ℕ) := max 0 (gUp C.U (C.r j^2) (C.r (j+1)^2))*C.r (j+1)^2
def bl (j : ℕ) := gLo C.b (C.r j^2) (C.r (j+1)^2)
def v (j : ℕ) := C.bl j*(C.l*(C.l+1)/2+C.κ*C.r j^2)
def w (j : ℕ) := 2*(1+1/C.e j)*C.u j*C.h j^2
def kk (j : ℕ) := if j < C.N then (C.bl j*C.r j^2/2-C.w j-C.v j*C.h j^2/C.e j)/C.h j else 0
def vv (j : ℕ) := if j < C.N then C.v j*C.h j/(1+C.e j) else 0
def uu (j : ℕ) := if j < C.N then C.u j*C.h j*(1+C.e j) else 0
def pv (k j : ℕ) := C.r j^C.l*(C.P k).ev (C.r j^2)
def pen (k m : ℕ) := C.ω*rip C.l (C.b.rm ((C.P k).dR C.l)) ((C.P m).dR C.l) + C.ν*rip C.l (C.b.rm (((C.P k).up 0).add ((C.P k).up 1))) ((C.P m).up 0)
def Om (k m : ℕ) := ∑ j ∈ range (C.N+1), C.uu j*C.pv k j*C.pv m j + C.pen k m/(4*π)
def W (m i : ℕ) := 2*C.uu i*C.pv m i - ∑ k ∈ range C.n, C.Q k i*C.Om k m
def M (i j : ℕ) := (if j = i then C.kk i+C.vv i-C.uu i+(if i = 0 then 0 else C.kk (i-1)) else 0) + (if j = i+1 then -2*C.kk i else 0) + ∑ m ∈ range C.n, C.W m i*C.Q m j
def Good := (∀ j < C.N, 0 < C.h j ∧ 0 < C.e j ∧ 0 ≤ C.bl j ∧ 0 ≤ C.kk j ∧ C.w j ≤ C.ω*(C.bl j*C.r j^2)) ∧
  2*max 0 (gUp C.U 0 (C.r 0^2))*C.r 0^2 ≤ min C.τ (C.ν*gLo C.b 0 (C.r 0^2)) ∧
  Tail ((C.b.smul (min C.κ C.ν)).add (C.U.smul (-2))) (C.r C.N^2) C.z ∧ psd (C.N+1) C.M
structure Sg : Prop where
  κ : 0 ≤ C.κ
  τ : 0 ≤ C.τ
  ω : 0 ≤ C.ω
  ν : 0 ≤ C.ν
  r : ∀ j, 0 < C.r j
  b : ∀ r, 0 ≤ C.b.ev (r^2)
def den (f f' p p' r : ℝ) := C.b.ev (r^2)*(r^2*f'^2/2+(C.l*(C.l+1)/2+C.κ*r^2)*f^2) + C.τ*f^2 + C.b.ev (r^2)*(C.ω*(r*p')^2+C.ν*((1+r^2)*p^2)) - C.U.ev (r^2)*r^2*(f-p)^2
variable {C} [OK C.U] [OK C.b] (H : C.Good) (S : C.Sg)
include H S
lemma disc {f f' p p' : ℝ → ℝ} (d : ∀ r, HasDerivAt f (f' r) r) (c : Continuous f') (d' : ∀ r, HasDerivAt p (p' r) r) (c' : Continuous p')
    (D : Dec fun r => C.den (f r) (f' r) (p r) (p' r) r) :
    ∑ j ∈ range (C.N+1), (C.kk j*(f (C.r (j+1))-f (C.r j))^2+C.vv j*f (C.r j)^2-C.uu j*(f (C.r j)-p (C.r j))^2) ≤ ∫ r in Set.Ioi 0, C.den (f r) (f' r) (p r) (p' r) r := by
  obtain ⟨κ,τ,ω,ν,R,b⟩ := S
  --> κ : 0 ≤ C.κ;  τ : 0 ≤ C.τ;  ω : 0 ≤ C.ω;  ν : 0 ≤ C.ν;  R : ∀ (j : ℕ), 0 < C.r j
  --> b : ∀ (r : ℝ), 0 ≤ C.b.ev (r ^ 2)
  have two (a b : ℝ) : (a-b)^2 ≤ 2*a^2+2*b^2 := by linarith [sq_nonneg (a+b)]
  rw [← intervalIntegral.integral_interval_add_Ioi (b := C.r 0) D.int.integrableOn D.int.integrableOn, ← intervalIntegral.integral_interval_add_Ioi (b := C.r C.N) D.int.integrableOn D.int.integrableOn,
    ← intervalIntegral.sum_integral_adjacent_intervals (a := C.r) fun _ _ => D.int.intervalIntegrable, Finset.sum_range_succ]
  refine le_add_of_nonneg_of_le (intervalIntegral.integral_nonneg (R 0).le fun r ⟨x,y⟩ => ?_) (add_le_add (Finset.sum_le_sum fun j hj => ?_) (le_trans (by simp [kk,vv,uu]) (setIntegral_nonneg measurableSet_Ioi fun r (x : _ < r) => ?_)))
  --> r : ℝ;  x✝ : r ∈ Set.Icc 0 (C.r 0);  x : 0 ≤ r;  y : r ≤ C.r 0
  --> ⊢ 0 ≤ C.den (f r) (f' r) (p r) (p' r) r
  · have y := pow_le_pow_left₀ x y 2; have b := b r
    --> y : r ^ 2 ≤ C.r 0 ^ 2;  b : 0 ≤ C.b.ev (r ^ 2)
    have u : C.U.ev (r^2)*r^2*(f r-p r)^2 ≤ max 0 (gUp C.U 0 (C.r 0^2))*C.r 0^2*(2*f r^2+2*p r^2) := by
      gcongr ?_ * ?_ * ?_; /-> ⊢ C.U.ev (r ^ 2) ≤ max 0 (gUp C.U 0 (C.r 0 ^ 2)) -/ exacts [le_max_of_le_right (gUp_ok _ (sq_nonneg r) y), two ..]
    obtain ⟨v,w⟩ := le_min_iff.1 H.2.1
    --> v : 2 * max 0 (gUp C.U 0 (C.r 0 ^ 2)) * C.r 0 ^ 2 ≤ C.τ
    --> w : 2 * max 0 (gUp C.U 0 (C.r 0 ^ 2)) * C.r 0 ^ 2 ≤ C.ν * gLo C.b 0 (C.r 0 ^ 2)
    grw [gLo_ok _ (sq_nonneg r) y] at w
    --> w : 2 * max 0 (gUp C.U 0 (C.r 0 ^ 2)) * C.r 0 ^ 2 ≤ C.ν * C.b.ev (r ^ 2)
    have : 0 ≤ C.b.ev (r^2)*(r^2*f' r^2/2+(C.l*(C.l+1)/2+C.κ*r^2)*f r^2+C.ω*(r*p' r)^2+C.ν*r^2*p r^2) := by positivity
    unfold den; /-> ⊢ 0 ≤ C.b.ev (r ^ 2) * (r ^ 2 * f' r ^ 2 / 2 + (↑C.l * (↑C.l + 1) / 2 + C.κ * r ^ 2) * f r ^ 2) + C.τ * f r ^ 2 + C.b.ev (r ^ 2) * (C.ω * (r * p' r) ^ 2 + C.ν * ((1 + r ^ 2) * p r ^ 2)) - C.U.ev (r ^ 2) * r ^ 2 * (f r - p r) ^ 2 -/ linear_combination this+u+f r^2*v+p r^2*w
  rotate_left
  --> r : ℝ;  x : C.r C.N < r  ⊢ 0 ≤ C.den (f r) (f' r) (p r) (p' r) r
  · have u := H.2.2.1.ok (pow_le_pow_left₀ (R _).le x.le 2); have b := b r
    --> u : 0 ≤ ((GS.smul (min C.κ C.ν) C.b).add (GS.smul (-2) C.U)).ev (r ^ 2);  b : 0 ≤ C.b.ev (r ^ 2)
    simp only [ev_add, ev_smul] at u
    --> u : 0 ≤ min C.κ C.ν * C.b.ev (r ^ 2) + -2 * C.U.ev (r ^ 2)
    have : 0 ≤ C.b.ev (r^2)*(r^2*f' r^2/2+C.l*(C.l+1)/2*f r^2+C.ω*(r*p' r)^2+C.ν*p r^2+min C.κ C.ν*r^2*(f r+p r)^2/2)+C.τ*f r^2 := by positivity
    unfold den; linear_combination this+(r^2*(f r-p r)^2/2)*u+C.b.ev (r^2)*r^2*(f r^2*min_le_left C.κ C.ν+p r^2*min_le_right C.κ C.ν)
  --> j : ℕ;  hj : j ∈ range C.N
  --> ⊢ … - … ≤ ∫ (x : ℝ) in C.r j..C.r (j + 1), C.den (f x) (f' x) (p x) (p' x) x
  obtain ⟨h,e,bl,k,w⟩ := H.1 j (mr hj)
  --> h : 0 < C.h j;  e : 0 < C.e j;  bl : 0 ≤ C.bl j;  k : 0 ≤ C.kk j
  --> w : C.w j ≤ C.ω * (C.bl j * C.r j ^ 2)
  have l : C.r j < C.r (j+1) := sub_pos.1 h
  have u0 : 0 ≤ C.u j := by unfold u; /-> ⊢ 0 ≤ max 0 (gUp C.U (C.r j ^ 2) (C.r (j + 1) ^ 2)) * C.r (j + 1) ^ 2 -/ positivity
  have v0 : 0 ≤ C.v j := by unfold v; /-> ⊢ 0 ≤ C.bl j * (↑C.l * (↑C.l + 1) / 2 + C.κ * C.r j ^ 2) -/ positivity
  have F := fun r => cell_cs (r := r) d c l; have P := fun r => cell_cs (r := r) d' c' l
  --> F : ∀ r ∈ Set.Icc (C.r j) (C.r (j + 1)), (f r - f (C.r j)) ^ 2 ≤ (C.r (j + 1) - C.r j) * ∫ (t : ℝ) in C.r j..C.r (j + 1), f' t ^ 2
  --> P : ∀ r ∈ Set.Icc (C.r j) (C.r (j + 1)), (p r - p (C.r j)) ^ 2 ≤ (C.r (j + 1) - C.r j) * ∫ (t : ℝ) in C.r j..C.r (j + 1), p' t ^ 2
  generalize hF : ∫ t in C.r j..C.r (j+1), f' t^2 = DF at F
  --> DF : ℝ;  hF : ∫ (t : ℝ) in C.r j..C.r (j + 1), f' t ^ 2 = DF
  --> F : ∀ r ∈ Set.Icc (C.r j) (C.r (j + 1)), (f r - f (C.r j)) ^ 2 ≤ (C.r (j + 1) - C.r j) * DF
  generalize hP : ∫ t in C.r j..C.r (j+1), p' t^2 = DP at P
  --> DP : ℝ;  hP : ∫ (t : ℝ) in C.r j..C.r (j + 1), p' t ^ 2 = DP
  --> P : ∀ r ∈ Set.Icc (C.r j) (C.r (j + 1)), (p r - p (C.r j)) ^ 2 ≤ (C.r (j + 1) - C.r j) * DP
  rw [← Cr.h] at F P
  --> F : ∀ r ∈ Set.Icc (C.r j) (C.r (j + 1)), (f r - f (C.r j)) ^ 2 ≤ C.h j * DF
  --> P : ∀ r ∈ Set.Icc (C.r j) (C.r (j + 1)), (p r - p (C.r j)) ^ 2 ≤ C.h j * DP
  refine le_trans ?_ (intervalIntegral.integral_mono_on (f := fun r => (C.bl j*C.r j^2/2)*f' r^2+C.w j*p' r^2+(C.v j*(f (C.r j)^2/(1+C.e j)-C.h j*DF/C.e j)-C.u j*((1+C.e j)*(f (C.r j)-p (C.r j))^2+(1+1/C.e j)*(2*(C.h j*DF)+2*(C.h j*DP))))) l.le (Continuous.intervalIntegrable (by fun_prop) _ _) D.int.intervalIntegrable fun r hr => ?_)
  --> ⊢ … ≤ ∫ (u : ℝ) in C.r j..C.r (j + 1), C.bl j * C.r j ^ 2 / 2 * f' u ^ 2 + C.w j * p' u ^ 2 + (C.v j * (f (C.r j) ^ 2 / (1 + C.e j) - C.h j * DF / C.e j) - C.u j * ((1 + C.e j) * (f (C.r j) - p (C.r j)) ^ 2 + (1 + 1 / C.e j) * (2 * (C.h j * DF) + 2 * (C.h j * DP))))
  · rw [intervalIntegral.integral_add, intervalIntegral.integral_add, intervalIntegral.integral_const_mul, intervalIntegral.integral_const_mul, hF, hP, intervalIntegral.integral_const, ← Cr.h]
    --> ⊢ … ≤ C.bl j * C.r j ^ 2 / 2 * DF + C.w j * DP + C.h j • …
    · grw [F _ ⟨l.le,le_rfl⟩]; simp only [kk,vv,uu,if_pos (mr hj),Cr.w,smul_eq_mul]; apply le_of_eq; field_simp; ring
    --> ⊢ IntervalIntegrable (fun x => C.bl j * C.r j ^ 2 / 2 * f' x ^ 2) volume (C.r j) (C.r (j + 1))
    all_goals exact Continuous.intervalIntegrable (by fun_prop) _ _
  --> r : ℝ;  hr : r ∈ Set.Icc (C.r j) (C.r (j + 1))
  --> ⊢ C.bl j * C.r j ^ 2 / 2 * f' r ^ 2 + C.w j * p' r ^ 2 + (C.v j * (f (C.r j) ^ 2 / (1 + C.e j) - C.h j * DF / C.e j) - C.u j * ((1 + C.e j) * (f (C.r j) - p (C.r j)) ^ 2 + (1 + 1 / C.e j) * (2 * (C.h j * DF) + 2 * (C.h j * DP)))) ≤ C.den (f r) (f' r) (p r) (p' r) r
  have x := pow_le_pow_left₀ (R j).le hr.1 2; have y := pow_le_pow_left₀ ((R j).le.trans hr.1) hr.2 2
  --> x : C.r j ^ 2 ≤ r ^ 2;  y : r ^ 2 ≤ C.r (j + 1) ^ 2
  have b := b r
  --> b : 0 ≤ C.b.ev (r ^ 2)
  have b1 : C.bl j ≤ _ := gLo_ok _ x y
  --> b1 : C.bl j ≤ C.b.ev (r ^ 2)
  have b2 : C.bl j*C.r j^2 ≤ C.b.ev (r^2)*r^2 := by gcongr ?_ * ?_
  have b3 : C.v j ≤ C.b.ev (r^2)*(C.l*(C.l+1)/2+C.κ*r^2) := by unfold v; /-> ⊢ C.bl j * (↑C.l * (↑C.l + 1) / 2 + C.κ * C.r j ^ 2) ≤ C.b.ev (r ^ 2) * (↑C.l * (↑C.l + 1) / 2 + C.κ * r ^ 2) -/ gcongr ?_ * (_+_*?_)
  have u1 : C.U.ev (r^2)*r^2 ≤ C.u j := by unfold u; gcongr ?_ * ?_; /-> ⊢ C.U.ev (r ^ 2) ≤ max 0 (gUp C.U (C.r j ^ 2) (C.r (j + 1) ^ 2)) -/ exact le_max_of_le_right (gUp_ok _ x y)
  have u2 := sq_sp (f r-p r) (f (C.r j)-p (C.r j)) e
  --> u2 : (f r - p r) ^ 2 ≤ (1 + C.e j) * (f (C.r j) - p (C.r j)) ^ 2 + (1 + 1 / C.e j) * (f r - p r - (f (C.r j) - p (C.r j))) ^ 2
  grw [sub_sub_sub_comm, two (_-_), F r hr, P r hr] at u2
  --> u2 : (f r - p r) ^ 2 ≤ … + (1 + 1 / C.e j) * (2 * (C.h j * DF) + 2 * (C.h j * DP))
  have v2 : f (C.r j)^2/(1+C.e j)-C.h j*DF/C.e j ≤ f r^2 := by
    grw [sq_sp (f (C.r j)) (f r) e, ← F r hr]; apply le_of_eq; field_simp; /-> ⊢ C.e j * (1 + C.e j) * f r ^ 2 + (C.e j + 1) * (f (C.r j) - f r) ^ 2 - (1 + C.e j) * (f r - f (C.r j)) ^ 2 = C.e j * (1 + C.e j) * f r ^ 2 -/ ring
  have : 0 ≤ C.τ*f r^2+C.b.ev (r^2)*C.ν*((1+r^2)*p r^2) := by positivity
  unfold den; /-> ⊢ … ≤ C.b.ev (r ^ 2) * (r ^ 2 * f' r ^ 2 / 2 + (↑C.l * (↑C.l + 1) / 2 + C.κ * r ^ 2) * f r ^ 2) + C.τ * f r ^ 2 + C.b.ev (r ^ 2) * (C.ω * (r * p' r) ^ 2 + C.ν * ((1 + r ^ 2) * p r ^ 2)) - C.U.ev (r ^ 2) * r ^ 2 * (f r - p r) ^ 2 -/ linear_combination this+(f' r^2/2+C.ω*p' r^2)*b2+p' r^2*w+f r^2*b3+C.v j*v2+(f r-p r)^2*u1+C.u j*u2
lemma alg (f : ℕ → ℝ) : ∃ a, qf C.n C.pen a/(4*π) ≤ ∑ j ∈ range (C.N+1), (C.kk j*(f (j+1)-f j)^2+C.vv j*f j^2-C.uu j*(f j-∑ k ∈ range C.n, a k*C.pv k j)^2) := by
  obtain ⟨a,ha⟩ : ∃ a : ℕ → ℝ, ∀ k, ∑ j ∈ range (C.N+1), C.Q k j*f j = a k := ⟨_, fun _ => rfl⟩
  use a
  --> ⊢ qf C.n C.pen a / (4 * π) ≤ ∑ j ∈ range (C.N + 1), (C.kk j * (f (j + 1) - f j) ^ 2 + C.vv j * f j ^ 2 - C.uu j * (f j - ∑ k ∈ range C.n, a k * C.pv k j) ^ 2)
  have h := H.2.2.2 f
  have k0 : C.kk C.N = 0 := by simp [kk]
  obtain ⟨p,hp⟩ : ∃ p : ℕ → ℝ, ∀ j, ∑ k ∈ range C.n, a k*C.pv k j = p j := ⟨_, fun _ => rfl⟩
  rw [scongr (g := fun i => (C.kk i*(f (i+1)-f i)^2+C.vv i*f i^2-C.uu i*(f i-p i)^2) + ((if i = 0 then 0 else C.kk (i-1))*f i^2-(if i+1 = 0 then 0 else C.kk (i+1-1))*f (i+1)^2) + C.uu i*p i^2 - ∑ m ∈ range C.n, ∑ k ∈ range C.n, (C.Q k i*f i)*(C.Om k m*a m))] at h
  --> h : 0 ≤ ∑ i ∈ range (C.N + 1), (C.kk i * (f (i + 1) - f i) ^ 2 + C.vv i * f i ^ 2 - C.uu i * (f i - p i) ^ 2 + ((if i = 0 then 0 else C.kk (i - 1)) * f i ^ 2 - (if i + 1 = 0 then 0 else C.kk (i + 1 - 1)) * f (i + 1) ^ 2) + C.uu i * p i ^ 2 - ∑ m ∈ range C.n, ∑ k ∈ range C.n, C.Q k i * f i * (C.Om k m * a m))
  · rw [Finset.sum_sub_distrib, Finset.sum_add_distrib, Finset.sum_add_distrib, Finset.sum_range_sub' (fun i => (if i = 0 then 0 else C.kk (i-1))*f i^2)] at h
    --> h : 0 ≤ ∑ x ∈ range (C.N + 1), (C.kk x * (f (x + 1) - f x) ^ 2 + C.vv x * f x ^ 2 - C.uu x * (f x - p x) ^ 2) + ((if 0 = 0 then 0 else C.kk (0 - 1)) * f 0 ^ 2 - (if C.N + 1 = 0 then 0 else C.kk (C.N + 1 - 1)) * f (C.N + 1) ^ 2) + ∑ x ∈ range (C.N + 1), C.uu x * p x ^ 2 - ∑ x ∈ range (C.N + 1), ∑ m ∈ range C.n, ∑ k ∈ range C.n, C.Q k x * f x * (C.Om k m * a m)
    simp only [Finset.sum_comm (s := range (C.N+1)), ← Finset.sum_mul, ha, Nat.add_sub_cancel, k0, ite_self, if_true] at h
    --> h : 0 ≤ … + (0 * f 0 ^ 2 - 0 * f (C.N + 1) ^ 2) + … - ∑ x ∈ range C.n, ∑ x_1 ∈ range C.n, a x_1 * (C.Om x_1 x * a x)
    have : ∑ m ∈ range C.n, ∑ k ∈ range C.n, a k*(C.Om k m*a m) = ∑ i ∈ range (C.N+1), C.uu i*p i^2 + qf C.n C.pen a/(4*π) := by
      rw [Finset.sum_comm]
      --> ⊢ ∑ y ∈ range C.n, ∑ x ∈ range C.n, a y * (C.Om y x * a x) = …
      simp only [Om,qf,← hp,sq,add_mul,mul_add,Finset.sum_add_distrib,Finset.mul_sum,Finset.sum_mul,Finset.sum_div,Finset.sum_comm (s := range (C.N+1))]
      --> ⊢ ∑ x ∈ range C.n, ∑ x_1 ∈ range C.n, ∑ i ∈ range (C.N + 1), a x * (C.uu i * C.pv x i * C.pv x_1 i * a x_1) + ∑ x ∈ range C.n, ∑ x_1 ∈ range C.n, a x * (C.pen x x_1 / (4 * π) * a x_1) = ∑ x ∈ range C.n, ∑ y ∈ range C.n, ∑ x_1 ∈ range (C.N + 1), C.uu x_1 * (a y * C.pv y x_1 * (a x * C.pv x x_1)) + ∑ x ∈ range C.n, ∑ i ∈ range C.n, a x * C.pen x i * a i / (4 * π)
      congr 1 <;> (repeat refine scongr fun _ _ => ?_) <;> ring
    simp only [hp]; /-> ⊢ qf C.n C.pen a / (4 * π) ≤ ∑ x ∈ range (C.N + 1), (C.kk x * (f (x + 1) - f x) ^ 2 + C.vv x * f x ^ 2 - C.uu x * (f x - p x) ^ 2) -/ linarith
  --> ⊢ ∀ i ∈ range (C.N + 1), ∑ j ∈ range (C.N + 1), f i * C.M i j * f j = C.kk i * (f (i + 1) - f i) ^ 2 + C.vv i * f i ^ 2 - C.uu i * (f i - p i) ^ 2 + ((if i = 0 then 0 else C.kk (i - 1)) * f i ^ 2 - (if i + 1 = 0 then 0 else C.kk (i + 1 - 1)) * f (i + 1) ^ 2) + C.uu i * p i ^ 2 - ∑ m ∈ range C.n, ∑ k ∈ range C.n, C.Q k i * f i * (C.Om k m * a m)
  intro i hi
  --> i : ℕ;  hi : i ∈ range (C.N + 1)
  have e1 : ∑ j ∈ range (C.N+1), (∑ m ∈ range C.n, C.W m i*C.Q m j)*f j = ∑ m ∈ range C.n, C.W m i*a m := by
    simp only [← ha,Finset.mul_sum,Finset.sum_mul,mul_assoc]; /-> ⊢ ∑ x ∈ range (C.N + 1), ∑ x_1 ∈ range C.n, C.W x_1 i * (C.Q x_1 x * f x) = ∑ x ∈ range C.n, ∑ i_1 ∈ range (C.N + 1), C.W x i * (C.Q x i_1 * f i_1) -/ exact Finset.sum_comm
  have e2 : f i*∑ m ∈ range C.n, C.W m i*a m = 2*f i*C.uu i*p i - ∑ m ∈ range C.n, ∑ k ∈ range C.n, (C.Q k i*f i)*(C.Om k m*a m) := by
    simp only [W,← hp,sub_mul,mul_sub,Finset.sum_sub_distrib,Finset.mul_sum,Finset.sum_mul]
    --> ⊢ ∑ i_1 ∈ range C.n, f i * (2 * C.uu i * C.pv i_1 i * a i_1) - ∑ x ∈ range C.n, ∑ i_1 ∈ range C.n, f i * (C.Q i_1 i * C.Om i_1 x * a x) = ∑ i_1 ∈ range C.n, 2 * f i * C.uu i * (a i_1 * C.pv i_1 i) - …
    congr 1 <;> (repeat refine scongr fun _ _ => ?_) <;> ring
  conv_lhs => simp only [mul_assoc (f i), ← Finset.mul_sum, M, add_mul, Finset.sum_add_distrib, e1, ite_mul, zero_mul, Finset.sum_ite_eq', if_pos hi]
  --> ⊢ f i * ((((C.kk i + C.vv i - C.uu i) * f i + if i = 0 then 0 else C.kk (i - 1) * f i) + if i + 1 ∈ range (C.N + 1) then -2 * C.kk i * f (i + 1) else 0) + ∑ m ∈ range C.n, C.W m i * a m) = …
  rw [mul_add, e2]; simp only [Nat.add_sub_cancel, Nat.add_one_ne_zero, if_false]
  --> ⊢ f i * … + (2 * f i * C.uu i * p i - …) = C.kk i * (f (i + 1) - f i) ^ 2 + C.vv i * f i ^ 2 - C.uu i * (f i - p i) ^ 2 + ((if i = 0 then 0 else C.kk (i - 1)) * f i ^ 2 - C.kk i * f (i + 1) ^ 2) + C.uu i * p i ^ 2 - ∑ m ∈ range C.n, ∑ k ∈ range C.n, C.Q k i * f i * (C.Om k m * a m)
  by_cases q : i+1 ∈ range (C.N+1)
  --> q : i + 1 ∈ range (C.N + 1)
  · split_ifs <;> ring
  --> q : i + 1 ∉ range (C.N + 1)
  · obtain rfl : i = C.N := by simp at q hi; /-> q : C.N ≤ i;  hi : i ≤ C.N -/ omega
    rw [k0]; split_ifs <;> ring
lemma crude [∀ k, OK (C.P k)] {f f' : ℝ → ℝ} (d : ∀ r, HasDerivAt f (f' r) r) (c : Dec f) (c' : Dec f') : ∃ a,
    I1 (fun r => r^2*C.U.ev (r^2)*f r^2) - 2*I1 (fun r => r^(C.l+2)*(C.U.mul (.lc C.n a C.P)).ev (r^2)*f r) + gip C.l (C.U.mul (.lc C.n a C.P)) (.lc C.n a C.P) ≤
    I1 (fun r => C.b.ev (r^2)*(r^2*f' r^2/2+(C.l*(C.l+1)/2+C.κ*r^2)*f r^2)) + C.τ*I1 (fun r => f r^2) := by
  obtain ⟨a,h⟩ := alg H S fun j => f (C.r j)
  --> a : ℕ → ℝ
  --> h : qf C.n C.pen a / (4 * π) ≤ ∑ j ∈ range (C.N + 1), (C.kk j * (f (C.r (j + 1)) - f (C.r j)) ^ 2 + C.vv j * f (C.r j) ^ 2 - C.uu j * (f (C.r j) - ∑ k ∈ range C.n, a k * C.pv k j) ^ 2)
  use a
  --> ⊢ ((I1 fun r => r ^ 2 * C.U.ev (r ^ 2) * f r ^ 2) - 2 * I1 fun r => r ^ (C.l + 2) * (C.U.mul (GS.lc C.n a C.P)).ev (r ^ 2) * f r) + gip C.l (C.U.mul (GS.lc C.n a C.P)) (GS.lc C.n a C.P) ≤ (I1 fun r => C.b.ev (r ^ 2) * (r ^ 2 * f' r ^ 2 / 2 + (↑C.l * (↑C.l + 1) / 2 + C.κ * r ^ 2) * f r ^ 2)) + C.τ * I1 fun r => f r ^ 2
  choose p' pc pd pe using fun k => dR_ok C.l (C.P k)
  --> p' : ℕ → ℝ → ℝ;  pc : ∀ (k : ℕ), Continuous (p' k)
  --> pd : ∀ (k : ℕ) (r : ℝ), HasDerivAt (fun r => r ^ C.l * (C.P k).ev (r ^ 2)) (p' k r) r
  --> pe : ∀ (k : ℕ) (r : ℝ), r * p' k r = r ^ C.l * (GS.dR C.l (C.P k)).ev (r ^ 2)
  have e1 (r : ℝ) : ∑ k ∈ range C.n, a k*(r^C.l*(C.P k).ev (r^2)) = r^C.l*(GS.lc C.n a C.P).ev (r^2) := by simp [Finset.mul_sum, mul_left_comm]
  have e2 (r : ℝ) : r*∑ k ∈ range C.n, a k*p' k r = ∑ k ∈ range C.n, a k*(r^C.l*((C.P k).dR C.l).ev (r^2)) := by simp only [Finset.mul_sum, mul_left_comm r, pe]
  have k0 := disc H S d c'.c (fun r => HasDerivAt.fun_sum (u := range C.n) fun k _ => (pd k r).const_mul (a k)) (by fun_prop) (by simp only [den,e2]; /-> ⊢ Dec fun r => … + C.τ * f r ^ 2 + C.b.ev (r ^ 2) * (C.ω * (∑ k ∈ range C.n, a k * (r ^ C.l * (GS.dR C.l (C.P k)).ev (r ^ 2))) ^ 2 + C.ν * ((1 + r ^ 2) * (∑ i ∈ range C.n, a i * (r ^ C.l * (C.P i).ev (r ^ 2))) ^ 2)) - C.U.ev (r ^ 2) * r ^ 2 * (f r - ∑ i ∈ range C.n, a i * (r ^ C.l * (C.P i).ev (r ^ 2))) ^ 2 -/ dec)
  --> k0 : ∑ j ∈ range (C.N + 1), (C.kk j * (f (C.r (j + 1)) - f (C.r j)) ^ 2 + C.vv j * f (C.r j) ^ 2 - C.uu j * (f (C.r j) - ∑ i ∈ range C.n, a i * (C.r j ^ C.l * (C.P i).ev (C.r j ^ 2))) ^ 2) ≤ ∫ (r : ℝ) in Set.Ioi 0, C.den (f r) (f' r) (∑ i ∈ range C.n, a i * (r ^ C.l * (C.P i).ev (r ^ 2))) (∑ i ∈ range C.n, a i * p' i r) r
  have k := h.trans k0
  --> k : qf C.n C.pen a / (4 * π) ≤ ∫ (r : ℝ) in Set.Ioi 0, C.den (f r) (f' r) (∑ i ∈ range C.n, a i * (r ^ C.l * (C.P i).ev (r ^ 2))) (∑ i ∈ range C.n, a i * p' i r) r
  clear k0 h
  rw [div_le_iff₀' (by positivity), ← I1] at k
  --> k : qf C.n C.pen a ≤ I1 fun r => …
  have e3 : qf C.n C.pen a = I1 fun r => C.b.ev (r^2)*(C.ω*(∑ k ∈ range C.n, a k*(r^C.l*((C.P k).dR C.l).ev (r^2)))^2+C.ν*((1+r^2)*(∑ k ∈ range C.n, a k*(r^C.l*(C.P k).ev (r^2)))^2)) := by
    have mc (f c) : I1 f * c = I1 fun r => c * f r := by rw [I1_mul, mul_comm]
    simp only [qf, pen, rip_eq]
    --> ⊢ ∑ x ∈ range C.n, ∑ x_1 ∈ range C.n, a x * ((C.ω * I1 fun r => (r ^ 2) ^ C.l * ((C.b.rm (GS.dR C.l (C.P x))).ev (r ^ 2) * (GS.dR C.l (C.P x_1)).ev (r ^ 2))) + C.ν * I1 fun r => (r ^ 2) ^ C.l * ((C.b.rm ((GS.up 0 (C.P x)).add (GS.up 1 (C.P x)))).ev (r ^ 2) * (GS.up 0 (C.P x_1)).ev (r ^ 2))) * a x_1 = …
    simp (disch := dec) only [mc, ← I1_mul, ← I1_add, ← I1_sum]
    --> ⊢ (I1 fun x => ∑ j ∈ range C.n, ∑ j_1 ∈ range C.n, a j_1 * (a j * (C.ω * ((x ^ 2) ^ C.l * ((C.b.rm (GS.dR C.l (C.P j))).ev (x ^ 2) * (GS.dR C.l (C.P j_1)).ev (x ^ 2))) + C.ν * ((x ^ 2) ^ C.l * ((C.b.rm ((GS.up 0 (C.P j)).add (GS.up 1 (C.P j)))).ev (x ^ 2) * (GS.up 0 (C.P j_1)).ev (x ^ 2)))))) = …
    refine I1_congr fun r _ => ?_
    --> r : ℝ;  x✝ : 0 < r
    --> ⊢ ∑ j ∈ range C.n, ∑ j_1 ∈ range C.n, a j_1 * (a j * (C.ω * ((r ^ 2) ^ C.l * ((C.b.rm (GS.dR C.l (C.P j))).ev (r ^ 2) * (GS.dR C.l (C.P j_1)).ev (r ^ 2))) + C.ν * ((r ^ 2) ^ C.l * (… (r ^ 2) * (GS.up 0 (C.P j_1)).ev (r ^ 2))))) = …
    simp only [sq (Finset.sum _ _), Finset.sum_mul_sum]; simp only [Finset.mul_sum, ← Finset.sum_add_distrib, ev_rm, rev_add, ev_up]
    exact scongr fun _ _ => scongr fun _ _ => by ring
  simp only [e3,den,e1,e2] at k
  rw [gip_eq, ← sub_nonneg]; rw [← sub_nonneg] at k
  --> ⊢ 0 ≤ (… + C.τ * I1 fun r => f r ^ 2) - (((I1 fun r => r ^ 2 * C.U.ev (r ^ 2) * f r ^ 2) - 2 * I1 fun r => r ^ (C.l + 2) * (C.U.mul (GS.lc C.n a C.P)).ev (r ^ 2) * f r) + I1 fun r => (r ^ 2) ^ (C.l + 1) * ((C.U.mul (GS.lc C.n a C.P)).ev (r ^ 2) * (GS.lc C.n a C.P).ev (r ^ 2)))
  simp (disch := dec) only [← I1_sub] at k
  simp (disch := dec) only [← I1_mul, ← I1_add, ← I1_sub]
  --> ⊢ 0 ≤ I1 fun x => C.b.ev (x ^ 2) * (x ^ 2 * f' x ^ 2 / 2 + (↑C.l * (↑C.l + 1) / 2 + C.κ * x ^ 2) * f x ^ 2) + C.τ * f x ^ 2 - (x ^ 2 * C.U.ev (x ^ 2) * f x ^ 2 - 2 * (x ^ (C.l + 2) * (C.U.mul (GS.lc C.n a C.P)).ev (x ^ 2) * f x) + (x ^ 2) ^ (C.l + 1) * ((C.U.mul (GS.lc C.n a C.P)).ev (x ^ 2) * (GS.lc C.n a C.P).ev (x ^ 2)))
  refine k.trans_eq (I1_congr fun r _ => ?_)
  --> r : ℝ;  x✝ : 0 < r  ⊢ (long)
  simp only [ev_mul]; ring
end Cr
end
end PartF

section PartG
noncomputable section
open MeasureTheory Real Numerics
open Finset (range)
/-! The one-centre operator inequality. -/
def DS (E : Type) [NormedAddCommGroup E] : Submodule ℝ (E → ℝ) := ⟨⟨⟨{f | Dec f}, fun a b => Dec.add a b⟩, Dec.zero⟩, fun c _ h => Dec.mull (.const c) h⟩
lemma DSd {E : Type} [NormedAddCommGroup E] (f : DS E) : Dec fun x => f.1 x := f.2
macro_rules | `(tactic| dec0) => `(tactic| ap DSd)
namespace Form
variable {V : Type} [AddCommGroup V] [Module ℝ V]
lemma chol (B : Form V) (hB : ∀ a, 0 ≤ B.f a a) {s : Set V} (h : s.Finite) : ∃ (n : ℕ) (e : Fin n → V → ℝ), ∀ a ∈ s, ∀ b ∈ s, B.f a b = ∑ i, e i a * e i b := by
  classical
  induction s, h using Set.Finite.induction_on generalizing B with
  --> ⊢ ∃ n e, ∀ a ∈ ∅, ∀ b ∈ ∅, B.f a b = ∑ i, e i a * e i b
  | empty => simp
  | @insert v s _ _ i =>
    --> v : V;  a✝ : v ∉ s
    --> i : ∀ (B : Form V), (∀ (a : V), 0 ≤ B.f a a) → ∃ n e, ∀ a ∈ s, ∀ b ∈ s, B.f a b = ∑ i, e i a * e i b
    --> ⊢ ∃ n e, ∀ a ∈ insert v s, ∀ b ∈ insert v s, B.f a b = ∑ i, e i a * e i b
    have p := hB v
    --> p : 0 ≤ B.f v v
    obtain ⟨n,e,E⟩ := i ⟨fun a b => B.f a b-B.f v a*B.f v b/B.f v v, fun a b => by rw [B.sy a, mul_comm], by intros; flin; ring, by intros; flin; /-> r✝ : ℝ  ⊢ r✝ * B.f a✝ b✝ - r✝ * B.f v a✝ * B.f v b✝ / B.f v v = r✝ * (B.f a✝ b✝ - B.f v a✝ * B.f v b✝ / B.f v v) -/ ring⟩
      fun a => sub_nonneg.2 (div_le_of_le_mul₀ p (hB a) (by linarith [B.cs hB v a]))
    --> n : ℕ;  e : Fin n → V → ℝ
    --> E : ∀ a ∈ s, ∀ b ∈ s, { f := fun a b => B.f a b - B.f v a * B.f v b / B.f v v, sy := ⋯, al := ⋯, sl := ⋯ }.f a b = ∑ i, e i a * e i b
    have z (a) : B.f v a = B.f v v*B.f v a/B.f v v := by
      by_cases h : B.f v v = 0
      --> h : B.f v v = 0
      · simpa [h] using B.cs hB v a
      --> h : ¬B.f v v = 0
      · field_simp
    refine ⟨n+1, Fin.cons (fun a => B.f v a/√(B.f v v)) fun i a => if a = v then 0 else e i a, fun a ha b hb => ?_⟩
    --> a : V;  ha : a ∈ insert v s;  b : V;  hb : b ∈ insert v s
    --> ⊢ B.f a b = ∑ i, Fin.cons (fun a => B.f v a / √(B.f v v)) (fun i a => if a = v then 0 else e i a) i a * Fin.cons (fun a => B.f v a / √(B.f v v)) (fun i a => if a = v then 0 else e i a) i b
    simp only [Fin.sum_univ_succ, Fin.cons_zero, Fin.cons_succ, div_mul_div_comm, mul_self_sqrt p]
    --> ⊢ B.f a b = B.f v a * B.f v b / B.f v v + ∑ x, (if a = v then 0 else e x a) * if b = v then 0 else e x b
    by_cases x : a = v
    --> x : a = v
    · simpa [x] using z b
    --> x : ¬a = v
    by_cases y : b = v
    --> y : b = v
    · simpa [y, B.sy a, mul_comm] using z a
    --> y : ¬b = v
    simp [x, y, ← E a (ha.resolve_left x) b (hb.resolve_left y)]
lemma hs (B : Form V) (hB : ∀ a, 0 ≤ B.f a a) {ι : Type} (s : Finset ι) (w : ι → ℝ) (a b : ι → V) {τ : ℝ} (t : 0 ≤ τ)
    (h : ∑ i ∈ s, ∑ j ∈ s, w i*w j*(B.f (a i) (a j)*B.f (b i) (b j)+B.f (a i) (b j)*B.f (b i) (a j)) ≤ 2*τ^2) (f) :
    ∑ i ∈ s, w i*(B.f (a i) f*B.f (b i) f) ≤ τ*B.f f f := by
  obtain ⟨n,e,E⟩ := B.chol hB (((s.finite_toSet.image a).union (s.finite_toSet.image b)).insert f)
  --> n : ℕ;  e : Fin n → V → ℝ
  --> E : ∀ a_1 ∈ insert f (a '' ↑s ∪ b '' ↑s), ∀ b_1 ∈ insert f (a '' ↑s ∪ b '' ↑s), B.f a_1 b_1 = ∑ i, e i a_1 * e i b_1
  have k := Finset.sum_mul_sq_le_sq_mul_sq .univ (fun p : Fin n × Fin n => ∑ i ∈ s, w i*(e p.1 (a i)*e p.2 (b i)+e p.2 (a i)*e p.1 (b i))) (fun p => e p.1 f*e p.2 f)
  --> k : (∑ i, (∑ i_1 ∈ s, w i_1 * (e i.1 (a i_1) * e i.2 (b i_1) + e i.2 (a i_1) * e i.1 (b i_1))) * (e i.1 f * e i.2 f)) ^ 2 ≤ (∑ i, (∑ i_1 ∈ s, w i_1 * (e i.1 (a i_1) * e i.2 (b i_1) + e i.2 (a i_1) * e i.1 (b i_1))) ^ 2) * ∑ i, (e i.1 f * e i.2 f) ^ 2
  generalize hS : insert f (a '' s ∪ b '' s) = S at E
  --> S : Set V;  hS : insert f (a '' ↑s ∪ b '' ↑s) = S;  E : ∀ a ∈ S, ∀ b ∈ S, B.f a b = ∑ i, e i a * e i b
  have mf : f ∈ S := by grind
  have ma {i} (h : i ∈ s) : a i ∈ S := by grind
  have mb {i} (h : i ∈ s) : b i ∈ S := by grind
  have P {x y z u} (h : x ∈ S) (i : y ∈ S) (j : z ∈ S) (k : u ∈ S) : B.f x y*B.f z u = ∑ p : Fin n × Fin n, (e p.1 x*e p.1 y*(e p.2 z*e p.2 u)+e p.1 z*e p.1 u*(e p.2 x*e p.2 y))/2 := by
    simp only [← Finset.sum_div, Finset.sum_add_distrib, Fintype.sum_prod_type, ← Finset.sum_mul_sum, E _ h _ i, E _ j _ k]; /-> ⊢ (∑ i, e i x * e i y) * ∑ i, e i z * e i u = ((∑ i, e i x * e i y) * ∑ i, e i z * e i u + (∑ i, e i z * e i u) * ∑ i, e i x * e i y) / 2 -/ ring
  have : (2*∑ i ∈ s, w i*(B.f (a i) f*B.f (b i) f))^2 ≤ (2*∑ i ∈ s, ∑ j ∈ s, w i*w j*(B.f (a i) (a j)*B.f (b i) (b j)+B.f (a i) (b j)*B.f (b i) (a j)))*(B.f f f*B.f f f) := by
    rw [P mf mf mf mf, scongr fun i h => by rw [P (ma h) mf (mb h) mf]]
    --> ⊢ (2 * ∑ i ∈ s, w i * ∑ p, (e p.1 (a i) * e p.1 f * (e p.2 (b i) * e p.2 f) + e p.1 (b i) * e p.1 f * (e p.2 (a i) * e p.2 f)) / 2) ^ 2 ≤ … * ∑ p, (e p.1 f * e p.1 f * (e p.2 f * e p.2 f) + e p.1 f * e p.1 f * (e p.2 f * e p.2 f)) / 2
    conv_rhs => rw [scongr (s := s) fun i h => scongr fun j k => by rw [P (ma h) (ma k) (mb h) (mb k), P (ma h) (mb k) (mb h) (ma k)]]
    --> ⊢ … ≤ (2 * ∑ i ∈ s, ∑ i_1 ∈ s, w i * w i_1 * (∑ p, (e p.1 (a i) * e p.1 (a i_1) * (e p.2 (b i) * e p.2 (b i_1)) + e p.1 (b i) * e p.1 (b i_1) * (e p.2 (a i) * e p.2 (a i_1))) / 2 + ∑ p, (e p.1 (a i) * e p.1 (b i_1) * (e p.2 (b i) * e p.2 (a i_1)) + e p.1 (b i) * e p.1 (a i_1) * (e p.2 (a i) * e p.2 (b i_1))) / 2)) * …
    convert k using 2 <;> (first | simp only [sq, Finset.sum_mul_sum, ← Finset.sum_add_distrib, Finset.mul_sum, Finset.sum_mul, Finset.sum_comm (s := Finset.univ) (t := s), add_self_div_two] | rfl) <;> (repeat refine scongr fun _ _ => ?_) <;> ring
  have p := hB f
  --> p : 0 ≤ B.f f f
  grw [h] at this
  --> this : (2 * ∑ i ∈ s, w i * (B.f (a i) f * B.f (b i) f)) ^ 2 ≤ 2 * (2 * τ ^ 2) * (B.f f f * B.f f f)
  exact le_of_sq_le_sq (by linarith) (by positivity)
end Form
def IF : Form (DS ℝ) := ⟨fun f g => I1 fun r => f.1 r*g.1 r, by simp [mul_comm], fun a b c => by
  --> ⊢ (I1 fun r => ↑(a + b) r * ↑c r) = (I1 fun r => ↑a r * ↑c r) + I1 fun r => ↑b r * ↑c r
  simp only [Submodule.coe_add, Pi.add_apply, add_mul]; rlin, by simp [mul_assoc, I1_mul]⟩
def wa (g F : Space → ℝ) (R : Space) (r : ℝ) := av fun w => g w*F (r • w+R)
def sa (F : Space → ℝ) (R : Space) (r : ℝ) := av fun w => F (r • w+R)
variable {φ F g : Space → ℝ}
lemma wa_d (c : Continuous g) (d : Dec F) (R) : Dec fun r => wa g F R r := by
  have c' := d.c
  --> c' : Continuous F
  refine ⟨av_cont (by fun_prop), fun k => ?_⟩
  --> k : ℝ  ⊢ ∃ C, 0 ≤ C ∧ ∀ (x : ℝ), |wa g F R x| ≤ C * rexp (k * ‖x‖)
  obtain ⟨C,hC,e⟩ := d.bd k
  --> C : ℝ;  hC : 0 ≤ C
  --> e : ∀ (x : Space) (r b : ℝ), 0 ≤ r → r ≤ ‖x‖ + b → |F x| ≤ C * rexp (|k| * b) * rexp (k * r)
  refine ⟨C*exp (|k| * ‖R‖)*av fun w => |g w|, mul_nonneg (by positivity) (av_nn (by simp)), fun r => ?_⟩
  --> r : ℝ  ⊢ |wa g F R r| ≤ (C * rexp (|k| * ‖R‖) * av fun w => |g w|) * rexp (k * ‖r‖)
  rw [mul_right_comm, ← av_mul, wa, av, av, abs_div, abs_of_pos (show 0 < 4*π by positivity)]; gcongr 1
  --> ⊢ |∫ (w : ↑Sp), g ↑w * F (r • ↑w + R) ∂sμ| ≤ ∫ (w : ↑Sp), C * rexp (|k| * ‖R‖) * rexp (k * ‖r‖) * |g ↑w| ∂sμ
  refine norm_integral_le_of_norm_le (G := ℝ) ((sint c.abs).const_mul _) (.of_forall fun w => ?_)
  --> w : ↑Sp  ⊢ ‖g ↑w * F (r • ↑w + R)‖ ≤ C * rexp (|k| * ‖R‖) * rexp (k * ‖r‖) * |g ↑w|
  grw [norm_eq_abs, abs_mul, e _ ‖r‖ ‖R‖ (by simp) (by simpa [norm_smul] using norm_le_add_norm_add (r • w.1) R), mul_comm]
lemma sa_d (d : Dec F) (R) : Dec fun r => sa F R r := by simpa [wa,sa] using wa_d (g := fun _ => 1) (by fun_prop) d R
def dr (φ : Space → ℝ) (R : Space) (r : ℝ) (w : Space) := ∑ i, w i*pd i φ (r • w+R)
lemma dr_ok (h : D1 φ) (R r w) : HasDerivAt (fun r : ℝ => φ (r • w+R)) (dr φ R r w) r :=
  ((cdd h.c).hasFDerivAt.comp_hasDerivAt r (((hasDerivAt_id' r).smul_const w).add_const R)).congr_deriv (by rw [one_smul, fd_eq]; /-> ⊢ ∑ i, w.ofLp i * pd i φ (r • w + R) = dr φ R r w -/ rfl)
def cf' (φ : Space → ℝ) (R a r) := av fun w => SH a w*dr φ R r w
lemma cf_der (h : D1 φ) (R a r) : HasDerivAt (wa (SH a) φ R) (cf' φ R a r) r := by
  have := h.c; have := h.d.c
  --> this✝ : ContDiff ℝ 1 φ;  this : Continuous φ
  exact av_der (by intro; fun_prop) (by unfold dr; fun_prop) (fun r w => (dr_ok h R r w).const_mul _) r
lemma cf'_d (h : D1 φ) (R a) : Dec fun r => cf' φ R a r := by
  have := h.c
  --> this : ContDiff ℝ 1 φ
  simp only [cf',dr,Finset.mul_sum,← mul_assoc]; alin; /-> ⊢ Dec fun r => ∑ j, av fun x => SH a x * x.ofLp j * pd j φ (r • x + R) -/ exact Dec.sum fun i => wa_d (by fun_prop) (h.p i) R
lemma bessel (c : Continuous g) : ∑ a ∈ range 49, av (fun w => SH a w*g w)^2 ≤ av fun w => g w^2 := by
  obtain ⟨x,e⟩ : ∃ x : ℕ → ℝ, ∀ a, av (fun w => SH a w*g w) = x a := ⟨_, fun _ => rfl⟩
  have := av_nn (f := fun w => (∑ a ∈ range 49, x a*SH a w)*(∑ a ∈ range 49, x a*SH a w)-2*((∑ a ∈ range 49, x a*SH a w)*g w)+g w^2) fun w => by linarith [sq_nonneg (∑ a ∈ range 49, x a*SH a w-g w)]
  --> this : 0 ≤ av fun w => (∑ a ∈ range 49, x a * SH a w) * ∑ a ∈ range 49, x a * SH a w - 2 * ((∑ a ∈ range 49, x a * SH a w) * g w) + g w ^ 2
  simp only [Finset.sum_mul_sum] at this
  --> this : 0 ≤ av fun w => ∑ i ∈ range 49, ∑ j ∈ range 49, x i * SH i w * (x j * SH j w) - … + g w ^ 2
  simp only [Finset.sum_mul, mul_assoc, mul_left_comm (SH _ _) (x _)] at this; alin at this
  --> this : 0 ≤ (∑ x_1 ∈ range 49, ∑ x_2 ∈ range 49, x x_1 * (x x_2 * av fun x => SH x_1 x * SH x_2 x) - 2 * ∑ x_1 ∈ range 49, x x_1 * av fun x => SH x_1 x * g x) + av fun x => g x ^ 2
  rw [scongr fun a h => scongr fun b k => by rw [SH_orth (mr h) (mr k)]] at this
  --> this : 0 ≤ (∑ i ∈ range 49, ∑ i_1 ∈ range 49, x i * (x i_1 * if i = i_1 then 1 else 0) - …) + av fun x => g x ^ 2
  simp +contextual only [e, mul_ite, mul_zero, mul_one, Finset.sum_ite_eq, if_true, sq] at this ⊢; /-> this : 0 ≤ ∑ x_1 ∈ range 49, x x_1 * x x_1 - 2 * ∑ x_1 ∈ range 49, x x_1 * x x_1 + av fun x => g x * g x  ⊢ ∑ x_1 ∈ range 49, x x_1 * x x_1 ≤ av fun w => g w * g w -/ linarith
lemma int_sp (G) [OK G] (d : Dec F) (R) : ∫ x, sp G R x*F x = I1 fun r => r^2*G.ev (r^2)*sa F R r := by
  rw [polarR (Dec.int (by dec)) R]; refine I1_congr fun r _ => ?_
  --> r : ℝ;  x✝ : 0 < r
  --> ⊢ (r ^ 2 * av fun w => sp G R (r • w + R) * F (r • w + R)) = r ^ 2 * G.ev (r ^ 2) * sa F R r
  rw [sa, ← av_mul, ← av_mul]; /-> ⊢ (av fun x => r ^ 2 * (sp G R (r • x + R) * F (r • x + R))) = av fun x => r ^ 2 * G.ev (r ^ 2) * F (r • x + R) -/ exact av_congr fun w h => by simp [sp,n2_smul,h,mul_assoc]
lemma ip_rf (X) [ROK X] (d : Dec F) (a R) : ip (rf a X R) F = I1 fun r => r^(deg a+2)*X.ev (r^2)*wa (SH a) F R r := by
  rw [ip, polarR (Dec.int (by dec)) R]; refine I1_congr fun r _ => ?_
  --> r : ℝ;  x✝ : 0 < r
  --> ⊢ (r ^ 2 * av fun w => rf a X R (r • w + R) * F (r • w + R)) = r ^ (deg a + 2) * X.ev (r ^ 2) * wa (SH a) F R r
  rw [wa, ← av_mul, ← av_mul]; /-> ⊢ (av fun x => r ^ 2 * (rf a X R (r • x + R) * F (r • x + R))) = av fun x => r ^ (deg a + 2) * X.ev (r ^ 2) * (SH a x * F (r • x + R)) -/ exact av_congr fun w h => by simp [rf,n2_smul,h,SH_hom]; /-> w : Space;  h : n2 w = 1  ⊢ r ^ 2 * (r ^ deg a * SH a w * X.ev (r ^ 2) * F (r • w + R)) = r ^ (deg a + 2) * X.ev (r ^ 2) * (SH a w * F (r • w + R)) -/ ring
lemma rf_up' (G) [OK G] (a R) : rf a (G.up 0) R = sf a G R := funext (rf_up G a R)
def Hd (R : Space) (φ : Space → ℝ) := ∫ x, (n2 (x-R))⁻¹*φ x^2
lemma sing_int0 : Integrable fun x : Space => (‖x‖^2)⁻¹*exp (-1*‖x‖) := by
  refine (integrable_fun_norm_addHaar volume (f := fun r => (r^2)⁻¹*exp (-1*r))).2 ((exp_neg_integrableOn_Ioi 0 one_pos).congr_fun (fun r (h : 0 < r) => ?_) measurableSet_Ioi)
  --> r : ℝ;  h : 0 < r
  --> ⊢ (fun x => rexp (-1 * x)) r = r ^ (Module.finrank ℝ Space - 1) • ((r ^ 2)⁻¹ * rexp (-1 * r))
  simp [h.ne']
lemma sing_int (d : Dec F) (R) : Integrable fun x => (n2 (x-R))⁻¹*F x := by
  obtain ⟨C,_,e⟩ := (d.shift' R).b (-1)
  --> C : ℝ;  left✝ : 0 ≤ C;  e : ∀ (x : Space), |F (x + R)| ≤ C * rexp (-1 * ‖x‖)
  have := d.c
  --> this : Continuous F
  refine ((sing_int0.comp_sub_right R).const_mul C).mono' (Measurable.aestronglyMeasurable (by fun_prop)) (.of_forall fun x => ?_)
  --> x : Space  ⊢ ‖(n2 (x - R))⁻¹ * F x‖ ≤ C * ((‖x - R‖ ^ 2)⁻¹ * rexp (-1 * ‖x - R‖))
  have := e (x-R); rw [sub_add_cancel] at this
  --> this : |F x| ≤ C * rexp (-1 * ‖x - R‖)
  grw [n2_eq, norm_eq_abs, abs_mul, this]; /-> ⊢ |(‖x - R‖ ^ 2)⁻¹| * (C * rexp (-1 * ‖x - R‖)) ≤ C * ((‖x - R‖ ^ 2)⁻¹ * rexp (-1 * ‖x - R‖)) -/ simp [mul_left_comm]
lemma Hd_eq (d : Dec φ) (R) : Hd R φ = I1 fun r => sa (fun x => φ x^2) R r := by
  rw [Hd, polarR (sing_int d.sq R) R]; refine I1_congr fun r p => ?_
  --> r : ℝ;  p : 0 < r
  --> ⊢ (r ^ 2 * av fun w => (n2 (r • w + R - R))⁻¹ * φ (r • w + R) ^ 2) = sa (fun x => φ x ^ 2) R r
  rw [sa, ← av_mul]; /-> ⊢ (av fun x => r ^ 2 * ((n2 (r • x + R - R))⁻¹ * φ (r • x + R) ^ 2)) = av fun w => φ (r • w + R) ^ 2 -/ exact av_congr fun w h => by simp [n2_smul,h,p.ne']
lemma Hd_bes (d : Dec φ) (R) : ∑ a ∈ range 49, I1 (fun r => wa (SH a) φ R r^2) ≤ Hd R φ := by
  have := fun a => wa_d (SH_c a) d R; have := d.c
  --> this✝ : ∀ (a : ℕ), Dec fun r => wa (SH a) φ R r;  this : Continuous φ
  rw [Hd_eq d, ← I1_sum (by dec)]; /-> ⊢ (I1 fun x => ∑ j ∈ range 49, wa (SH j) φ R x ^ 2) ≤ I1 fun r => sa (fun x => φ x ^ 2) R r -/ exact I1_mono (by dec) (sa_d d.sq R) fun r _ => bessel (by fun_prop)
lemma dr_le (φ R r w) (h : n2 w = 1) : dr φ R r w^2 ≤ ∑ i, pd i φ (r • w+R)*pd i φ (r • w+R) := by
  grw [dr, Finset.sum_mul_sq_le_sq_mul_sq, Fin.sum_univ_three (fun i => w i^2), ← n2, h]; /-> ⊢ 1 * ∑ i, pd i φ (r • w + R) ^ 2 ≤ ∑ i, pd i φ (r • w + R) * pd i φ (r • w + R) -/ simp [sq]
lemma hardy (h : D1 φ) (R) {κ} (k : 0 ≤ κ) : Hd R φ ≤ 8*Af κ φ φ := by
  have c := h.c; have c' := h.d.c; have d := sa_d h.d.sq R; have d' := sa_d (Ad_d h h κ) R
  --> c : ContDiff ℝ 1 φ;  c' : Continuous φ;  d : Dec fun r => sa (fun x => φ x ^ 2) R r
  --> d' : Dec fun r => sa (fun x => Ad κ φ φ x) R r
  have D : Dec fun r : ℝ => av fun w => 2*(dr φ R r w*φ (r • w+R)) := by
    simp only [dr,Finset.sum_mul,mul_assoc]; alin
    --> ⊢ Dec fun r => 2 * ∑ j, av fun x => x.ofLp j * (pd j φ (r • x + R) * φ (r • x + R))
    exact .mull (.const _) (Dec.sum fun i => wa_d (g := fun w => w i) (by fun_prop) ((h.p i).mulr h.d.gro) R)
  have z := I1_der (f := fun r => r*sa (fun x => φ x^2) R r) (g := fun r => 1*sa (fun x => φ x^2) R r+r*av fun w => 2*(dr φ R r w*φ (r • w+R))) (by dec)
    (fun r => (hasDerivAt_id' r).mul (av_der (F := fun r w => φ (r • w+R)^2) (G := fun r w => 2*(dr φ R r w*φ (r • w+R))) (by intro; fun_prop) (by unfold dr; fun_prop) (fun r w => ((dr_ok h R r w).pow 2).congr_deriv (by simp; ring)) r)) (by dec) (by simp)
  --> z : (I1 fun r => 1 * sa (fun x => φ x ^ 2) R r + r * av fun w => 2 * (dr φ R r w * φ (r • w + R))) = 0
  rw [Hd_eq h.d, Af, polarR (Ad_d h h κ).int R, ← add_zero (8*_), ← mul_zero 2, ← z]
  --> ⊢ (I1 fun r => sa (fun x => φ x ^ 2) R r) ≤ (8 * I1 fun r => r ^ 2 * av fun w => Ad κ φ φ (r • w + R)) + 2 * I1 fun r => 1 * sa (fun x => φ x ^ 2) R r + r * av fun w => 2 * (dr φ R r w * φ (r • w + R))
  simp (disch := dec) only [← sa.eq_1 (fun x => Ad κ φ φ x), ← I1_mul, ← I1_add]
  --> ⊢ … ≤ I1 fun x => 8 * (x ^ 2 * sa (fun x => Ad κ φ φ x) R x) + 2 * (1 * sa (fun x => φ x ^ 2) R x + x * av fun w => 2 * (dr φ R x w * φ (x • w + R)))
  refine I1_mono d (by dec) fun r _ => ?_
  --> r : ℝ;  x✝ : 0 < r
  --> ⊢ sa (fun x => φ x ^ 2) R r ≤ 8 * (r ^ 2 * sa (fun x => Ad κ φ φ x) R r) + 2 * (1 * sa (fun x => φ x ^ 2) R r + r * av fun w => 2 * (dr φ R r w * φ (r • w + R)))
  simp only [sa, ← av_mul]
  --> ⊢ (av fun w => φ (r • w + R) ^ 2) ≤ (av fun x => 8 * (r ^ 2 * Ad κ φ φ (r • x + R))) + 2 * ((av fun x => 1 * φ (r • x + R) ^ 2) + av fun x => r * (2 * (dr φ R r x * φ (r • x + R))))
  have cd : Continuous (dr φ R r) := by unfold dr; /-> ⊢ Continuous fun w => ∑ i, w.ofLp i * pd i φ (r • w + R) -/ fun_prop
  have ca : Continuous (Ad κ φ φ) := by unfold Ad; /-> ⊢ Continuous fun x => (∑ i, pd i φ x * pd i φ x) / 2 + κ * (φ x * φ x) -/ fun_prop
  simp (disch := fun_prop) only [← av_add, ← av_mul]
  --> ⊢ (av fun w => φ (r • w + R) ^ 2) ≤ av fun x => 8 * (r ^ 2 * Ad κ φ φ (r • x + R)) + 2 * (1 * φ (r • x + R) ^ 2 + …)
  refine av_mono ?_ ?_ fun w e => ?_
  --> ⊢ Continuous fun w => φ (r • w + R) ^ 2
  · fun_prop
  --> ⊢ Continuous …
  · fun_prop
  --> w : Space;  e : n2 w = 1
  --> ⊢ φ (r • w + R) ^ 2 ≤ 8 * (r ^ 2 * Ad κ φ φ (r • w + R)) + 2 * (1 * φ (r • w + R) ^ 2 + r * (2 * (dr φ R r w * φ (r • w + R))))
  unfold Ad; /-> ⊢ φ (r • w + R) ^ 2 ≤ 8 * (r ^ 2 * ((∑ i, pd i φ (r • w + R) * pd i φ (r • w + R)) / 2 + κ * (φ (r • w + R) * φ (r • w + R)))) + … -/ linear_combination 4*r^2*dr_le φ R r w e+sq_nonneg (φ (r • w+R)+2*r*dr φ R r w)+8*(r*φ (r • w+R))^2*k
structure Fam where
  K : ℕ
  n : ℕ → ℕ
  w : ℕ → ℕ → ℝ
  (X Y : ℕ → ℕ → RS)
def Fam.hs (F : Fam) (l : ℕ) := ∑ k ∈ range F.K, ∑ i ∈ range (F.n k), ∑ m ∈ range F.K, ∑ j ∈ range (F.n m), F.w k i*F.w m j*
  (rip (l+2) (F.X k i) (F.X m j)*rip (l+2) (F.Y k i) (F.Y m j)+rip (l+2) (F.X k i) (F.Y m j)*rip (l+2) (F.Y k i) (F.X m j))
def Fam.q (F : Fam) (a R φ) := ∑ k ∈ range F.K, ∑ i ∈ range (F.n k), F.w k i*(ip (rf a (F.X k i) R) φ*ip (rf a (F.Y k i) R) φ)
lemma fam_ok (F : ℕ → Fam) [∀ l k i, ROK ((F l).X k i)] [∀ l k i, ROK ((F l).Y k i)] {τ} (t : 0 ≤ τ) (h : ∀ l < 7, (F l).hs l ≤ 2*τ^2) (d : Dec φ) (R) :
    ∑ a ∈ range 49, (F (deg a)).q a R φ ≤ τ*Hd R φ := by
  grw [← Hd_bes d R, Finset.mul_sum]; refine Finset.sum_le_sum fun a _ => ?_
  --> a : ℕ;  x✝ : a ∈ range 49  ⊢ (F (deg a)).q a R φ ≤ τ * I1 fun r => wa (SH a) φ R r ^ 2
  have h := h _ (deg_lt a)
  --> h : (F (deg a)).hs (deg a) ≤ 2 * τ ^ 2
  let m (X : RS) [ROK X] : DS ℝ := ⟨fun r => r^(deg a+2)*X.ev (r^2), show Dec _ by dec⟩
  have e (X Y : RS) [ROK X] [ROK Y] : IF.f (m X) (m Y) = rip (deg a+2) X Y := by rw [rip_eq]; /-> ⊢ IF.f (m X) (m Y) = I1 fun r => (r ^ 2) ^ (deg a + 2) * (X.ev (r ^ 2) * Y.ev (r ^ 2)) -/ exact I1_congr fun r _ => by simp only [m]; /-> r : ℝ;  x✝ : 0 < r  ⊢ r ^ (deg a + 2) * X.ev (r ^ 2) * (r ^ (deg a + 2) * Y.ev (r ^ 2)) = … -/ ring
  have := IF.hs (fun _ => I1_nn fun _ => mul_self_nonneg _) ((range (F (deg a)).K).sigma fun k => range ((F (deg a)).n k)) (fun i => (F (deg a)).w i.1 i.2)
    (fun i => m ((F (deg a)).X i.1 i.2)) (fun i => m ((F (deg a)).Y i.1 i.2)) t (by simp only [e, Finset.sum_sigma]; exact h) ⟨_, wa_d (SH_c a) d R⟩
  --> this : ∑ i ∈ (range (F (deg a)).K).sigma fun k => range ((F (deg a)).n k), (F (deg a)).w i.fst i.snd * (IF.f (m ((F (deg a)).X i.fst i.snd)) ⟨fun r => wa (SH a) φ R r, ⋯⟩ * IF.f (m ((F (deg a)).Y i.fst i.snd)) ⟨fun r => wa (SH a) φ R r, ⋯⟩) ≤ τ * IF.f ⟨fun r => wa (SH a) φ R r, ⋯⟩ ⟨fun r => wa (SH a) φ R r, ⋯⟩
  simp only [Finset.sum_sigma] at this
  --> this : ∑ x ∈ range (F (deg a)).K, ∑ x_1 ∈ range ((F (deg a)).n x), (F (deg a)).w x x_1 * (IF.f (m ((F (deg a)).X x x_1)) ⟨fun r => wa (SH a) φ R r, ⋯⟩ * IF.f (m ((F (deg a)).Y x x_1)) ⟨fun r => wa (SH a) φ R r, ⋯⟩) ≤ …
  simp only [Fam.q, ip_rf _ d, sq (wa _ _ _ _)]; /-> ⊢ ∑ x ∈ range (F (deg a)).K, ∑ x_1 ∈ range ((F (deg a)).n x), (F (deg a)).w x x_1 * ((I1 fun r => r ^ (deg a + 2) * ((F (deg a)).X x x_1).ev (r ^ 2) * wa (SH a) φ R r) * I1 fun r => r ^ (deg a + 2) * ((F (deg a)).Y x x_1).ev (r ^ 2) * wa (SH a) φ R r) ≤ τ * I1 fun r => wa (SH a) φ R r * wa (SH a) φ R r -/ exact this
lemma expand (G) [OK G] (H : ℕ → GS) [∀ a, OK (H a)] (d : Dec φ) (R) : ∫ x, sp G R x*(φ x-∑ a ∈ range 49, sf a (H a) R x)^2 =
    (∫ x, sp G R x*φ x^2) + ∑ a ∈ range 49, (gip (deg a) (G.mul (H a)) (H a) - 2*ip (sf a (G.mul (H a)) R) φ) := by
  rw [icongr (g := fun x => sp G R x*φ x^2 + ∑ a ∈ range 49, (∑ b ∈ range 49, sf a (G.mul (H a)) R x*sf b (H b) R x - 2*(sf a (G.mul (H a)) R x*φ x)))]
  --> ⊢ ∫ (x : Space), sp G R x * φ x ^ 2 + ∑ a ∈ range 49, (∑ b ∈ range 49, sf a (G.mul (H a)) R x * sf b (H b) R x - 2 * (sf a (G.mul (H a)) R x * φ x)) ∂volume = …
  · ilin; congr 1; refine scongr fun a h => ?_
    --> a : ℕ;  h : a ∈ range 49
    --> ⊢ (∑ i ∈ range 49, ∫ (x : Space), sf a (G.mul (H a)) R x * sf i (H i) R x) - 2 * ∫ (a_1 : Space), sf a (G.mul (H a)) R a_1 * φ a_1 = gip (deg a) (G.mul (H a)) (H a) - 2 * ip (sf a (G.mul (H a)) R) φ
    rw [scongr fun b k => (ip.eq_1 ..).symm.trans (ip_sf (mr h) (mr k) _ _ R), Finset.sum_ite_eq, if_pos h, ip]
  --> ⊢ ∀ (x : Space), … = sp G R x * φ x ^ 2 + ∑ a ∈ range 49, (∑ b ∈ range 49, sf a (G.mul (H a)) R x * sf b (H b) R x - 2 * (sf a (G.mul (H a)) R x * φ x))
  · intro x
    --> x : Space
    have (a : ℕ) : sf a (G.mul (H a)) R x = sp G R x*sf a (H a) R x := by simp [sf,sp,mul_left_comm]
    simp only [this, Finset.sum_sub_distrib, ← Finset.mul_sum, ← Finset.sum_mul]; /-> ⊢ … = sp G R x * φ x ^ 2 + ((sp G R x * ∑ a ∈ range 49, sf a (H a) R x) * ∑ a ∈ range 49, sf a (H a) R x - 2 * ((sp G R x * ∑ a ∈ range 49, sf a (H a) R x) * φ x)) -/ ring
lemma shell (h : D1 φ) (R) {r u b κ : ℝ} (b0 : 0 ≤ b) (H : r^2*u ≤ b*(28+κ*r^2)) : r^2*u*sa (fun x => φ x^2) R r +
    ∑ a ∈ range 49, (b*(r^2*cf' φ R a r^2/2+(deg a*(deg a+1)/2+κ*r^2)*wa (SH a) φ R r^2) - r^2*u*wa (SH a) φ R r^2) ≤ r^2*b*sa (fun x => Ad κ φ φ x) R r := by
  have c := h.c; have c' := h.d.c
  --> c : ContDiff ℝ 1 φ;  c' : Continuous φ
  have cd : Continuous (dr φ R r) := by unfold dr; fun_prop
  obtain ⟨ρ,p,e,l⟩ := sph (f := fun w => φ (r • w+R)) (by fun_prop)
  --> ρ : ℝ;  p : 0 ≤ ρ
  --> e : (av fun x => φ (r • x + R) ^ 2) = ∑ a ∈ range 49, (av fun x => SH a x * φ (r • x + R)) ^ 2 + ρ
  --> l : ∑ a ∈ range 49, ↑(deg a) * (↑(deg a) + 1) * (av fun x => SH a x * φ (r • x + R)) ^ 2 + 56 * ρ ≤ En (fun w => φ (r • w + R)) fun w => φ (r • w + R)
  have B := bessel cd
  --> B : ∑ a ∈ range 49, (av fun w => SH a w * dr φ R r w) ^ 2 ≤ av fun w => dr φ R r w ^ 2
  have P (i w) : pd i (fun w => φ (r • w+R)) w = r*pd i φ (r • w+R) := by
    have : HasFDerivAt (fun w => φ (r • w+R)) _ w := (cdd c).hasFDerivAt.comp w (((hasFDerivAt_id (𝕜 := ℝ) w).const_smul r).add_const R)
    --> this : HasFDerivAt (fun w => φ (r • w + R)) (fderiv ℝ φ (r • w + R) ∘SL (r • ContinuousLinearMap.id ℝ Space)) w
    simp [pd, this.fderiv]
  have E : En (fun w => φ (r • w+R)) (fun w => φ (r • w+R)) = av fun w => r^2*(2*Ad κ φ φ (r • w+R)-2*κ*φ (r • w+R)^2-dr φ R r w^2) :=
    av_congr fun w _ => by simp only [rd,P,Ad,dr,Fin.sum_univ_three]; /-> w : Space;  x✝ : n2 w = 1  ⊢ (long) -/ ring
  have ca : Continuous fun w : Space => Ad κ φ φ (r • w+R) := by unfold Ad; /-> ⊢ Continuous fun w => (∑ i, pd i φ (r • w + R) * pd i φ (r • w + R)) / 2 + κ * (φ (r • w + R) * φ (r • w + R)) -/ fun_prop
  alin at E
  --> E : … = r ^ 2 * (((2 * av fun x => Ad κ φ φ (r • x + R)) - 2 * κ * av fun x => φ (r • x + R) ^ 2) - av fun x => dr φ R r x ^ 2)
  rw [scongr (g := fun a => (b*r^2/2)*cf' φ R a r^2+(b/2)*(deg a*(deg a+1)*wa (SH a) φ R r^2)+(b*κ-u)*r^2*wa (SH a) φ R r^2) fun _ _ => by ring]
  --> ⊢ … + ∑ i ∈ range 49, (b * r ^ 2 / 2 * cf' φ R i r ^ 2 + b / 2 * (↑(deg i) * (↑(deg i) + 1) * wa (SH i) φ R r ^ 2) + (b * κ - u) * r ^ 2 * wa (SH i) φ R r ^ 2) ≤ …
  simp only [Finset.sum_add_distrib, ← Finset.mul_sum, sa, wa, cf']
  --> ⊢ (r ^ 2 * u * av fun w => φ (r • w + R) ^ 2) + (b * r ^ 2 / 2 * ∑ i ∈ range 49, (av fun w => SH i w * dr φ R r w) ^ 2 + b / 2 * ∑ i ∈ range 49, ↑(deg i) * (↑(deg i) + 1) * (av fun w => SH i w * φ (r • w + R)) ^ 2 + (b * κ - u) * r ^ 2 * ∑ i ∈ range 49, (av fun w => SH i w * φ (r • w + R)) ^ 2) ≤ r ^ 2 * b * av fun w => Ad κ φ φ (r • w + R)
  linear_combination (b*r^2/2)*B+(b/2)*l+(b/2)*E+ρ*H-(b*κ-u)*r^2*e
lemma sf_lc (a n c) (P : ℕ → GS) [∀ k, OK (P k)] (R x) : sf a (.lc n c P) R x = ∑ k ∈ range n, c k*sf a (P k) R x := by
  simp [sf,sp,Finset.mul_sum,mul_left_comm]
lemma lc_q (G) [OK G] (a n c) (P : ℕ → GS) [∀ k, OK (P k)] (d : Dec φ) (R) : gip (deg a) (G.mul (.lc n c P)) (.lc n c P) - 2*ip (sf a (G.mul (.lc n c P)) R) φ =
    qf n (fun i j => gip (deg a) (G.mul (P i)) (P j)) c - 2*∑ k ∈ range n, c k*ip (sf a (G.mul (P k)) R) φ := by
  have mc (f c) : I1 f * c = I1 fun r => c * f r := by rw [I1_mul, mul_comm]
  congr 1
  --> ⊢ gip (deg a) (G.mul (GS.lc n c P)) (GS.lc n c P) = qf n (fun i j => gip (deg a) (G.mul (P i)) (P j)) c
  · simp (disch := dec) only [qf, gip_eq, mc, ← I1_mul, ← I1_sum]
    --> ⊢ (I1 fun r => (r ^ 2) ^ (deg a + 1) * ((G.mul (GS.lc n c P)).ev (r ^ 2) * (GS.lc n c P).ev (r ^ 2))) = I1 fun x => ∑ j ∈ range n, ∑ j_1 ∈ range n, c j_1 * (c j * ((x ^ 2) ^ (deg a + 1) * ((G.mul (P j)).ev (x ^ 2) * (P j_1).ev (x ^ 2))))
    refine I1_congr fun r _ => ?_
    --> r : ℝ;  x✝ : 0 < r
    --> ⊢ … = ∑ j ∈ range n, ∑ j_1 ∈ range n, c j_1 * (c j * ((r ^ 2) ^ (deg a + 1) * ((G.mul (P j)).ev (r ^ 2) * (P j_1).ev (r ^ 2))))
    simp only [ev_mul, ev_sum, ev_smul, mul_assoc, Finset.sum_mul_sum]; simp only [Finset.mul_sum]
    --> ⊢ ∑ x ∈ range n, ∑ i ∈ range n, (r ^ 2) ^ (deg a + 1) * (G.ev (r ^ 2) * (c x * ((P x).ev (r ^ 2) * (c i * (P i).ev (r ^ 2))))) = ∑ x ∈ range n, ∑ x_1 ∈ range n, c x_1 * (c x * ((r ^ 2) ^ (deg a + 1) * (G.ev (r ^ 2) * ((P x).ev (r ^ 2) * (P x_1).ev (r ^ 2)))))
    exact scongr fun _ _ => scongr fun _ _ => by ring
  --> ⊢ 2 * ip (sf a (G.mul (GS.lc n c P)) R) φ = 2 * ∑ k ∈ range n, c k * ip (sf a (G.mul (P k)) R) φ
  · congr 1; simp (disch := dec) only [ip, ← integral_const_mul, ← isum]
    --> ⊢ ∫ (x : Space), sf a (G.mul (GS.lc n c P)) R x * φ x = ∫ (x : Space), ∑ i ∈ range n, c i * (sf a (G.mul (P i)) R x * φ x)
    refine icongr fun x => ?_
    --> x : Space
    --> ⊢ sf a (G.mul (GS.lc n c P)) R x * φ x = ∑ i ∈ range n, c i * (sf a (G.mul (P i)) R x * φ x)
    simp only [sf, sp, ev_mul, ev_sum, ev_smul, Finset.mul_sum, Finset.sum_mul]; /-> ⊢ ∑ i ∈ range n, SH a (x - R) * (G.ev (n2 (x - R)) * (c i * (P i).ev (n2 (x - R)))) * φ x = ∑ x_1 ∈ range n, c x_1 * (SH a (x - R) * (G.ev (n2 (x - R)) * (P x_1).ev (n2 (x - R))) * φ x) -/ exact scongr fun _ _ => by ring
lemma psd_ge {n} {M : ℕ → ℕ → ℝ} (h : psd n fun i j => M i j-if i = j then 1 else 0) (x) : ∑ i ∈ range n, x i^2 ≤ qf n M x := by
  simpa +contextual [qf, mul_sub, sub_mul, sq, -Finset.mem_range] using h x
lemma psd_le {n} {M : ℕ → ℕ → ℝ} (h : psd n fun i j => (if i = j then 1 else 0)-M i j) (x) : qf n M x ≤ ∑ i ∈ range n, x i^2 := by
  simpa +contextual [qf, mul_sub, sub_mul, sq, -Finset.mem_range] using h x
def mkCr (C : Cr) (n : ℕ → ℕ) (P : ℕ → ℕ → GS) (Q : ℕ → ℕ → ℕ → ℝ) (l : ℕ) : Cr := {C with l := l, n := n l, P := P l, Q := Q l}
def Cr.High (C : Cr) := C.ν ≤ 1 ∧ ∀ j < C.N, C.u j ≤ C.bl j*(28+C.κ*C.r j^2)
lemma Cr.high {C : Cr} [OK C.U] [OK C.b] (H : C.Good) (S : C.Sg) (K : C.High) {r : ℝ} (p : 0 < r) : r^2*C.U.ev (r^2) ≤ C.b.ev (r^2)*(28+C.κ*r^2) := by
  obtain ⟨κ,τ,ω,ν,R,b⟩ := S
  --> κ : 0 ≤ C.κ;  τ : 0 ≤ C.τ;  ω : 0 ≤ C.ω;  ν : 0 ≤ C.ν;  R : ∀ (j : ℕ), 0 < C.r j
  --> b : ∀ (r : ℝ), 0 ≤ C.b.ev (r ^ 2)
  have b := b r
  --> b : 0 ≤ C.b.ev (r ^ 2)
  have z : 0 ≤ C.b.ev (r^2)*(C.κ*r^2) := by positivity
  rcases cover C.r C.N r with k|k|⟨j,a,x,y⟩
  --> k : r < C.r 0
  · have y := pow_le_pow_left₀ p.le k.le 2
    --> y : r ^ 2 ≤ C.r 0 ^ 2
    have u : C.U.ev (r^2)*r^2 ≤ max 0 (gUp C.U 0 (C.r 0^2))*C.r 0^2 := by
      gcongr ?_ * ?_; exact le_max_of_le_right (gUp_ok _ (sq_nonneg r) y)
    obtain ⟨v,w⟩ := le_min_iff.1 H.2.1
    --> v : 2 * max 0 (gUp C.U 0 (C.r 0 ^ 2)) * C.r 0 ^ 2 ≤ C.τ
    --> w : 2 * max 0 (gUp C.U 0 (C.r 0 ^ 2)) * C.r 0 ^ 2 ≤ C.ν * gLo C.b 0 (C.r 0 ^ 2)
    grw [gLo_ok _ (sq_nonneg r) y, K.1] at w; /-> w : 2 * max 0 (gUp C.U 0 (C.r 0 ^ 2)) * C.r 0 ^ 2 ≤ 1 * C.b.ev (r ^ 2) -/ linarith
  --> k : C.r C.N ≤ r
  · have u := H.2.2.1.ok (pow_le_pow_left₀ (R _).le k 2)
    --> u : 0 ≤ ((GS.smul (min C.κ C.ν) C.b).add (GS.smul (-2) C.U)).ev (r ^ 2)
    simp only [ev_add, ev_smul] at u; grw [min_le_left] at u
    --> u : 0 ≤ C.κ * C.b.ev (r ^ 2) + -2 * C.U.ev (r ^ 2)
    linear_combination r^2/2*u+z/2+28*b
  --> j : ℕ;  a : j < C.N;  x : C.r j ≤ r;  y : r ≤ C.r (j + 1)
  · have x := pow_le_pow_left₀ (R j).le x 2; have y := pow_le_pow_left₀ p.le y 2
    --> x : C.r j ^ 2 ≤ r ^ 2;  y : r ^ 2 ≤ C.r (j + 1) ^ 2
    refine le_trans ?_ ((K.2 j a).trans ?_)
    --> ⊢ r ^ 2 * C.U.ev (r ^ 2) ≤ C.u j
    · rw [mul_comm, u]; gcongr ?_ * ?_; exact le_max_of_le_right (gUp_ok _ x y)
    --> ⊢ C.bl j * (28 + C.κ * C.r j ^ 2) ≤ C.b.ev (r ^ 2) * (28 + C.κ * r ^ 2)
    · gcongr ?_ * (_+_*?_); /-> ⊢ C.bl j ≤ C.b.ev (r ^ 2) -/ exact gLo_ok _ x y
lemma crude3 {C : Cr} {n P Q} [hU : OK C.U] [hb : OK C.b] [hP : ∀ l k, OK (P l k)] (H : ∀ l < 7, (mkCr C n P Q l).Good) (S : C.Sg) (K : C.High) (h : D1 φ) (R) :
    ∃ c : ℕ → ℕ → ℝ, ∫ x, sp C.U R x*(φ x-∑ a ∈ range 49, sf a (.lc (n (deg a)) (c a) (P (deg a))) R x)^2 ≤ (∫ x, sp C.b R x*Ad C.κ φ φ x) + C.τ*Hd R φ := by
  have S' (l) : (mkCr C n P Q l).Sg := ⟨S.1,S.2,S.3,S.4,S.5,S.6⟩
  have d1 := fun a => wa_d (SH_c a) h.d R; have d2 := cf'_d h R; have d3 := sa_d h.d.sq R; have d4 := sa_d (Ad_d h h C.κ) R
  --> d1 : ∀ (a : ℕ), Dec fun r => wa (SH a) φ R r;  d2 : ∀ (a : ℕ), Dec fun r => cf' φ R a r
  --> d3 : Dec fun r => sa (fun x => φ x ^ 2) R r;  d4 : Dec fun r => sa (fun x => Ad C.κ φ φ x) R r
  choose c e using fun a => @Cr.crude (mkCr C n P Q (deg a)) hU hb (H _ (deg_lt a)) (S' _) (hP _) _ _ (cf_der h R a) (d1 a) (d2 a)
  --> c : ℕ → ℕ → ℝ
  use c
  --> ⊢ ∫ (x : Space), sp C.U R x * (φ x - ∑ a ∈ range 49, sf a (GS.lc (n (deg a)) (c a) (P (deg a))) R x) ^ 2 ≤ (∫ (x : Space), sp C.b R x * Ad C.κ φ φ x) + C.τ * Hd R φ
  have k := fun a b => I1_mono a b fun r p => shell h R (u := C.U.ev (r^2)) (κ := C.κ) (S.b r) (@Cr.high (mkCr C n P Q 0) hU hb (H 0 (by omega)) (S' _) K r p)
  have k := k (by dec) (by dec)
  --> k : (I1 fun r => r ^ 2 * C.U.ev (r ^ 2) * sa (fun x => φ x ^ 2) R r + ∑ a ∈ range 49, (C.b.ev (r ^ 2) * (r ^ 2 * cf' φ R a r ^ 2 / 2 + (↑(deg a) * (↑(deg a) + 1) / 2 + C.κ * r ^ 2) * wa (SH a) φ R r ^ 2) - r ^ 2 * C.U.ev (r ^ 2) * wa (SH a) φ R r ^ 2)) ≤ I1 fun r => r ^ 2 * C.b.ev (r ^ 2) * sa (fun x => Ad C.κ φ φ x) R r
  rlin at k
  --> k : (I1 fun x => x ^ 2 * C.U.ev (x ^ 2) * sa (fun x => φ x ^ 2) R x) + ∑ x ∈ range 49, ((I1 fun x_1 => C.b.ev (x_1 ^ 2) * (x_1 ^ 2 * cf' φ R x x_1 ^ 2 / 2 + (↑(deg x) * (↑(deg x) + 1) / 2 + C.κ * x_1 ^ 2) * wa (SH x) φ R x_1 ^ 2)) - I1 fun x_1 => x_1 ^ 2 * C.U.ev (x_1 ^ 2) * wa (SH x) φ R x_1 ^ 2) ≤ …
  have e := Finset.sum_le_sum (s := range 49) fun a _ => e a
  have t := mul_le_mul_of_nonneg_left (Hd_bes h.d R) S.τ
  --> t : (C.τ * ∑ a ∈ range 49, I1 fun r => wa (SH a) φ R r ^ 2) ≤ C.τ * Hd R φ
  rw [expand _ _ h.d, int_sp _ h.d.sq, int_sp _ (Ad_d h h _)]
  --> ⊢ (I1 fun r => r ^ 2 * C.U.ev (r ^ 2) * sa (fun x => φ x ^ 2) R r) + ∑ a ∈ range 49, (gip (deg a) (C.U.mul …) (GS.lc (n (deg a)) (c a) (P (deg a))) - 2 * ip (sf a (C.U.mul (GS.lc (n (deg a)) (c a) (P (deg a)))) R) φ) ≤ (I1 fun r => r ^ 2 * C.b.ev (r ^ 2) * sa (fun x => Ad C.κ φ φ x) R r) + C.τ * Hd R φ
  simp only [← rf_up', ip_rf _ h.d, ev_up, pow_zero, one_mul, mkCr, Finset.sum_add_distrib, Finset.sum_sub_distrib, ← Finset.mul_sum] at e k ⊢
  --> k : … + ((∑ x ∈ range 49, I1 …) - ∑ x ∈ range 49, …) ≤ …
  --> ⊢ … + (∑ x ∈ range 49, gip (deg x) (C.U.mul (GS.lc (n (deg x)) (c x) (P (deg x)))) (GS.lc (n (deg x)) (c x) (P (deg x))) - 2 * ∑ i ∈ range 49, I1 fun r => r ^ (deg i + 2) * (C.U.mul (GS.lc (n (deg i)) (c i) (P (deg i)))).ev (r ^ 2) * wa (SH i) φ R r) ≤ …
  linarith
lemma localU {C : Cr} {n P Q} [OK C.U] [OK C.b] [∀ l k, OK (P l k)] (H : ∀ l < 7, (mkCr C n P Q l).Good) (S : C.Sg) (K : C.High)
    (U V : GS) [OK U] [OK V] (P1 : ℕ → ℕ → GS) [∀ l k, OK (P1 l k)] (M : ℕ → ℕ → ℕ → ℝ) (hM : ∀ l k s, (P1 l k).ev s = ∑ j ∈ range (n l), M l k j*(P l j).ev s)
    (par : ∀ s ≥ 0, ∀ x y, U.ev s*(x+y)^2 ≤ V.ev s*x^2+C.U.ev s*y^2)
    (p : ∀ l < 7, (psd (n l) fun i j => gip l (U.mul (P l i)) (P l j)-if i = j then 1 else 0) ∧ psd (n l) fun i j => (if i = j then 1 else 0)-gip l (V.mul (P1 l i)) (P1 l j))
    (h : D1 φ) (k : D1 g) (R) :
    (∫ x, sp U R x*φ x^2) - ∑ a ∈ range 49, ∑ j ∈ range (n (deg a)), ip (sf a (U.mul (P (deg a) j)) R) φ^2 ≤
    (∫ x, sp V R x*g x^2) - ∑ a ∈ range 49, ∑ j ∈ range (n (deg a)), ip (sf a (V.mul (P1 (deg a) j)) R) g^2 + ((∫ x, sp C.b R x*Ad C.κ (φ-g) (φ-g) x) + C.τ*Hd R (φ-g)) := by
  obtain ⟨c,e⟩ := crude3 (φ := φ-g) H S K (h.sub k) R
  --> c : ℕ → ℕ → ℝ
  --> e : ∫ (x : Space), sp C.U R x * ((φ - g) x - ∑ a ∈ range 49, sf a (GS.lc (n (deg a)) (c a) (P (deg a))) R x) ^ 2 ≤ (∫ (x : Space), sp C.b R x * Ad C.κ (φ - g) (φ - g) x) + C.τ * Hd R (φ - g)
  obtain ⟨z,hz⟩ : ∃ z : ℕ → ℕ → ℝ, ∀ a j, ip (sf a (V.mul (P1 (deg a) j)) R) g = z a j := ⟨_, fun _ _ => rfl⟩
  obtain ⟨y,hy⟩ : ∃ y : ℕ → ℕ → ℝ, ∀ a j, y a j = c a j+∑ i ∈ range (n (deg a)), z a i*M (deg a) i j := ⟨_, fun _ _ => rfl⟩
  have d1 := h.d; have d2 := k.d
  --> d1 : Dec φ;  d2 : Dec g
  grw [← e]
  --> ⊢ … ≤ … + ∫ (x : Space), sp C.U R x * ((φ - g) x - ∑ a ∈ range 49, sf a (GS.lc (n (deg a)) (c a) (P (deg a))) R x) ^ 2
  trans ∫ x, sp U R x*(φ x-∑ a ∈ range 49, sf a (.lc (n (deg a)) (y a) (P (deg a))) R x)^2
  --> ⊢ … ≤ ∫ (x : Space), sp U R x * (φ x - ∑ a ∈ range 49, sf a (GS.lc (n (deg a)) (y a) (P (deg a))) R x) ^ 2
  · rw [expand _ _ h.d, sub_eq_add_neg, ← Finset.sum_neg_distrib]; gcongr 2 with a
    --> a : ℕ;  a✝ : a ∈ range 49
    --> ⊢ -… ≤ gip (deg a) (U.mul …) (GS.lc (n (deg a)) (y a) (P (deg a))) - 2 * ip (sf a (U.mul (GS.lc (n (deg a)) (y a) (P (deg a)))) R) φ
    grw [lc_q _ _ _ _ _ h.d, ← psd_ge (p _ (deg_lt a)).1, ← Finset.sum_neg_distrib, Finset.mul_sum, ← Finset.sum_sub_distrib]
    --> ⊢ ∑ x ∈ range (n (deg a)), -ip (sf a (U.mul (P (deg a) x)) R) φ ^ 2 ≤ ∑ x ∈ range (n (deg a)), (y a x ^ 2 - 2 * (y a x * ip (sf a (U.mul (P (deg a) x)) R) φ))
    gcongr 1 with j; /-> j : ℕ;  a✝ : j ∈ range (n (deg a))  ⊢ -ip (sf a (U.mul (P (deg a) j)) R) φ ^ 2 ≤ y a j ^ 2 - 2 * (y a j * ip (sf a (U.mul (P (deg a) j)) R) φ) -/ linarith [sq_nonneg (y a j-ip (sf a (U.mul (P (deg a) j)) R) φ)]
  --> ⊢ ∫ (x : Space), sp U R x * (φ x - ∑ a ∈ range 49, sf a (GS.lc (n (deg a)) (y a) (P (deg a))) R x) ^ 2 ≤ …
  refine le_trans ?_ (add_le_add (a := ∫ x, sp V R x*(g x-∑ a ∈ range 49, sf a (.lc (n (deg a)) (z a) (P1 (deg a))) R x)^2) ?_ le_rfl)
  --> ⊢ … ≤ (∫ (x : Space), sp V R x * (g x - ∑ a ∈ range 49, sf a (GS.lc (n (deg a)) (z a) (P1 (deg a))) R x) ^ 2) + …
  · simp only [Pi.sub_apply]; rw [← iadd (by dec) (by dec)]
    --> ⊢ … ≤ ∫ (x : Space), … + sp C.U R x * (φ x - g x - …) ^ 2
    refine integral_mono (Dec.int (by dec)) (Dec.int (by dec)) fun x => le_of_eq_of_le ?_ (par _ (n2_nn _) _ _)
    --> x : Space  ⊢ … = U.ev (n2 (x - R)) * (g x - … + …) ^ 2
    have (a : ℕ) : sf a (.lc (n (deg a)) (y a) (P (deg a))) R x = sf a (.lc (n (deg a)) (c a) (P (deg a))) R x+sf a (.lc (n (deg a)) (z a) (P1 (deg a))) R x := by
      simp only [sf, ← mul_add]; congr 1
      --> ⊢ sp … R x = sp … R x + sp … R x
      simp only [sp, ev_sum, ev_smul, hy, hM, add_mul, Finset.sum_add_distrib, Finset.mul_sum, Finset.sum_mul, mul_assoc]; /-> ⊢ ∑ x_1 ∈ range (n (deg a)), c a x_1 * (P (deg a) x_1).ev (n2 (x - R)) + ∑ x_1 ∈ range (n (deg a)), ∑ x_2 ∈ range (n (deg a)), z a x_2 * (M (deg a) x_2 x_1 * (P (deg a) x_1).ev (n2 (x - R))) = ∑ x_1 ∈ range (n (deg a)), c a x_1 * (P (deg a) x_1).ev (n2 (x - R)) + ∑ x_1 ∈ range (n (deg a)), ∑ i ∈ range (n (deg a)), z a x_1 * (M (deg a) x_1 i * (P (deg a) i).ev (n2 (x - R))) -/ rw [Finset.sum_comm]
    simp only [this, Finset.sum_add_distrib, sp]; /-> ⊢ U.ev (n2 (x - R)) * (φ x - (∑ x_1 ∈ range 49, sf x_1 (GS.lc (n (deg x_1)) (c x_1) (P (deg x_1))) R x + ∑ x_1 ∈ range 49, sf x_1 (GS.lc (n (deg x_1)) (z x_1) (P1 (deg x_1))) R x)) ^ 2 = U.ev (n2 (x - R)) * (g x - ∑ x_1 ∈ range 49, sf x_1 (GS.lc (n (deg x_1)) (z x_1) (P1 (deg x_1))) R x + (φ x - g x - ∑ x_1 ∈ range 49, sf x_1 (GS.lc (n (deg x_1)) (c x_1) (P (deg x_1))) R x)) ^ 2 -/ ring
  --> ⊢ ∫ (x : Space), sp V R x * (g x - ∑ a ∈ range 49, sf a (GS.lc (n (deg a)) (z a) (P1 (deg a))) R x) ^ 2 ≤ …
  · rw [expand _ _ k.d, sub_eq_add_neg, ← Finset.sum_neg_distrib]; gcongr 2 with a
    --> a : ℕ;  a✝ : a ∈ range 49
    --> ⊢ gip (deg a) (V.mul …) (GS.lc (n (deg a)) (z a) (P1 (deg a))) - 2 * ip (sf a (V.mul (GS.lc (n (deg a)) (z a) (P1 (deg a)))) R) g ≤ -…
    grw [lc_q _ _ _ _ _ k.d, psd_le (p _ (deg_lt a)).2]; simp only [hz, sq]; /-> ⊢ ∑ x ∈ range (n (deg a)), z a x * z a x - 2 * ∑ x ∈ range (n (deg a)), z a x * z a x ≤ -∑ x ∈ range (n (deg a)), z a x * z a x -/ linarith
end
end PartG

section PartH
noncomputable section
open MeasureTheory Real Numerics
open Finset (range)
open Function (update)
/-! Many-body operators. -/
abbrev Cf := Fin 242 → Space
abbrev O1 := DS Space
abbrev MB := DS Cf
instance : (volume : Measure Cf).IsAddHaarMeasure := Measure.pi.isAddHaarMeasure _
lemma upd_mp (i : Fin 242) : MeasurePreserving (fun p : Cf × Space => (update p.1 i p.2, p.1 i)) (volume.prod volume) (volume.prod volume) := by
  have e := volume_preserving_piFinSuccAbove (fun _ : Fin 242 => Space) i
  --> e : MeasurePreserving (⇑(MeasurableEquiv.piFinSuccAbove (fun x => Space) i)) volume volume
  have I := MeasurePreserving.id (volume : Measure Space)
  --> I : MeasurePreserving id volume volume
  convert (((e.symm _).comp Measure.measurePreserving_swap).prod I).comp (Measure.measurePreserving_swap.comp ((measurePreserving_prodAssoc _ _ _).comp (e.prod I))) using 1
  --> ⊢ … = Prod.map (⇑(MeasurableEquiv.piFinSuccAbove (fun x => Space) i).symm ∘ Prod.swap) id ∘ Prod.swap ∘ ⇑MeasurableEquiv.prodAssoc ∘ Prod.map (⇑(MeasurableEquiv.piFinSuccAbove (fun x => Space) i)) id
  ext1 p
  --> p : Cf × Space  ⊢ (update p.1 i p.2, p.1 i) = (… ∘ …) p
  exact Prod.ext (Fin.insertNth_removeNth i p.2 p.1).symm rfl
lemma slice (ρ : O1) (h : ip ρ ρ = 1) (i : Fin 242) {F G : Cf → ℝ} (I : Integrable F) (e : ∀ x, ρ.1 (x i)^2 * ∫ y, F (update x i y) = G x) : Integrable G ∧ ∫ x, G x = ∫ x, F x := by
  have a := I.mul_prod (DSd ρ).sq.int
  --> a : Integrable (fun z => F z.1 * ↑ρ z.2 ^ 2) (volume.prod volume)
  have b := (upd_mp i).integrable_comp_of_integrable a
  --> b : Integrable ((fun z => F z.1 * ↑ρ z.2 ^ 2) ∘ fun p => (update p.1 i p.2, p.1 i)) (volume.prod volume)
  have c := integral_map (upd_mp i).aemeasurable ((upd_mp i).map_eq.symm ▸ a.1)
  --> c : ∫ (y : (Fin 242 → Space) × Space), F y.1 * ↑ρ y.2 ^ 2 ∂Measure.map (fun p => (update p.1 i p.2, p.1 i)) (volume.prod volume) = ∫ (x : Cf × Space), F (update x.1 i x.2, x.1 i).1 * ↑ρ (update x.1 i x.2, x.1 i).2 ^ 2 ∂volume.prod volume
  rw [(upd_mp i).map_eq, integral_prod_mul F (fun x => ρ.1 x^2)] at c
  --> c : (∫ (x : Cf), F x ∂volume) * ∫ (y : Space), ↑ρ y ^ 2 ∂volume = …
  have c := c.trans (integral_prod _ b)
  --> c : … = ∫ (x : Cf) (y : Space), F (update (x, y).1 i (x, y).2, (x, y).1 i).1 * ↑ρ (update (x, y).1 i (x, y).2, (x, y).1 i).2 ^ 2
  have b := b.integral_prod_left
  --> b : Integrable (fun x => ∫ (y : Space), … (x, y)) volume
  have h : ∫ x, ρ.1 x^2 = 1 := by simpa only [sq, ip] using h
  simp only [Function.comp_def, mul_comm (F _), integral_const_mul, e, h, mul_one] at b c
  --> b : Integrable (fun x => G x) volume;  c : ∫ (x : Cf), F x ∂volume = ∫ (x : Cf), G x
  exact ⟨b,c.symm⟩
lemma ex_rho : ∃ ρ : O1, ip ρ ρ = 1 := by
  have p : 0 < ∫ x, ga 2 x := integral_exp_pos (dga two_pos).int
  refine ⟨⟨fun x => ga 1 x/√(∫ x, ga 2 x), (dga one_pos).div _⟩, ?_⟩
  --> ⊢ ip ↑⟨fun x => ga 1 x / √(∫ (x : Space), ga 2 x), ⋯⟩ ↑⟨fun x => ga 1 x / √(∫ (x : Space), ga 2 x), ⋯⟩ = 1
  simp only [ip, div_mul_div_comm, mul_self_sqrt p.le, integral_div]
  --> ⊢ (∫ (a : Space), ga 1 a * ga 1 a) / ∫ (x : Space), ga 2 x = 1
  rw [div_eq_one_iff_eq p.ne']; /-> ⊢ ∫ (a : Space), ga 1 a * ga 1 a = ∫ (x : Space), ga 2 x -/ exact icongr fun x => by simp only [ga, ← exp_add]; /-> x : Space  ⊢ rexp (-1 * n2 x + -1 * n2 x) = rexp (-2 * n2 x) -/ ring_nf
def rho : O1 := ex_rho.choose
lemma rho1 : ip rho rho = 1 := ex_rho.choose_spec
def sl (i : Fin 242) (ψ : Cf → ℝ) (x : Cf) (y : Space) := ψ (update x i y)
@[simp] lemma sl_upd (i ψ x y) : sl i ψ (update x i y) = sl i ψ x := by ext; /-> ⊢ sl i ψ (update x i y) x✝ = sl i ψ x x✝ -/ simp [sl]
lemma upd_n (x : Cf) (i y) : ‖y‖ ≤ ‖update x i y‖ := by simpa using norm_le_pi_norm (update x i y) i
lemma sl_d (i) (ψ : MB) (x) : Dec fun y => sl i ψ x y := (DSd ψ).comp _ (by fun_prop) 0 fun y => by simp [upd_n]
lemma Gro.at {f : Space → ℝ} (h : Gro f) (i : Fin 242) : Gro fun x : Cf => f (x i) := h.comp _ (by fun_prop) 1 0 fun x => by simp [norm_le_pi_norm]
def Gro2 (k : Space → Space → ℝ) := Gro fun p : Space × Space => k p.1 p.2
lemma Gro2.at {k} (h : Gro2 k) (i j : Fin 242) : Gro fun x : Cf => k (x i) (x j) := Gro.comp h (fun x : Cf => (x i, x j)) (by fun_prop) 1 0 fun x => by simp [norm_le_pi_norm]
lemma DSat (a : O1) (i) : Gro fun x : Cf => a.1 (x i) := (DSd a).gro.at i
macro_rules | `(tactic| dec0) => `(tactic| ap sl_d)
macro_rules | `(tactic| gro0) => `(tactic| ap DSat)
lemma K_d (i) (a b : O1) (ψ : MB) : Dec fun x : Cf => a.1 (x i)*ip b (sl i ψ x) := by
  have ca := (DSd a).c; have c := (DSd ψ).c
  --> ca : Continuous fun x => ↑a x;  c : Continuous fun x => ↑ψ x
  refine ⟨(DSat a i).c.mul ?_, fun k => ?_⟩
  --> ⊢ Continuous fun x => ip (↑b) (sl i (↑ψ) x)
  · obtain ⟨C,_,e⟩ := (DSd ψ).b 0
    --> C : ℝ;  left✝ : 0 ≤ C;  e : ∀ (x : Cf), |↑ψ x| ≤ C * rexp (0 * ‖x‖)
    refine continuous_of_dominated (fun x => (Dec.int (by dec)).1) (fun x => .of_forall fun y => ?_) ((DSd b).int.abs.mul_const C) (.of_forall fun y => continuous_const.mul (c.comp (by fun_prop)))
    --> x : Cf;  y : Space  ⊢ ‖↑b y * sl i (↑ψ) x y‖ ≤ |↑b y| * C
    grw [norm_eq_abs, abs_mul, sl, e]; /-> ⊢ |↑b y| * (C * rexp (0 * ‖update x i y‖)) ≤ |↑b y| * C -/ simp
  --> k : ℝ  ⊢ ∃ C, 0 ≤ C ∧ ∀ (x : Cf), |↑a (x i) * ip (↑b) (sl i (↑ψ) x)| ≤ C * rexp (k * ‖x‖)
  obtain ⟨C,_,e⟩ := (DSd ψ).bd k; obtain ⟨D,_,f⟩ := (DSd a).b (-|k|)
  --> C : ℝ;  left✝¹ : 0 ≤ C
  --> e : ∀ (x : Cf) (r b : ℝ), 0 ≤ r → r ≤ ‖x‖ + b → |↑ψ x| ≤ C * rexp (|k| * b) * rexp (k * r);  D : ℝ
  --> left✝ : 0 ≤ D;  f : ∀ (x : Space), |↑a x| ≤ D * rexp (-|k| * ‖x‖)
  refine ⟨D*C*∫ y, |b.1 y|, by positivity, fun x => ?_⟩
  --> x : Cf  ⊢ |↑a (x i) * ip (↑b) (sl i (↑ψ) x)| ≤ (D * C * ∫ (y : Space), |↑b y|) * rexp (k * ‖x‖)
  have : |ip b (sl i ψ x)| ≤ _ := norm_integral_le_of_norm_le (G := ℝ) ((DSd b).int.abs.mul_const (C*exp (|k| * ‖x i‖)*exp (k*‖x‖))) (.of_forall fun y => by
    --> y : Space  ⊢ ‖↑b y * sl i (↑ψ) x y‖ ≤ |↑b y| * (C * rexp (|k| * ‖x i‖) * rexp (k * ‖x‖))
    rw [norm_eq_abs, abs_mul]; gcongr 1
    --> ⊢ |sl i (↑ψ) x y| ≤ C * rexp (|k| * ‖x i‖) * rexp (k * ‖x‖)
    refine e _ _ _ (norm_nonneg _) ((pi_norm_le_iff_of_nonneg (by positivity)).2 fun j => ?_)
    --> j : Fin 242  ⊢ ‖x j‖ ≤ ‖update x i y‖ + ‖x i‖
    grw [← norm_le_pi_norm (update x i y) j]; /-> ⊢ ‖x j‖ ≤ ‖update x i y j‖ + ‖x i‖ -/ by_cases h : j = i <;> simp [h])
  --> this : |ip (↑b) (sl i (↑ψ) x)| ≤ ∫ (x_1 : Space), |↑b x_1| * (C * rexp (|k| * ‖x i‖) * rexp (k * ‖x‖))
  grw [abs_mul, f, this, integral_mul_const, neg_mul, exp_neg]; apply le_of_eq; /-> ⊢ D * (rexp (|k| * ‖x i‖))⁻¹ * ((∫ (a : Space), |↑b a|) * (C * rexp (|k| * ‖x i‖) * rexp (k * ‖x‖))) = … -/ field_simp
def KK (i : Fin 242) (a b : O1) : MB →ₗ[ℝ] MB where
  toFun ψ := ⟨_, K_d i a b ψ⟩
  map_add' f g := by
    --> ⊢ ⟨fun x => ↑a (x i) * ip (↑b) (sl i (↑(f + g)) x), ⋯⟩ = ⟨fun x => ↑a (x i) * ip (↑b) (sl i (↑f) x), ⋯⟩ + ⟨fun x => ↑a (x i) * ip (↑b) (sl i (↑g) x), ⋯⟩
    ext x; change _*(∫ y, b.1 y*(sl i f x y+sl i g x y)) = _*_+_*_
    --> x : Cf
    --> ⊢ ↑a (x i) * ∫ (y : Space), ↑b y * (sl i (↑f) x y + sl i (↑g) x y) = ↑a (x i) * ip (↑b) (sl i (↑f) x) + ↑a (x i) * ip (↑b) (sl i (↑g) x)
    simp only [mul_add, ip]; ilin; /-> ⊢ ↑a (x i) * ((∫ (x_1 : Space), ↑b x_1 * sl i (↑f) x x_1) + ∫ (x_1 : Space), ↑b x_1 * sl i (↑g) x x_1) = (↑a (x i) * ∫ (x_1 : Space), ↑b x_1 * sl i (↑f) x x_1) + ↑a (x i) * ∫ (x_1 : Space), ↑b x_1 * sl i (↑g) x x_1 -/ ring
  map_smul' c f := by
    --> ⊢ ⟨fun x => ↑a (x i) * ip (↑b) (sl i (↑(c • f)) x), ⋯⟩ = (RingHom.id ℝ) c • ⟨fun x => ↑a (x i) * ip (↑b) (sl i (↑f) x), ⋯⟩
    ext x; change _*(∫ y, b.1 y*(c*sl i f x y)) = c*(_*_)
    --> x : Cf
    --> ⊢ ↑a (x i) * ∫ (y : Space), ↑b y * (c * sl i (↑f) x y) = c * (↑a (x i) * ip (↑b) (sl i (↑f) x))
    simp only [mul_left_comm _ c, ip, integral_const_mul]
lemma KK_ap (i a b ψ x) : (KK i a b ψ).1 x = a.1 (x i)*ip b (sl i ψ x) := rfl
def GF (E : Type) [NormedAddCommGroup E] [NormedSpace ℝ E] [FiniteDimensional ℝ E] [MeasureSpace E] [BorelSpace E] [(volume : Measure E).IsAddHaarMeasure] : Form (DS E) :=
  ⟨fun f g => ∫ x, f.1 x*g.1 x, by simp [mul_comm], fun a b c => by simp only [Submodule.coe_add, Pi.add_apply, add_mul]; ilin, by simp [mul_assoc, integral_const_mul]⟩
def MF : Form MB := GF Cf
notation "⟪" a ", " b "⟫" => Form.f MF a b
lemma MF_eq (f g : MB) : ⟪f, g⟫ = ∫ x, f.1 x*g.1 x := rfl
lemma MF_nn (f) : 0 ≤ ⟪f, f⟫ := integral_nonneg fun _ => mul_self_nonneg _
lemma K_ip (i) (a b : O1) (f g : MB) : Integrable (fun x : Cf => rho.1 (x i)^2*(ip a (sl i f x)*ip b (sl i g x))) ∧ ∫ x : Cf, rho.1 (x i)^2*(ip a (sl i f x)*ip b (sl i g x)) = ⟪f, KK i a b g⟫ :=
  slice rho rho1 i (Dec.int (by dec)) fun x => by
    --> ⊢ ↑rho (x i) ^ 2 * ∫ (y : Space), ↑f (update x i y) * ↑((KK i a b) g) (update x i y) = ↑rho (x i) ^ 2 * (ip (↑a) (sl i (↑f) x) * ip (↑b) (sl i (↑g) x))
    simp only [KK_ap, sl_upd, Function.update_self, ← mul_assoc (f.1 _), mul_comm (f.1 _) (a.1 _), integral_mul_const]; /-> ⊢ ↑rho (x i) ^ 2 * ((∫ (a_1 : Space), ↑a a_1 * ↑f (update x i a_1)) * ip (↑b) (sl i (↑g) x)) = … -/ rfl
lemma K_adj (i a b f g) : ⟪KK i a b f, g⟫ = ⟪f, KK i b a g⟫ := by
  rw [MF.sy, ← (K_ip ..).2, ← (K_ip ..).2]; /-> ⊢ ∫ (x : Cf), ↑rho (x i) ^ 2 * (ip (↑a) (sl i (↑g) x) * ip (↑b) (sl i (↑f) x)) = ∫ (x : Cf), ↑rho (x i) ^ 2 * (ip (↑b) (sl i (↑f) x) * ip (↑a) (sl i (↑g) x)) -/ exact icongr fun _ => by ring
lemma L_same (i a b ψ x c) : ip c (sl i (KK i a b ψ) x) = ip c a*ip b (sl i ψ x) := by
  rw [ip, ip, ← integral_mul_const]; /-> ⊢ ∫ (x_1 : Space), c x_1 * sl i (↑((KK i a b) ψ)) x x_1 = ∫ (a_1 : Space), c a_1 * ↑a a_1 * ip (↑b) (sl i (↑ψ) x) -/ simp only [sl, KK_ap, sl_upd, Function.update_self, mul_assoc]
lemma K_same (i a b c d ψ) : KK i a b (KK i c d ψ) = ip b c • KK i a d ψ := by
  ext x; /-> x : Cf  ⊢ ↑((KK i a b) ((KK i c d) ψ)) x = ↑(ip ↑b ↑c • (KK i a d) ψ) x -/ simp [KK_ap, L_same, mul_left_comm]
def LL (i j : Fin 242) (b d : O1) (ψ : MB) (x : Cf) := ∫ y, b.1 y*ip d (sl j ψ (update x i y))
variable {i j : Fin 242} {ψ : MB}
lemma L_ne (h : i ≠ j) (b c d : O1) (ψ x) : ip b (sl i (KK j c d ψ) x) = c.1 (x j)*LL i j b d ψ x := by
  rw [ip, LL, ← integral_const_mul]; /-> ⊢ ∫ (x_1 : Space), ↑b x_1 * sl i (↑((KK j c d) ψ)) x x_1 = ∫ (a : Space), ↑c (x j) * (↑b a * ip (↑d) (sl j (↑ψ) (update x i a))) -/ simp only [sl, KK_ap, Function.update_of_ne h.symm, mul_left_comm]
lemma LL_c (h : i ≠ j) (b d ψ x) : LL i j b d ψ x = LL j i d b ψ x := by
  simp only [LL, ip, sl, ← integral_const_mul, ← mul_assoc]
  --> ⊢ ∫ (y : Space) (a : Space), ↑b y * ↑d a * ↑ψ (update (update x i y) j a) = ∫ (y : Space) (a : Space), ↑d y * ↑b a * ↑ψ (update (update x j y) i a)
  obtain ⟨C,_,e⟩ := (DSd ψ).b 0
  --> C : ℝ;  left✝ : 0 ≤ C;  e : ∀ (x : Cf), |↑ψ x| ≤ C * rexp (0 * ‖x‖)
  rw [integral_integral_swap]
  --> ⊢ ∫ (y : Space) (x_1 : Space), ↑b x_1 * ↑d y * ↑ψ (update (update x i x_1) j y) = …
  · simp only [Function.update_comm h, mul_comm (b.1 _)]
  --> ⊢ Integrable (Function.uncurry fun y a => ↑b y * ↑d a * ↑ψ (update (update x i y) j a)) (volume.prod volume)
  · exact ((DSd b).int.mul_prod (DSd d).int).mul_bdd (c := C) ((DSd ψ).c.comp (f := fun p : Space × Space => update (update x i p.1) j p.2) (by fun_prop)).aestronglyMeasurable (.of_forall fun _ => by simpa using e _)
lemma LL_1 (b d ψ x y) : LL i j b d ψ (update x i y) = LL i j b d ψ x := by simp [LL]
lemma LL_2 (h : i ≠ j) (b d ψ x y) : LL i j b d ψ (update x j y) = LL i j b d ψ x := by simp only [LL_c h, LL_1]
lemma K_comm (h : i ≠ j) (a b c d ψ) : KK i a b (KK j c d ψ) = KK j c d (KK i a b ψ) := by
  ext x; simp only [KK_ap, L_ne h, L_ne h.symm, LL_c h]; /-> x : Cf  ⊢ ↑a (x i) * (↑c (x j) * LL j i d b ψ x) = ↑c (x j) * (↑a (x i) * LL j i d b ψ x) -/ ring
def An (i j : Fin 242) (ψ : MB) := ∀ x : Cf, ψ.1 (x ∘ Equiv.swap i j) = -ψ.1 x
lemma An.upd (A : An i j ψ) (h : i ≠ j) (x y z) : ψ.1 (update (update x i y) j z) = -ψ.1 (update (update x j y) i z) := by
  rw [← A]; apply congrArg; funext k; simp only [Function.comp, Function.update_apply, Equiv.swap_apply_def]; /-> k : Fin 242  ⊢ (if k = j then z else if k = i then y else x k) = if (if k = i then j else if k = j then i else k) = i then z else if (if k = i then j else if k = j then i else k) = j then y else x (if k = i then j else if k = j then i else k) -/ grind
lemma K_anti (A : An i j ψ) (h : i ≠ j) (a b c d) : KK i a b (KK j c d ψ) = -KK i a d (KK j c b ψ) := by
  ext x; simp only [Submodule.coe_neg, Pi.neg_apply, KK_ap, L_ne h]; rw [LL_c h d]; /-> x : Cf  ⊢ ↑a (x i) * (↑c (x j) * LL i j b d ψ x) = -(↑a (x i) * (↑c (x j) * LL j i b d ψ x)) -/ simp only [LL, ip, sl, A.upd h, mul_neg, integral_neg]
lemma K_swap (A : An i j ψ) (k a b) (x : Cf) : (KK k a b ψ).1 (x ∘ Equiv.swap i j) = -(KK (Equiv.swap i j k) a b ψ).1 x := by
  have e (y : Space) : update (x ∘ Equiv.swap i j) k y = update x (Equiv.swap i j k) y ∘ Equiv.swap i j := (Function.update_comp_eq_of_injective _ (Equiv.injective _) _ _).symm
  simp only [KK_ap, ip, sl, e, A _, mul_neg, integral_neg, Function.comp_apply]
def Anti (s : Finset (Fin 242)) (ψ : MB) := ∀ i ∈ s, ∀ j ∈ s, i ≠ j → An i j ψ
def EE (s : Finset (Fin 242)) (a b : O1) : MB →ₗ[ℝ] MB := ∑ i ∈ s, KK i a b
lemma EE_ap (s a b ψ) : EE s a b ψ = ∑ i ∈ s, KK i a b ψ := LinearMap.sum_apply ..
lemma E_adj (s a b f g) : ⟪EE s a b f, g⟫ = ⟪f, EE s b a g⟫ := by simp only [EE_ap]; flin; /-> ⊢ ∑ i ∈ s, ⟪(KK i a b) f, g⟫ = ∑ i ∈ s, ⟪f, (KK i b a) g⟫ -/ simp only [K_adj]
def TT (s : Finset (Fin 242)) (a b c d : O1) (ψ : MB) := ∑ i ∈ s, ∑ j ∈ s, if i = j then 0 else KK i a b (KK j c d ψ)
lemma E_mul (s a b c d ψ) : EE s a b (EE s c d ψ) = ip b c • EE s a d ψ + TT s a b c d ψ := by
  rw [EE_ap]; simp only [EE_ap, map_sum, TT, Finset.smul_sum, ← Finset.sum_add_distrib, ← K_same]
  --> ⊢ ∑ x ∈ s, ∑ x_1 ∈ s, (KK x a b) ((KK x_1 c d) ψ) = ∑ x ∈ s, ((KK x a b) ((KK x c d) ψ) + ∑ j ∈ s, if x = j then 0 else (KK x a b) ((KK j c d) ψ))
  refine Finset.sum_congr rfl fun i hi => ?_
  --> i : Fin 242;  hi : i ∈ s
  --> ⊢ ∑ x ∈ s, (KK i a b) ((KK x c d) ψ) = (KK i a b) ((KK i c d) ψ) + ∑ j ∈ s, if i = j then 0 else (KK i a b) ((KK j c d) ψ)
  simp [Finset.sum_ite, Finset.filter_ne, hi]
lemma T_comm (s a b c d ψ) : TT s a b c d ψ = TT s c d a b ψ := by
  rw [TT, Finset.sum_comm]; refine Finset.sum_congr rfl fun i _ => Finset.sum_congr rfl fun j _ => ?_
  --> i : Fin 242;  x✝¹ : i ∈ s;  j : Fin 242;  x✝ : j ∈ s
  --> ⊢ (if j = i then 0 else (KK j a b) ((KK i c d) ψ)) = if i = j then 0 else (KK i c d) ((KK j a b) ψ)
  exact if_ctx_congr eq_comm (by simp) fun h => (K_comm h ..).symm
variable {s t : Finset (Fin 242)}
lemma T_zero (A : Anti s ψ) (a b d) : TT s a b a d ψ = 0 := by
  have : TT s a b a d ψ + TT s a d a b ψ = 0 := by
    simp only [TT, ← Finset.sum_add_distrib]; refine Finset.sum_eq_zero fun i hi => Finset.sum_eq_zero fun j hj => ?_
    --> i : Fin 242;  hi : i ∈ s;  j : Fin 242;  hj : j ∈ s
    --> ⊢ ((if i = j then 0 else (KK i a b) ((KK j a d) ψ)) + if i = j then 0 else (KK i a d) ((KK j a b) ψ)) = 0
    split_ifs with h
    --> h : i = j  ⊢ 0 + 0 = 0
    · simp
    --> h : ¬i = j  ⊢ (KK i a b) ((KK j a d) ψ) + (KK i a d) ((KK j a b) ψ) = 0
    · rw [K_anti (A i hi j hj h) h]; /-> ⊢ -(KK i a d) ((KK j a b) ψ) + (KK i a d) ((KK j a b) ψ) = 0 -/ simp
  rw [T_comm s a d, ← two_smul ℝ] at this; /-> this : 2 • TT s a b a d ψ = 0 -/ simpa using this
lemma pauli (A : Anti s ψ) (a b) : ⟪EE s a b ψ, EE s a b ψ⟫ ≤ ip a a*⟪ψ, EE s b b ψ⟫ := by
  rw [E_adj, E_mul, TT]; flin
  --> ⊢ ip ↑a ↑a * ⟪ψ, (EE s b b) ψ⟫ + ∑ x ∈ s, ∑ i ∈ s, ⟪ψ, if x = i then 0 else (KK x b a) ((KK i a b) ψ)⟫ ≤ ip ↑a ↑a * ⟪ψ, (EE s b b) ψ⟫
  refine add_le_of_nonpos_right (Finset.sum_nonpos fun i hi => Finset.sum_nonpos fun j hj => ?_)
  --> i : Fin 242;  hi : i ∈ s;  j : Fin 242;  hj : j ∈ s
  --> ⊢ ⟪ψ, if i = j then 0 else (KK i b a) ((KK j a b) ψ)⟫ ≤ 0
  split_ifs with h
  --> h : i = j  ⊢ ⟪ψ, 0⟫ ≤ 0
  · rw [Form.zr]
  --> h : ¬i = j  ⊢ ⟪ψ, (KK i b a) ((KK j a b) ψ)⟫ ≤ 0
  have := MF_nn (KK i rho b (KK j rho a ψ))
  --> this : 0 ≤ ⟪(KK i rho b) ((KK j rho a) ψ), (KK i rho b) ((KK j rho a) ψ)⟫
  rw [K_adj, K_same, rho1, one_smul, K_adj, ← K_comm h, K_same, rho1, one_smul] at this
  --> this : 0 ≤ ⟪ψ, (KK i b b) ((KK j a a) ψ)⟫
  rw [K_anti (A i hi j hj h) h, Form.nr]; /-> ⊢ -⟪ψ, (KK i b b) ((KK j a a) ψ)⟫ ≤ 0 -/ linarith
lemma E_nn (s b ψ) : 0 ≤ ⟪ψ, EE s b b ψ⟫ := by
  rw [EE_ap, Form.Sr]; refine Finset.sum_nonneg fun i _ => ?_
  --> i : Fin 242;  x✝ : i ∈ s  ⊢ 0 ≤ ⟪ψ, (KK i b b) ψ⟫
  rw [← (K_ip ..).2]; simp only [← sq]; /-> ⊢ 0 ≤ ∫ (x : Cf), ↑rho (x i) ^ 2 * ip (↑b) (sl i (↑ψ) x) ^ 2 -/ positivity
lemma ip_nn (a) : 0 ≤ ip a a := integral_nonneg fun _ => mul_self_nonneg _
lemma pauli1 (A : Anti s ψ) (a) : ⟪ψ, EE s a a ψ⟫ ≤ ip a a*⟪ψ, ψ⟫ := by
  have := MF.cs MF_nn ψ (EE s a a ψ); have p := MF_nn ψ
  --> this : ⟪ψ, (EE s a a) ψ⟫ ^ 2 ≤ ⟪ψ, ψ⟫ * ⟪(EE s a a) ψ, (EE s a a) ψ⟫;  p : 0 ≤ ⟪ψ, ψ⟫
  grw [pauli A] at this
  --> this : ⟪ψ, (EE s a a) ψ⟫ ^ 2 ≤ ⟪ψ, ψ⟫ * (ip ↑a ↑a * ⟪ψ, (EE s a a) ψ⟫)
  by_contra! h; /-> h : ip ↑a ↑a * ⟪ψ, ψ⟫ < ⟪ψ, (EE s a a) ψ⟫  ⊢ False -/ nlinarith [mul_nonneg (ip_nn a) p]
lemma pauli2 (A : Anti s ψ) (a b) : ⟪EE s a b ψ, EE s a b ψ⟫ ≤ ip a a*(ip b b*⟪ψ, ψ⟫) :=
  (pauli A a b).trans (mul_le_mul_of_nonneg_left (pauli1 A b) (ip_nn _))
variable {φ : O1}
lemma hole_sq (A : Anti s ψ) (n : ip φ φ = 1) : ⟪ψ-EE s φ φ ψ, ψ-EE s φ φ ψ⟫ = ⟪ψ, ψ⟫-⟪ψ, EE s φ φ ψ⟫ := by
  flin; /-> ⊢ ⟪ψ, ψ⟫ - ⟪(EE s φ φ) ψ, ψ⟫ - (⟪ψ, (EE s φ φ) ψ⟫ - ⟪(EE s φ φ) ψ, (EE s φ φ) ψ⟫) = ⟪ψ, ψ⟫ - ⟪ψ, (EE s φ φ) ψ⟫ -/ simp [E_adj, E_mul, T_zero A, n]
lemma hole (A : Anti s ψ) (n : ip φ φ = 1) {q : O1} (m : ip q q = 1) (o : ip q φ = 0) : ⟪EE s φ q ψ, EE s φ q ψ⟫ ≤ ⟪ψ, ψ⟫-⟪ψ, EE s φ φ ψ⟫ := by
  have := pauli2 (s := s) (ψ := ψ-EE s φ φ ψ) (fun i hi j hj h x => by
    --> i : Fin 242;  hi : i ∈ s;  j : Fin 242;  hj : j ∈ s;  h : i ≠ j;  x : Cf
    --> ⊢ ↑(ψ - (EE s φ φ) ψ) (x ∘ ⇑(Equiv.swap i j)) = -↑(ψ - (EE s φ φ) ψ) x
    have A := A i hi j hj h
    --> A : An i j ψ
    simp only [EE_ap, Submodule.coe_sub, Pi.sub_apply, Submodule.coe_sum, Finset.sum_apply, K_swap A, A x, Finset.sum_neg_distrib]
    --> ⊢ -↑ψ x - -∑ x_1 ∈ s, ↑((KK ((Equiv.swap i j) x_1) φ φ) ψ) x = -(↑ψ x - ∑ c ∈ s, ↑((KK c φ φ) ψ) x)
    rw [Equiv.Perm.sum_comp (Equiv.swap i j) s (fun k => (KK k φ φ ψ).1 x) (by intro k hk; rcases Equiv.eq_or_eq_of_swap_apply_ne_self hk with rfl|rfl <;> assumption)]; ring) φ q
  --> this : ⟪(EE s φ q) (ψ - (EE s φ φ) ψ), (EE s φ q) (ψ - (EE s φ φ) ψ)⟫ ≤ ip ↑φ ↑φ * (ip ↑q ↑q * ⟪ψ - (EE s φ φ) ψ, ψ - (EE s φ φ) ψ⟫)
  rw [hole_sq A n] at this
  --> this : … ≤ ip ↑φ ↑φ * (ip ↑q ↑q * (⟪ψ, ψ⟫ - ⟪ψ, (EE s φ φ) ψ⟫))
  simpa [E_mul, T_zero A, n, m, o] using this
def Lf (ψ : MB) (Q : (Space → ℝ) → ℝ) (v : ℝ) := (∀ i, Integrable fun x : Cf => rho.1 (x i)^2*Q (sl i ψ x)) ∧ ∑ i, ∫ x : Cf, rho.1 (x i)^2*Q (sl i ψ x) = v
lemma Lf.of {Q} (F : Fin 242 → Cf → ℝ) (I : ∀ i, Integrable (F i)) (e : ∀ i x, ∫ y, F i (update x i y) = Q (sl i ψ x)) : Lf ψ Q (∑ i, ∫ x, F i x) :=
  have := fun i => slice rho rho1 i (I i) fun x => congrArg (rho.1 (x i)^2*·) (e i x)
  ⟨fun i => (this i).1, scongr fun i _ => (this i).2⟩
lemma Lf.ob (ψ : MB) (a b : O1) : Lf ψ (fun f => ip a f*ip b f) ⟪ψ, EE .univ a b ψ⟫ :=
  ⟨fun _ => (K_ip ..).1, by simp only [(K_ip ..).2, EE_ap, Form.Sr]⟩
lemma Lf.add {Q R v w} (h : Lf ψ Q v) (k : Lf ψ R w) : Lf ψ (fun f => Q f+R f) (v+w) := by
  simp only [Lf, mul_add, integral_add (h.1 _) (k.1 _), Finset.sum_add_distrib, h.2, k.2, and_true]; /-> ⊢ ∀ (i : Fin 242), Integrable (fun x => ↑rho (x i) ^ 2 * Q (sl i (↑ψ) x) + ↑rho (x i) ^ 2 * R (sl i (↑ψ) x)) volume -/ exact fun i => (h.1 i).add (k.1 i)
lemma Lf.mul {Q v} (h : Lf ψ Q v) (c : ℝ) : Lf ψ (fun f => c*Q f) (c*v) := by
  simp only [Lf, mul_left_comm _ c, integral_const_mul, ← Finset.mul_sum, h.2, and_true]; /-> ⊢ ∀ (i : Fin 242), Integrable (fun x => c * (↑rho (x i) ^ 2 * Q (sl i (↑ψ) x))) volume -/ exact fun i => (h.1 i).const_mul c
lemma Lf.sub {Q R v w} (h : Lf ψ Q v) (k : Lf ψ R w) : Lf ψ (fun f => Q f-R f) (v-w) := by simpa [sub_eq_add_neg] using h.add (k.mul (-1))
lemma Lf.sum {ι : Type} (s : Finset ι) {Q : ι → _} {v : ι → _} (h : ∀ i, Lf ψ (Q i) (v i)) : Lf ψ (fun f => ∑ i ∈ s, Q i f) (∑ i ∈ s, v i) := by
  induction s using Finset.cons_induction with
  --> ⊢ Lf ψ (fun f => ∑ i ∈ ∅, Q i f) (∑ i ∈ ∅, v i)
  | empty => simp [Lf]
  --> a : ι;  h✝ : a ∉ s;  i : Lf ψ (fun f => ∑ i ∈ s, Q i f) (∑ i ∈ s, v i)
  --> ⊢ Lf ψ (fun f => ∑ i ∈ Finset.cons a s h✝, Q i f) (∑ i ∈ Finset.cons a s h✝, v i)
  | cons a s _ i => simpa using (h a).add i
lemma Lf.loc (ψ : MB) {V : Space → ℝ} (h : Gro V) : Lf ψ (fun f => ∫ y, V y*f y^2) (∑ i, ∫ x : Cf, V (x i)*ψ.1 x^2) :=
  .of _ (fun i => ((DSd ψ).sq.mull (h.at i)).int) (by simp [sl])
lemma E_split (s a b ψ) : EE .univ a b ψ = EE s a b ψ+EE sᶜ a b ψ := by simp only [EE_ap, Finset.sum_add_sum_compl]
lemma sum_upd (f : Space → ℝ) (x : Cf) (i y) : ∑ j, f (update x i y j) = f y+∑ j ∈ Finset.univ.erase i, f (x j) := by
  rw [← Finset.add_sum_erase _ _ (Finset.mem_univ i), Function.update_self, scongr fun j h => by rw [Function.update_of_ne (Finset.ne_of_mem_erase h)]]
lemma Lf.comm (ψ : MB) (f p u : O1) (d : ℝ) : Lf ψ (fun g => ip (fun y => f.1 y*p.1 y) g*ip u g-ip (fun y => f.1 y*u.1 y) g*ip p g)
    (∫ x : Cf, (∑ j, f.1 (x j)-d)*ψ.1 x*(EE .univ p u ψ-EE .univ u p ψ).1 x) := by
  simp only [EE_ap, ← Finset.sum_sub_distrib, Submodule.coe_sum, Finset.sum_apply, Finset.mul_sum]
  --> ⊢ Lf ψ … (∫ (x : Cf), ∑ i, (∑ j, ↑f (x j) - d) * ↑ψ x * ↑((KK i p u) ψ - (KK i u p) ψ) x)
  rw [isum (by dec)]; refine .of _ (fun i => Dec.int (by dec)) fun i x => ?_
  --> i : Fin 242;  x : Fin 242 → Space
  --> ⊢ ∫ (y : Space), (∑ j, ↑f (update x i y j) - d) * ↑ψ (update x i y) * ↑((KK i p u) ψ - (KK i u p) ψ) (update x i y) = ip (fun y => ↑f y * ↑p y) (sl i (↑ψ) x) * ip (↑u) (sl i (↑ψ) x) - ip (fun y => ↑f y * ↑u y) (sl i (↑ψ) x) * ip (↑p) (sl i (↑ψ) x)
  simp only [sum_upd, Submodule.coe_sub, Pi.sub_apply, KK_ap, sl_upd, Function.update_self, add_sub_assoc]
  --> ⊢ ∫ (y : Space), (↑f y + (∑ j ∈ Finset.univ.erase i, ↑f (x j) - d)) * ↑ψ (update x i y) * (↑p y * ip (↑u) (sl i (↑ψ) x) - ↑u y * ip (↑p) (sl i (↑ψ) x)) = …
  generalize ∑ j ∈ Finset.univ.erase i, f.1 (x j)-d = e
  --> e : ℝ  ⊢ ∫ (y : Space), (↑f y + e) * ↑ψ (update x i y) * … = …
  rw [icongr (g := fun y => (f.1 y*p.1 y*sl i ψ x y+e*(p.1 y*sl i ψ x y))*ip u (sl i ψ x)-(f.1 y*u.1 y*sl i ψ x y+e*(u.1 y*sl i ψ x y))*ip p (sl i ψ x)) fun y => by simp only [sl]; /-> y : Space  ⊢ … = (↑f y * ↑p y * ↑ψ (update x i y) + e * (↑p y * ↑ψ (update x i y))) * ip (↑u) (sl i (↑ψ) x) - (↑f y * ↑u y * ↑ψ (update x i y) + e * (↑u y * ↑ψ (update x i y))) * ip (↑p) (sl i (↑ψ) x) -/ ring]
  --> ⊢ ∫ (x_1 : Space), (↑f x_1 * ↑p x_1 * sl i (↑ψ) x x_1 + e * (↑p x_1 * sl i (↑ψ) x x_1)) * ip (↑u) (sl i (↑ψ) x) - (↑f x_1 * ↑u x_1 * sl i (↑ψ) x x_1 + e * (↑u x_1 * sl i (↑ψ) x x_1)) * ip (↑p) (sl i (↑ψ) x) ∂volume = …
  ilin; simp only [ip]; ring
def sqf {ι : Type} (S : Finset ι) (M : ι → ι → ℝ) (x y : ι → ℝ) := ∑ k ∈ S, ∑ l ∈ S, M k l*(x k*y l)
lemma gterm (A : Anti s ψ) (B : Anti sᶜ ψ) {ι : Type} (S : Finset ι) (f p u : ι → O1) (d : ι → ℝ) (N P : ι → ι → ℝ) {G : Cf → ℝ} (hG : Gro G)
    (H : ∀ x v ξ, 0 ≤ G x*v^2+2*∑ k ∈ S, (∑ j, (f k).1 (x j)-d k)*v*ξ k+sqf S N ξ ξ) (pos : ∀ x, 0 ≤ sqf S P x x)
    (NP : ∀ b c, sqf S N (b-c) (b-c) ≤ sqf S P c c-sqf S P b b+∑ k ∈ S, b k*b k) (n : ∀ k ∈ S, ip (p k) (p k) ≤ 1) :
    ∃ v, Lf ψ (fun g => ∑ k ∈ S, (ip (fun y => (f k).1 y*(p k).1 y) g*ip (u k) g-ip (fun y => (f k).1 y*(u k).1 y) g*ip (p k) g) + ∑ k ∈ S, ip (u k) g*ip (u k) g
      + 1/2*∑ k ∈ S, ∑ l ∈ S, P k l*(ip (u k) (u l)*(ip (p k) g*ip (p l) g))) v ∧ 0 ≤ (∫ x, G x*ψ.1 x^2)+2*v := by
  refine ⟨_, ((Lf.sum S fun k => .comm ψ _ _ _ (d k)).add (.sum S fun _ => .ob ψ _ _)).add (.mul (.sum S fun _ => .sum S fun _ => ((Lf.ob ψ _ _).mul _).mul _) _), ?_⟩
  --> ⊢ 0 ≤ (∫ (x : Cf), G x * ↑ψ x ^ 2) + 2 * ((∑ i ∈ S, ∫ (x : Cf), (∑ j, ↑(f i) (x j) - d i) * ↑ψ x * ↑((EE Finset.univ (p i) (u i)) ψ - (EE Finset.univ (u i) (p i)) ψ) x) + ∑ i ∈ S, ⟪ψ, (EE Finset.univ (u i) (u i)) ψ⟫ + 1 / 2 * ∑ i ∈ S, ∑ i_1 ∈ S, P i i_1 * (ip ↑(u i) ↑(u i_1) * ⟪ψ, (EE Finset.univ (p i) (p i_1)) ψ⟫))
  obtain ⟨b,hb⟩ : ∃ b : ι → MB, ∀ k, EE .univ (p k) (u k) ψ = b k := ⟨_, fun _ => rfl⟩
  obtain ⟨c,hc⟩ : ∃ b : ι → MB, ∀ k, EE .univ (u k) (p k) ψ = b k := ⟨_, fun _ => rfl⟩
  have h0 := fun x : Cf => (H x (ψ.1 x) _).trans (add_le_add le_rfl (NP (fun k => (b k).1 x) fun k => (c k).1 x))
  --> h0 : ∀ (x : Cf), 0 ≤ G x * ↑ψ x ^ 2 + 2 * ∑ k ∈ S, (∑ j, ↑(f k) (x j) - d k) * ↑ψ x * ((fun k => ↑(b k) x) - fun k => ↑(c k) x) k + (((sqf S P (fun k => ↑(c k) x) fun k => ↑(c k) x) - sqf S P (fun k => ↑(b k) x) fun k => ↑(b k) x) + ∑ k ∈ S, ↑(b k) x * ↑(b k) x)
  have h1 := integral_nonneg (μ := volume) (Pi.le_def.2 h0)
  --> h1 : 0 ≤ ∫ (x : Cf), G x * ↑ψ x ^ 2 + 2 * ∑ k ∈ S, (∑ j, ↑(f k) (x j) - d k) * ↑ψ x * ((fun k => ↑(b k) x) - fun k => ↑(c k) x) k + (((sqf S P (fun k => ↑(c k) x) fun k => ↑(c k) x) - sqf S P (fun k => ↑(b k) x) fun k => ↑(b k) x) + ∑ k ∈ S, ↑(b k) x * ↑(b k) x)
  clear h0
  simp only [sqf, Pi.sub_apply] at h1; ilin at h1
  --> h1 : 0 ≤ ((∫ (x : Cf), G x * ↑ψ x ^ 2) + 2 * ∑ i ∈ S, ∫ (x : Cf), (∑ j, ↑(f i) (x j) - d i) * ↑ψ x * (↑(b i) x - ↑(c i) x)) + (((∑ x ∈ S, ∑ x_1 ∈ S, P x x_1 * ∫ (a : Cf), ↑(c x) a * ↑(c x_1) a) - ∑ x ∈ S, ∑ x_1 ∈ S, P x x_1 * ∫ (a : Cf), ↑(b x) a * ↑(b x_1) a) + ∑ i ∈ S, ∫ (x : Cf), ↑(b i) x * ↑(b i) x)
  have e (k l) : ⟪c k, c l⟫ = ⟪b l, b k⟫+ip (u k) (u l)*⟪ψ, EE .univ (p k) (p l) ψ⟫-ip (p l) (p k)*⟪ψ, EE .univ (u l) (u k) ψ⟫ := by
    simp only [← hb, ← hc, E_adj, E_mul]; rw [T_comm]; flin; /-> ⊢ … + ⟪ψ, TT Finset.univ (u l) (p l) (p k) (u k) ψ⟫ = … + ⟪ψ, TT Finset.univ (u l) (p l) (p k) (u k) ψ⟫ + ip ↑(u k) ↑(u l) * ⟪ψ, (EE Finset.univ (p k) (p l)) ψ⟫ - ip ↑(p l) ↑(p k) * ⟪ψ, (EE Finset.univ (u l) (u k)) ψ⟫ -/ ring
  have h2 : ∑ k ∈ S, ∑ l ∈ S, P k l*⟪b l, b k⟫ = ∑ k ∈ S, ∑ l ∈ S, P k l*⟪b k, b l⟫ := scongr fun _ _ => scongr fun _ _ => by rw [MF.sy]
  have h3 : ∑ k ∈ S, ⟪b k, b k⟫ ≤ 2*∑ k ∈ S, ⟪ψ, EE .univ (u k) (u k) ψ⟫ := by
    rw [Finset.mul_sum]; refine Finset.sum_le_sum fun k hk => ?_
    --> k : ι;  hk : k ∈ S  ⊢ ⟪b k, b k⟫ ≤ 2 * ⟪ψ, (EE Finset.univ (u k) (u k)) ψ⟫
    have x := (pauli A (p k) (u k)).trans (mul_le_of_le_one_left (E_nn ..) (n k hk))
    --> x : ⟪(EE s (p k) (u k)) ψ, (EE s (p k) (u k)) ψ⟫ ≤ ⟪ψ, (EE s (u k) (u k)) ψ⟫
    have y := (pauli B (p k) (u k)).trans (mul_le_of_le_one_left (E_nn ..) (n k hk))
    --> y : ⟪(EE sᶜ (p k) (u k)) ψ, (EE sᶜ (p k) (u k)) ψ⟫ ≤ ⟪ψ, (EE sᶜ (u k) (u k)) ψ⟫
    have z := MF_nn (EE s (p k) (u k) ψ-EE sᶜ (p k) (u k) ψ)
    --> z : 0 ≤ ⟪(EE s (p k) (u k)) ψ - (EE sᶜ (p k) (u k)) ψ, (EE s (p k) (u k)) ψ - (EE sᶜ (p k) (u k)) ψ⟫
    simp only [← hb, E_split s]; flin at z ⊢; linarith only [x,y,z]
  have h4 : 0 ≤ ∑ k ∈ S, ∑ l ∈ S, P k l*(ip (p l) (p k)*⟪ψ, EE .univ (u l) (u k) ψ⟫) := by
    rw [← (Lf.sum S fun k => .sum S fun l => ((Lf.ob ψ (u l) (u k)).mul (ip (p l) (p k))).mul (P k l)).2]
    --> ⊢ 0 ≤ ∑ i, ∫ (x : Cf), ↑rho (x i) ^ 2 * (fun f => ∑ i ∈ S, ∑ i_1 ∈ S, P i i_1 * (ip ↑(p i_1) ↑(p i) * (ip (↑(u i_1)) f * ip (↑(u i)) f))) (sl i (↑ψ) x)
    refine Finset.sum_nonneg fun i _ => integral_nonneg fun x => mul_nonneg (sq_nonneg _) ?_
    --> i : Fin 242;  x✝ : i ∈ Finset.univ;  x : Cf
    --> ⊢ 0 ≤ (fun f => ∑ i ∈ S, ∑ i_1 ∈ S, P i i_1 * (ip ↑(p i_1) ↑(p i) * (ip (↑(u i_1)) f * ip (↑(u i)) f))) (sl i (↑ψ) x)
    generalize sl i ψ x = g
    --> g : Space → ℝ
    --> ⊢ 0 ≤ (fun f => ∑ i ∈ S, ∑ i_1 ∈ S, P i i_1 * (ip ↑(p i_1) ↑(p i) * (ip (↑(u i_1)) f * ip (↑(u i)) f))) g
    have := fun y => pos fun k => (p k).1 y*ip (u k) g
    --> this : ∀ (y : Space), 0 ≤ sqf S P (fun k => ↑(p k) y * ip (↑(u k)) g) fun k => ↑(p k) y * ip (↑(u k)) g
    have := integral_nonneg (μ := volume) (Pi.le_def.2 this)
    --> this : 0 ≤ ∫ (x : Space), sqf S P (fun k => ↑(p k) x * ip (↑(u k)) g) fun k => ↑(p k) x * ip (↑(u k)) g
    simp only [sqf, mul_mul_mul_comm ((p _).1 _) (ip _ _)] at this; ilin at this
    --> this : 0 ≤ ∑ x ∈ S, ∑ x_1 ∈ S, P x x_1 * ((∫ (a : Space), ↑(p x) a * ↑(p x_1) a) * (ip (↑(u x)) g * ip (↑(u x_1)) g))
    exact this.trans_eq (scongr fun k _ => scongr fun l _ => by rw [ip_sy (p l)]; unfold ip; /-> k : ι;  x✝¹ : k ∈ S;  l : ι;  x✝ : l ∈ S  ⊢ P k l * ((∫ (a : Space), ↑(p k) a * ↑(p l) a) * ((∫ (x : Space), ↑(u k) x * g x) * ∫ (x : Space), ↑(u l) x * g x)) = P k l * ((∫ (x : Space), ↑(p k) x * ↑(p l) x) * ((∫ (x : Space), ↑(u l) x * g x) * ∫ (x : Space), ↑(u k) x * g x)) -/ ring)
  simp only [← MF_eq, e, mul_add (P _ _), mul_sub (P _ _), Finset.sum_add_distrib, Finset.sum_sub_distrib] at h1
  --> h1 : 0 ≤ … + (∑ x ∈ S, ∑ x_1 ∈ S, P x x_1 * ⟪b x_1, b x⟫ + ∑ x ∈ S, ∑ x_1 ∈ S, P x x_1 * (ip ↑(u x) ↑(u x_1) * ⟪ψ, (EE Finset.univ (p x) (p x_1)) ψ⟫) - ∑ x ∈ S, ∑ x_1 ∈ S, P x x_1 * (ip ↑(p x_1) ↑(p x) * ⟪ψ, (EE Finset.univ (u x_1) (u x)) ψ⟫) - ∑ x ∈ S, ∑ x_1 ∈ S, P x x_1 * ⟪b x, b x_1⟫ + ∑ i ∈ S, ⟪b i, b i⟫)
  simp only [hb, hc, Submodule.coe_sub, Pi.sub_apply]; /-> ⊢ 0 ≤ (∫ (x : Cf), G x * ↑ψ x ^ 2) + 2 * ((∑ x ∈ S, ∫ (x_1 : Cf), (∑ j, ↑(f x) (x_1 j) - d x) * ↑ψ x_1 * (↑(b x) x_1 - ↑(c x) x_1)) + … + …) -/ linarith only [h1,h2,h3,h4]
end
end PartH

section PartI
noncomputable section
open MeasureTheory Real Numerics
open Finset (range)
open Function (update)
/-! The short-range repulsion of a pair of core electrons. -/
variable {i j l : Fin 242} {ψ : MB} {φ : O1} {s t : Finset (Fin 242)} {k w V : Space → Space → ℝ}
def mu (h : Gro2 k) (i j : Fin 242) (f : MB) : MB := ⟨fun x => k (x i) (x j)*f.1 x, (DSd f).mull (h.at i j)⟩
def ma (a : O1) (i : Fin 242) : MB →ₗ[ℝ] MB := ⟨⟨fun f => ⟨fun x => a.1 (x i)*f.1 x, (DSd f).mull (DSat a i)⟩, fun _ _ => by ext; simp [mul_add]⟩, fun _ _ => by ext; /-> x✝ : Cf  ⊢ ↑({ toFun := fun f => ⟨fun x => ↑a (x i) * ↑f x, ⋯⟩, map_add' := ⋯ }.toFun (x✝² • x✝¹)) x✝ = ↑((RingHom.id ℝ) x✝² • { toFun := fun f => ⟨fun x => ↑a (x i) * ↑f x, ⋯⟩, map_add' := ⋯ }.toFun x✝¹) x✝ -/ simp [mul_left_comm]⟩
lemma mu_ap (h : Gro2 k) (i j f x) : (mu h i j f).1 x = k (x i) (x j)*f.1 x := rfl
lemma ma_ap (a i f x) : (ma a i f).1 x = a.1 (x i)*f.1 x := rfl
def dbl (m χ : O1) (w : Space → Space → ℝ) := ∫ x, m.1 x^2*∫ y, χ.1 y^2*w x y
lemma PP_sq (h : i ≠ j) (n : ip φ φ = 1) : ⟪KK j φ φ (KK i φ φ ψ), KK j φ φ (KK i φ φ ψ)⟫ = ⟪KK i φ φ ψ, KK j φ φ ψ⟫ := by
  simp only [K_adj, K_same, n, one_smul, ← K_comm h]
lemma dbl_eq (h : i ≠ j) (n : ip φ φ = 1) (g : Gro2 w) (m χ : O1) : ∫ x : Cf, w (x i) (x j)*(KK j χ φ (KK i m φ ψ)).1 x^2 = dbl m χ w*⟪KK i φ φ ψ, KK j φ φ ψ⟫ := by
  have h' := h.symm
  --> h' : j ≠ i
  obtain ⟨a,b⟩ := slice φ n j (G := fun x => m.1 (x i)^2*(∫ y, χ.1 y^2*w (x i) y)*(φ.1 (x j)*LL j i φ φ ψ x)^2) ((DSd (KK j χ φ (KK i m φ ψ))).sq.mull (g.at i j)).int fun x => by
    --> x : Fin 242 → Space
    --> ⊢ ↑φ (x j) ^ 2 * ∫ (y : Space), w (update x j y i) (update x j y j) * ↑((KK j χ φ) ((KK i m φ) ψ)) (update x j y) ^ 2 = (↑m (x i) ^ 2 * ∫ (y : Space), ↑χ y ^ 2 * w (x i) y) * (↑φ (x j) * LL j i φ φ ψ x) ^ 2
    simp only [KK_ap, L_ne h', LL_1, Function.update_self, Function.update_of_ne h, ← integral_const_mul, ← integral_mul_const]
    --> ⊢ ∫ (a : Space), ↑φ (x j) ^ 2 * (w (x i) a * (↑χ a * (↑m (x i) * LL j i φ φ ψ x)) ^ 2) = ∫ (a : Space), ↑m (x i) ^ 2 * (↑χ a ^ 2 * w (x i) a) * (↑φ (x j) * LL j i φ φ ψ x) ^ 2
    exact icongr fun _ => by ring
  --> a : Integrable (fun x => (↑m (x i) ^ 2 * ∫ (y : Space), ↑χ y ^ 2 * w (x i) y) * (↑φ (x j) * LL j i φ φ ψ x) ^ 2) volume
  --> b : ∫ (x : Cf), (↑m (x i) ^ 2 * ∫ (y : Space), ↑χ y ^ 2 * w (x i) y) * (↑φ (x j) * LL j i φ φ ψ x) ^ 2 = ∫ (x : Cf), w (x i) (x j) * ↑((KK j χ φ) ((KK i m φ) ψ)) x ^ 2
  rw [← b, ← PP_sq h n, MF_eq, ← integral_const_mul]
  --> ⊢ ∫ (x : Cf), (↑m (x i) ^ 2 * ∫ (y : Space), ↑χ y ^ 2 * w (x i) y) * (↑φ (x j) * LL j i φ φ ψ x) ^ 2 = ∫ (a : Cf), dbl m χ w * (↑((KK j φ φ) ((KK i φ φ) ψ)) a * ↑((KK j φ φ) ((KK i φ φ) ψ)) a)
  refine (slice φ n i a fun x => ?_).2.symm
  --> x : Fin 242 → Space
  --> ⊢ ↑φ (x i) ^ 2 * ∫ (y : Space), (↑m (update x i y i) ^ 2 * ∫ (y_1 : Space), ↑χ y_1 ^ 2 * w (update x i y i) y_1) * (↑φ (update x i y j) * LL j i φ φ ψ (update x i y)) ^ 2 = dbl m χ w * (↑((KK j φ φ) ((KK i φ φ) ψ)) x * ↑((KK j φ φ) ((KK i φ φ) ψ)) x)
  simp only [KK_ap, L_ne h', LL_2 h', Function.update_self, Function.update_of_ne h', integral_mul_const, dbl]; /-> ⊢ ↑φ (x i) ^ 2 * ((∫ (a : Space), ↑m a ^ 2 * ∫ (y : Space), ↑χ y ^ 2 * w a y) * (↑φ (x j) * LL j i φ φ ψ x) ^ 2) = (∫ (x : Space), ↑m x ^ 2 * ∫ (y : Space), ↑χ y ^ 2 * w x y) * (↑φ (x j) * (↑φ (x i) * LL j i φ φ ψ x) * (↑φ (x j) * (↑φ (x i) * LL j i φ φ ψ x))) -/ ring
lemma cross_le (h : i ≠ j) (h2 : i ≠ l) (h3 : l ≠ j) (A : An l j ψ) (g : Gro2 k) (χ : O1) : ⟪mu g i j (KK j χ φ ψ), mu g i l (KK l χ φ ψ)⟫ ≤ 0 := by
  obtain ⟨Z,e⟩ : ∃ Z : Cf → ℝ, ∀ x, Z x = ∫ y, k (x i) y*(χ.1 y*ip φ (sl j ψ (update x l y))) := ⟨_, fun _ => rfl⟩
  have z (x y) : Z (update x l y) = Z x := by simp [e, h2]
  have q (x y) : ip φ (sl l ψ (update x j y)) = -ip φ (sl j ψ (update x l y)) := by simp [ip, sl, A.upd h3, integral_neg]
  obtain ⟨a,b⟩ := slice rho rho1 j (G := fun x => -rho.1 (x j)^2*(k (x i) (x l)*(χ.1 (x l)*ip φ (sl j ψ x)))*Z x) ((DSd (mu g i j (KK j χ φ ψ))).mulr (DSd (mu g i l (KK l χ φ ψ))).gro).int fun x => by
    --> x : Fin 242 → Space
    --> ⊢ ↑rho (x j) ^ 2 * ∫ (y : Space), ↑(mu g i j ((KK j χ φ) ψ)) (update x j y) * ↑(mu g i l ((KK l χ φ) ψ)) (update x j y) = -↑rho (x j) ^ 2 * (k (x i) (x l) * (↑χ (x l) * ip (↑φ) (sl j (↑ψ) x))) * Z x
    simp only [mu_ap, KK_ap, sl_upd, q, e, Function.update_self, Function.update_of_ne h, Function.update_of_ne h3, ← integral_const_mul]
    --> ⊢ ∫ (a : Space), ↑rho (x j) ^ 2 * (k (x i) a * (↑χ a * ip (↑φ) (sl j (↑ψ) x)) * (k (x i) (x l) * (↑χ (x l) * -ip (↑φ) (sl j (↑ψ) (update x l a))))) = ∫ (a : Space), … * (k (x i) a * (↑χ a * ip (↑φ) (sl j (↑ψ) (update x l a))))
    exact icongr fun _ => by ring
  --> a : Integrable (fun x => -↑rho (x j) ^ 2 * (k (x i) (x l) * (↑χ (x l) * ip (↑φ) (sl j (↑ψ) x))) * Z x) volume
  --> b : ∫ (x : Cf), -↑rho (x j) ^ 2 * (k (x i) (x l) * (↑χ (x l) * ip (↑φ) (sl j (↑ψ) x))) * Z x = ∫ (x : Cf), ↑(mu g i j ((KK j χ φ) ψ)) x * ↑(mu g i l ((KK l χ φ) ψ)) x
  rw [MF_eq, ← b, ← (slice rho rho1 l a fun _ => rfl).2]
  --> ⊢ ∫ (x : Cf), ↑rho (x l) ^ 2 * ∫ (y : Space), -↑rho (update x l y j) ^ 2 * (k (update x l y i) (update x l y l) * (↑χ (update x l y l) * ip (↑φ) (sl j (↑ψ) (update x l y)))) * Z (update x l y) ≤ 0
  refine integral_nonpos fun x => ?_
  --> x : Cf
  --> ⊢ ↑rho (x l) ^ 2 * ∫ (y : Space), -↑rho (update x l y j) ^ 2 * (k (update x l y i) (update x l y l) * (↑χ (update x l y l) * ip (↑φ) (sl j (↑ψ) (update x l y)))) * Z (update x l y) ≤ 0 x
  simp only [z, Function.update_self, Function.update_of_ne h2, Function.update_of_ne h3.symm, integral_const_mul, integral_mul_const, ← e, Pi.zero_apply]
  --> ⊢ ↑rho (x l) ^ 2 * (-↑rho (x j) ^ 2 * Z x * Z x) ≤ 0
  linarith [sq_nonneg (rho.1 (x l)*rho.1 (x j)*Z x)]
def IsKp (a m χ : O1) (k : Space → Space → ℝ) (p K : O1) := ∀ y, K.1 y = χ.1 y*∫ x, a.1 x*m.1 x*p.1 x*k x y
lemma kp_eq (h : i ≠ j) (n : ip φ φ = 1) (g : Gro2 k) {a m χ p K} (e : IsKp a m χ k p K) (q) :
    ⟪ma a i (KK i p q ψ), mu g i j (KK j χ φ (KK i m φ ψ))⟫ = ⟪KK i φ q ψ, KK j K φ ψ⟫ := by
  have h' := h.symm
  --> h' : j ≠ i
  trans ⟪KK i φ q ψ, KK j K φ (KK i φ φ ψ)⟫
  --> ⊢ ⟪(ma a i) ((KK i p q) ψ), mu g i j ((KK j χ φ) ((KK i m φ) ψ))⟫ = ⟪(KK i φ q) ψ, (KK j K φ) ((KK i φ φ) ψ)⟫
  · refine (slice φ n i (Dec.int (by dec)) fun x => ?_).2.symm
    --> x : Fin 242 → Space
    --> ⊢ ↑φ (x i) ^ 2 * ∫ (y : Space), ↑((ma a i) ((KK i p q) ψ)) (update x i y) * ↑(mu g i j ((KK j χ φ) ((KK i m φ) ψ))) (update x i y) = ↑((KK i φ q) ψ) x * ↑((KK j K φ) ((KK i φ φ) ψ)) x
    simp only [mu_ap, ma_ap, KK_ap, L_ne h', LL_2 h', sl_upd, Function.update_self, Function.update_of_ne h', e _, ← integral_const_mul, ← integral_mul_const]
    --> ⊢ ∫ (a_1 : Space), ↑φ (x i) ^ 2 * (↑a a_1 * (↑p a_1 * ip (↑q) (sl i (↑ψ) x)) * (k a_1 (x j) * (↑χ (x j) * (↑m a_1 * LL j i φ φ ψ x)))) = ∫ (a_1 : Space), ↑φ (x i) * ip (↑q) (sl i (↑ψ) x) * (↑χ (x j) * (↑a a_1 * ↑m a_1 * ↑p a_1 * k a_1 (x j)) * (↑φ (x i) * LL j i φ φ ψ x))
    exact icongr fun _ => by ring
  --> ⊢ ⟪(KK i φ q) ψ, (KK j K φ) ((KK i φ φ) ψ)⟫ = ⟪(KK i φ q) ψ, (KK j K φ) ψ⟫
  · simp only [K_adj, K_same, n, one_smul, ← K_comm h]
structure PD (ι : Type) where
  (φ a m χ p0 K0 : O1)
  (k w V : Space → Space → ℝ)
  S : Finset ι
  (p q K : ι → O1)
  lam : ι → ℝ
  (l0 J1 : ℝ)
namespace PD
variable {ι : Type} (D : PD ι)
def J := dbl D.m D.χ D.w
def H := dbl D.m D.χ fun x y => D.k x y^2
structure Ok : Prop where
  n : ip D.φ D.φ = 1
  k : Gro2 D.k
  w : Gro2 D.w
  V : Gro2 D.V
  le : ∀ x y X Y, 2*(D.a.1 x*X*(D.k x y*Y))-D.w x y*Y^2 ≤ D.V x y*X^2
  K0 : IsKp D.a D.m D.χ D.k D.p0 D.K0
  K : ∀ r ∈ D.S, IsKp D.a D.m D.χ D.k (D.p r) (D.K r) ∧ ON D.φ (D.q r) ∧ 0 < D.lam r
  l0 : 0 < D.l0
  J : D.J ≤ 2*D.J1
def res (i ψ) := ma D.a i (ψ-KK i D.p0 D.φ ψ-∑ r ∈ D.S, KK i (D.p r) (D.q r) ψ)
def lt := D.l0+∑ r ∈ D.S, D.lam r
def C := D.H/2+(2*D.J1-D.J)+2*D.lt+((ip D.K0 D.K0-2*D.J1*ip D.K0 D.φ+D.J1^2)/D.l0+∑ r ∈ D.S, ip (D.K r) (D.K r)/D.lam r)/2
def Q (f : Space → ℝ) := (∫ y, D.a.1 y^2*(f y-D.p0.1 y*ip D.φ f-∑ r ∈ D.S, (D.p r).1 y*ip (D.q r) f)^2) - ip D.K0 f*ip D.φ f - (D.J1-D.J+D.lt)*(ip D.φ f*ip D.φ f)
variable {D} (O : D.Ok)
include O
lemma one (hi : i ∉ t) (A : Anti t ψ) : 2*(⟪KK i D.φ D.φ ψ, EE t D.K0 D.φ ψ⟫+∑ r ∈ D.S, ⟪KK i D.φ (D.q r) ψ, EE t (D.K r) D.φ ψ⟫)
    - (D.J+D.H/2)*⟪KK i D.φ D.φ ψ, EE t D.φ D.φ ψ⟫ - 2*⟪D.res i ψ, D.res i ψ⟫ ≤ ∑ j ∈ Finset.univ.erase i, ∫ x : Cf, D.V (x i) (x j)*ψ.1 x^2 := by
  have ne {j} (h : j ∈ t) : i ≠ j := fun e => hi (e ▸ h)
  refine le_trans ?_ (Finset.sum_le_sum_of_subset_of_nonneg (s := t) (fun j h => by simp [(ne h).symm]) fun j _ _ => integral_nonneg fun x => by simpa using O.le _ _ _ 0)
  --> ⊢ … ≤ ∑ i_1 ∈ t, ∫ (x : Cf), D.V (x i) (x i_1) * ↑ψ x ^ 2
  obtain ⟨X,hX⟩ : ∃ X, X = ∑ j ∈ t, mu O.k i j (KK j D.χ D.φ (KK i D.m D.φ ψ)) := ⟨_,rfl⟩
  have h1 : 2*⟪ma D.a i ψ, X⟫-D.J*⟪KK i D.φ D.φ ψ, EE t D.φ D.φ ψ⟫ ≤ ∑ j ∈ t, ∫ x : Cf, D.V (x i) (x j)*ψ.1 x^2 := by
    simp only [hX, EE_ap, Form.Sr, Finset.mul_sum, ← Finset.sum_sub_distrib]; refine Finset.sum_le_sum fun j h => ?_
    --> j : Fin 242;  h : j ∈ t
    --> ⊢ 2 * ⟪(ma D.a i) ψ, mu ⋯ i j ((KK j D.χ D.φ) ((KK i D.m D.φ) ψ))⟫ - D.J * ⟪(KK i D.φ D.φ) ψ, (KK j D.φ D.φ) ψ⟫ ≤ …
    have := O.w.at i j; have := O.V.at i j
    --> this✝ : Gro fun x => D.w (x i) (x j);  this : Gro fun x => D.V (x i) (x j)
    rw [J, ← dbl_eq (ne h) O.n O.w, MF_eq, ← integral_const_mul, ← isub (by dec) (by dec)]
    --> ⊢ ∫ (x : Cf), 2 * (↑((ma D.a i) ψ) x * ↑(mu ⋯ i j ((KK j D.χ D.φ) ((KK i D.m D.φ) ψ))) x) - D.w (x i) (x j) * ↑((KK j D.χ D.φ) ((KK i D.m D.φ) ψ)) x ^ 2 ≤ …
    exact integral_mono (Dec.int (by dec)) (Dec.int (by dec)) fun x => O.le ..
  have h2 : ⟪X, X⟫ ≤ D.H*⟪KK i D.φ D.φ ψ, EE t D.φ D.φ ψ⟫ := by
    simp only [hX, EE_ap, Form.Sr, Form.Sl, Finset.mul_sum]; refine Finset.sum_le_sum fun j h => ?_
    --> j : Fin 242;  h : j ∈ t
    --> ⊢ ∑ i_1 ∈ t, ⟪mu ⋯ i i_1 ((KK i_1 D.χ D.φ) ((KK i D.m D.φ) ψ)), mu ⋯ i j ((KK j D.χ D.φ) ((KK i D.m D.φ) ψ))⟫ ≤ D.H * ⟪(KK i D.φ D.φ) ψ, (KK j D.φ D.φ) ψ⟫
    rw [H, ← dbl_eq (ne h) O.n (w := fun x y => D.k x y^2) (Gro.pow O.k 2), ← Finset.add_sum_erase _ _ h]
    --> ⊢ ⟪…, mu ⋯ i j ((KK j D.χ D.φ) ((KK i D.m D.φ) ψ))⟫ + ∑ x ∈ t.erase j, ⟪mu ⋯ i x ((KK x D.χ D.φ) ((KK i D.m D.φ) ψ)), mu ⋯ i j ((KK j D.χ D.φ) ((KK i D.m D.φ) ψ))⟫ ≤ ∫ (x : Cf), D.k (x i) (x j) ^ 2 * ↑((KK j D.χ D.φ) ((KK i D.m D.φ) ψ)) x ^ 2
    refine add_le_of_le_of_nonpos (icongr fun x => by rw [mu_ap]; ring).le (Finset.sum_nonpos fun l hl => ?_)
    --> l : Fin 242;  hl : l ∈ t.erase j
    --> ⊢ ⟪mu ⋯ i l ((KK l D.χ D.φ) ((KK i D.m D.φ) ψ)), mu ⋯ i j ((KK j D.χ D.φ) ((KK i D.m D.φ) ψ))⟫ ≤ 0
    obtain ⟨a,b⟩ := Finset.mem_erase.1 hl
    --> a : l ≠ j;  b : l ∈ t
    refine cross_le (ne b) (ne h) a.symm (fun x => ?_) _ _
    --> x : Cf  ⊢ ↑((KK i D.m D.φ) ψ) (x ∘ ⇑(Equiv.swap j l)) = -↑((KK i D.m D.φ) ψ) x
    rw [K_swap (A j h l b a.symm), Equiv.swap_apply_of_ne_of_ne (ne h) (ne b)]
  have h3 {p K} (e : IsKp D.a D.m D.χ D.k p K) (q) : ⟪KK i D.φ q ψ, EE t K D.φ ψ⟫ = ⟪ma D.a i (KK i p q ψ), X⟫ := by
    simp only [hX, EE_ap, Form.Sr]; /-> ⊢ ∑ i_1 ∈ t, ⟪(KK i D.φ q) ψ, (KK i_1 K D.φ) ψ⟫ = ∑ i_1 ∈ t, ⟪(ma D.a i) ((KK i p q) ψ), mu ⋯ i i_1 ((KK i_1 D.χ D.φ) ((KK i D.m D.φ) ψ))⟫ -/ exact scongr fun j h => (kp_eq (ne h) O.n O.k e q).symm
  rw [h3 O.K0, scongr fun r h => h3 (O.K r h).1 _]
  --> ⊢ 2 * (⟪(ma D.a i) ((KK i D.p0 D.φ) ψ), X⟫ + ∑ i_1 ∈ D.S, ⟪(ma D.a i) ((KK i (D.p i_1) (D.q i_1)) ψ), X⟫) - … - 2 * ⟪D.res i ψ, D.res i ψ⟫ ≤ …
  have h4 : ⟪D.res i ψ, X⟫ = ⟪D.res i ψ, X⟫ := rfl
  conv_rhs at h4 => simp only [res, map_sub, map_sum, Form.ul, Form.Sl]
  --> h4 : ⟪D.res i ψ, X⟫ = ⟪(ma D.a i) ψ, X⟫ - ⟪(ma D.a i) ((KK i D.p0 D.φ) ψ), X⟫ - ∑ i_1 ∈ D.S, ⟪(ma D.a i) ((KK i (D.p i_1) (D.q i_1)) ψ), X⟫
  linarith [MF.am MF_nn (D.res i ψ) X two_pos, neg_abs_le ⟪D.res i ψ, X⟫]
lemma nn_lo (A : Anti s ψ) (B : Anti t ψ) (d : Disjoint s t) : 0 ≤ ⟪ψ-EE s D.φ D.φ ψ, ψ-EE t D.φ D.φ ψ⟫ := by
  have c (f) : EE t D.φ D.φ (EE s D.φ D.φ f) = EE s D.φ D.φ (EE t D.φ D.φ f) := by
    simp only [EE_ap, map_sum]; rw [Finset.sum_comm]
    --> ⊢ ∑ y ∈ t, ∑ x ∈ s, (KK y D.φ D.φ) ((KK x D.φ D.φ) f) = ∑ x ∈ t, ∑ i ∈ s, (KK i D.φ D.φ) ((KK x D.φ D.φ) f)
    exact Finset.sum_congr rfl fun i hi => Finset.sum_congr rfl fun j hj => K_comm (by rintro rfl; exact Finset.disjoint_left.1 d ‹_› ‹_›) ..
  have a {s} (A : Anti s ψ) : EE s D.φ D.φ (EE s D.φ D.φ ψ) = EE s D.φ D.φ ψ := by simp [E_mul, T_zero A, O.n]
  have b : EE s D.φ D.φ (EE s D.φ D.φ (EE t D.φ D.φ ψ)) = EE s D.φ D.φ (EE t D.φ D.φ ψ) := by simp only [← c, a A]
  have := MF_nn (ψ-EE s D.φ D.φ ψ-EE t D.φ D.φ ψ+EE s D.φ D.φ (EE t D.φ D.φ ψ))
  --> this : 0 ≤ ⟪ψ - (EE s D.φ D.φ) ψ - (EE t D.φ D.φ) ψ + (EE s D.φ D.φ) ((EE t D.φ D.φ) ψ), ψ - (EE s D.φ D.φ) ψ - (EE t D.φ D.φ) ψ + (EE s D.φ D.φ) ((EE t D.φ D.φ) ψ)⟫
  flin at this ⊢; simp only [E_adj, c, a A, a B, b] at this ⊢; /-> ⊢ 0 ≤ ⟪ψ, ψ⟫ - ⟪ψ, (EE s D.φ D.φ) ψ⟫ - (⟪ψ, (EE t D.φ D.φ) ψ⟫ - ⟪ψ, (EE s D.φ D.φ) ((EE t D.φ D.φ) ψ)⟫) -/ linarith
lemma two (A : Anti s ψ) (B : Anti t ψ) (d : Disjoint s t) : 2*⟪ψ, EE t D.K0 D.φ ψ⟫-D.J*⟪ψ, EE t D.φ D.φ ψ⟫+(2*D.J1-D.J+2*D.lt)*⟪ψ, EE s D.φ D.φ ψ⟫
    - D.C*⟪ψ, ψ⟫ - 2*∑ i ∈ s, ⟪D.res i ψ, D.res i ψ⟫ ≤ ∑ i ∈ s, ∑ j ∈ Finset.univ.erase i, ∫ x : Cf, D.V (x i) (x j)*ψ.1 x^2 := by
  refine le_trans ?_ (Finset.sum_le_sum fun i hi => one O (Finset.disjoint_left.1 d hi) B)
  --> ⊢ … ≤ ∑ i ∈ s, (2 * (⟪(KK i D.φ D.φ) ψ, (EE t D.K0 D.φ) ψ⟫ + ∑ r ∈ D.S, ⟪(KK i D.φ (D.q r)) ψ, (EE t (D.K r) D.φ) ψ⟫) - (D.J + D.H / 2) * ⟪(KK i D.φ D.φ) ψ, (EE t D.φ D.φ) ψ⟫ - 2 * ⟪D.res i ψ, D.res i ψ⟫)
  simp only [Finset.sum_sub_distrib, Finset.sum_add_distrib, ← Finset.mul_sum, Finset.sum_comm (s := s) (t := D.S)]
  --> ⊢ … ≤ 2 * (∑ x ∈ s, ⟪(KK x D.φ D.φ) ψ, (EE t D.K0 D.φ) ψ⟫ + ∑ y ∈ D.S, ∑ x ∈ s, ⟪(KK x D.φ (D.q y)) ψ, (EE t (D.K y) D.φ) ψ⟫) - (D.J + D.H / 2) * ∑ i ∈ s, … - 2 * ∑ i ∈ s, ⟪D.res i ψ, D.res i ψ⟫
  simp only [← Form.Sl _ s, ← EE_ap]
  --> ⊢ … ≤ 2 * (⟪(EE s D.φ D.φ) ψ, (EE t D.K0 D.φ) ψ⟫ + ∑ x ∈ D.S, ⟪(EE s D.φ (D.q x)) ψ, (EE t (D.K x) D.φ) ψ⟫) - (D.J + D.H / 2) * ⟪(EE s D.φ D.φ) ψ, (EE t D.φ D.φ) ψ⟫ - 2 * ∑ i ∈ s, ⟪D.res i ψ, D.res i ψ⟫
  have k (X : MB) (K : O1) {l : ℝ} (p : 0 < l) (h : ⟪X, X⟫ ≤ ⟪ψ, ψ⟫-⟪ψ, EE s D.φ D.φ ψ⟫) : |⟪X, EE t K D.φ ψ⟫| ≤ l*(⟪ψ, ψ⟫-⟪ψ, EE s D.φ D.φ ψ⟫)+ip K K/l*(⟪ψ, ψ⟫/4) := by
    have b := pauli2 B K D.φ; rw [O.n] at b
    --> b : ⟪(EE t K D.φ) ψ, (EE t K D.φ) ψ⟫ ≤ ip ↑K ↑K * (1 * ⟪ψ, ψ⟫)
    linear_combination MF.am MF_nn X (EE t K D.φ ψ) (d := 2*l) (by positivity)/2+l*h+(1/l/4)*b
  have h1 := Finset.sum_le_sum fun r (h : r ∈ D.S) => (neg_le_abs _).trans (k _ (D.K r) (O.K r h).2.2 (hole A O.n (O.K r h).2.1.uu ((ip_sy ..).trans (O.K r h).2.1.pu)))
  --> h1 : ∑ i ∈ D.S, -⟪(EE s D.φ (D.q i)) ψ, (EE t (D.K i) D.φ) ψ⟫ ≤ ∑ i ∈ D.S, (D.lam i * (⟪ψ, ψ⟫ - ⟪ψ, (EE s D.φ D.φ) ψ⟫) + ip ↑(D.K i) ↑(D.K i) / D.lam i * (⟪ψ, ψ⟫ / 4))
  simp only [Finset.sum_neg_distrib, Finset.sum_add_distrib, ← Finset.sum_mul] at h1
  --> h1 : -∑ x ∈ D.S, ⟪(EE s D.φ (D.q x)) ψ, (EE t (D.K x) D.φ) ψ⟫ ≤ (∑ i ∈ D.S, D.lam i) * (⟪ψ, ψ⟫ - ⟪ψ, (EE s D.φ D.φ) ψ⟫) + (∑ i ∈ D.S, ip ↑(D.K i) ↑(D.K i) / D.lam i) * (⟪ψ, ψ⟫ / 4)
  have h2 := (le_abs_self _).trans (k _ (D.K0-D.J1 • D.φ) O.l0 (hole_sq A O.n).le)
  --> h2 : ⟪ψ - (EE s D.φ D.φ) ψ, (EE t (D.K0 - D.J1 • D.φ) D.φ) ψ⟫ ≤ D.l0 * (⟪ψ, ψ⟫ - ⟪ψ, (EE s D.φ D.φ) ψ⟫) + ip ↑(D.K0 - D.J1 • D.φ) ↑(D.K0 - D.J1 • D.φ) / D.l0 * (⟪ψ, ψ⟫ / 4)
  have e1 : EE t (D.K0-D.J1 • D.φ) D.φ ψ = EE t D.K0 D.φ ψ-D.J1 • EE t D.φ D.φ ψ := by
    ext; /-> x✝ : Cf  ⊢ ↑((EE t (D.K0 - D.J1 • D.φ) D.φ) ψ) x✝ = ↑((EE t D.K0 D.φ) ψ - D.J1 • (EE t D.φ D.φ) ψ) x✝ -/ simp [EE_ap, KK_ap, sub_mul, Finset.mul_sum, mul_assoc]
  have e2 : ip (D.K0-D.J1 • D.φ : O1) (D.K0-D.J1 • D.φ : O1) = ip D.K0 D.K0-2*D.J1*ip D.K0 D.φ+D.J1^2*ip D.φ D.φ := by
    simp only [show ∀ a b : O1, ip a b = (GF Space).f a b from fun _ _ => rfl]; flin; rw [Form.sy _ D.φ D.K0]; /-> ⊢ (GF Space).f D.K0 D.K0 - D.J1 * (GF Space).f D.K0 D.φ - D.J1 * ((GF Space).f D.K0 D.φ - D.J1 * (GF Space).f D.φ D.φ) = (GF Space).f D.K0 D.K0 - 2 * D.J1 * (GF Space).f D.K0 D.φ + D.J1 ^ 2 * (GF Space).f D.φ D.φ -/ ring
  rw [e1, e2, O.n] at h2
  --> h2 : ⟪ψ - (EE s D.φ D.φ) ψ, (EE t D.K0 D.φ) ψ - D.J1 • (EE t D.φ D.φ) ψ⟫ ≤ … + (ip ↑D.K0 ↑D.K0 - 2 * D.J1 * ip ↑D.K0 ↑D.φ + D.J1 ^ 2 * 1) / D.l0 * (⟪ψ, ψ⟫ / 4)
  have h3 := mul_nonneg (sub_nonneg.2 O.J) (nn_lo O A B d)
  --> h3 : 0 ≤ (2 * D.J1 - D.J) * ⟪ψ - (EE s D.φ D.φ) ψ, ψ - (EE t D.φ D.φ) ψ⟫
  have a := pauli2 A D.φ D.φ; have b := pauli2 B D.φ D.φ
  --> a : ⟪(EE s D.φ D.φ) ψ, (EE s D.φ D.φ) ψ⟫ ≤ ip ↑D.φ ↑D.φ * (ip ↑D.φ ↑D.φ * ⟪ψ, ψ⟫)
  --> b : ⟪(EE t D.φ D.φ) ψ, (EE t D.φ D.φ) ψ⟫ ≤ ip ↑D.φ ↑D.φ * (ip ↑D.φ ↑D.φ * ⟪ψ, ψ⟫)
  have c := MF_nn (EE s D.φ D.φ ψ-EE t D.φ D.φ ψ)
  --> c : 0 ≤ ⟪(EE s D.φ D.φ) ψ - (EE t D.φ D.φ) ψ, (EE s D.φ D.φ) ψ - (EE t D.φ D.φ) ψ⟫
  have : 0 ≤ D.H := by unfold H dbl; /-> ⊢ 0 ≤ ∫ (x : Space), ↑D.m x ^ 2 * ∫ (y : Space), ↑D.χ y ^ 2 * (fun x y => D.k x y ^ 2) x y -/ positivity
  flin at h2 h3 c; rw [MF.sy (EE s _ _ _) ψ] at h3; rw [O.n] at a b; rw [MF.sy (EE t _ _ _) (EE s _ _ _)] at c
  --> a : ⟪(EE s D.φ D.φ) ψ, (EE s D.φ D.φ) ψ⟫ ≤ 1 * (1 * ⟪ψ, ψ⟫)
  --> b : ⟪(EE t D.φ D.φ) ψ, (EE t D.φ D.φ) ψ⟫ ≤ 1 * (1 * ⟪ψ, ψ⟫)
  --> h2 : ⟪ψ, (EE t D.K0 D.φ) ψ⟫ - ⟪(EE s D.φ D.φ) ψ, (EE t D.K0 D.φ) ψ⟫ - D.J1 * (⟪ψ, (EE t D.φ D.φ) ψ⟫ - ⟪(EE s D.φ D.φ) ψ, (EE t D.φ D.φ) ψ⟫) ≤ …
  --> h3 : 0 ≤ (2 * D.J1 - D.J) * (⟪ψ, ψ⟫ - ⟪ψ, (EE s D.φ D.φ) ψ⟫ - (⟪ψ, (EE t D.φ D.φ) ψ⟫ - ⟪(EE s D.φ D.φ) ψ, (EE t D.φ D.φ) ψ⟫))
  --> c : 0 ≤ ⟪(EE s D.φ D.φ) ψ, (EE s D.φ D.φ) ψ⟫ - ⟪(EE s D.φ D.φ) ψ, (EE t D.φ D.φ) ψ⟫ - (⟪(EE s D.φ D.φ) ψ, (EE t D.φ D.φ) ψ⟫ - ⟪(EE t D.φ D.φ) ψ, (EE t D.φ D.φ) ψ⟫)
  unfold C lt; /-> ⊢ … + (2 * D.J1 - D.J + 2 * (D.l0 + ∑ r ∈ D.S, D.lam r)) * ⟪ψ, (EE s D.φ D.φ) ψ⟫ - (D.H / 2 + (2 * D.J1 - D.J) + 2 * (D.l0 + ∑ r ∈ D.S, D.lam r) + ((ip ↑D.K0 ↑D.K0 - 2 * D.J1 * ip ↑D.K0 ↑D.φ + D.J1 ^ 2) / D.l0 + ∑ r ∈ D.S, ip ↑(D.K r) ↑(D.K r) / D.lam r) / 2) * ⟪ψ, ψ⟫ - 2 * ∑ i ∈ s, ⟪D.res i ψ, D.res i ψ⟫ ≤ … -/ linear_combination 2*h1+2*h2+h3+D.H/4*(a+b+c)
lemma pterm (A : Anti s ψ) (B : Anti sᶜ ψ) : ∃ v, Lf ψ D.Q v ∧ 0 ≤ (∑ i, ∑ j ∈ Finset.univ.erase i, ∫ x : Cf, D.V (x i) (x j)*ψ.1 x^2)+2*v+2*D.C*⟪ψ, ψ⟫ := by
  unfold Q
  --> ⊢ ∃ v, Lf ψ (fun f => (∫ (y : Space), ↑D.a y ^ 2 * (f y - ↑D.p0 y * ip (↑D.φ) f - ∑ r ∈ D.S, ↑(D.p r) y * ip (↑(D.q r)) f) ^ 2) - ip (↑D.K0) f * ip (↑D.φ) f - (D.J1 - D.J + D.lt) * (ip (↑D.φ) f * ip (↑D.φ) f)) v ∧ …
  refine ⟨_, ((Lf.of (fun i x => (D.res i ψ).1 x*(D.res i ψ).1 x) (fun _ => Dec.int (by dec)) fun i x => ?_).sub (.ob ψ _ _)).sub ((Lf.ob ψ _ _).mul _), ?_⟩
  --> i : Fin 242;  x : Fin 242 → Space
  --> ⊢ ∫ (y : Space), ↑(D.res i ψ) (update x i y) * ↑(D.res i ψ) (update x i y) = ∫ (y : Space), ↑D.a y ^ 2 * (sl i (↑ψ) x y - ↑D.p0 y * ip (↑D.φ) (sl i (↑ψ) x) - ∑ r ∈ D.S, ↑(D.p r) y * ip (↑(D.q r)) (sl i (↑ψ) x)) ^ 2
  · refine icongr fun y => ?_
    --> y : Space
    --> ⊢ ↑(D.res i ψ) (update x i y) * ↑(D.res i ψ) (update x i y) = ↑D.a y ^ 2 * (sl i (↑ψ) x y - ↑D.p0 y * ip (↑D.φ) (sl i (↑ψ) x) - ∑ r ∈ D.S, ↑(D.p r) y * ip (↑(D.q r)) (sl i (↑ψ) x)) ^ 2
    simp only [res, ma_ap, Submodule.coe_sub, Pi.sub_apply, Submodule.coe_sum, Finset.sum_apply, KK_ap, sl_upd, Function.update_self, sl]; /-> ⊢ ↑D.a y * (↑ψ (update x i y) - ↑D.p0 y * ip (↑D.φ) (sl i (↑ψ) x) - ∑ c ∈ D.S, ↑(D.p c) y * ip (↑(D.q c)) (sl i (↑ψ) x)) * (↑D.a y * (↑ψ (update x i y) - ↑D.p0 y * ip (↑D.φ) (sl i (↑ψ) x) - ∑ c ∈ D.S, ↑(D.p c) y * ip (↑(D.q c)) (sl i (↑ψ) x))) = ↑D.a y ^ 2 * (↑ψ (update x i y) - ↑D.p0 y * ip (↑D.φ) (sl i (↑ψ) x) - ∑ c ∈ D.S, ↑(D.p c) y * ip (↑(D.q c)) (sl i (↑ψ) x)) ^ 2 -/ ring
  --> ⊢ 0 ≤ … + 2 * ((∑ i, ∫ (x : Cf), ↑(D.res i ψ) x * ↑(D.res i ψ) x) - ⟪ψ, (EE Finset.univ D.K0 D.φ) ψ⟫ - (D.J1 - D.J + D.lt) * ⟪ψ, (EE Finset.univ D.φ D.φ) ψ⟫) + 2 * D.C * ⟪ψ, ψ⟫
  simp only [← MF_eq, E_split s, Form.ar, ← Finset.sum_add_sum_compl s]
  --> ⊢ 0 ≤ ((∑ i ∈ s, …) + ∑ i ∈ sᶜ, ∑ j ∈ Finset.univ.erase i, ∫ (x : Cf), D.V (x i) (x j) * ↑ψ x ^ 2) + 2 * (∑ i ∈ s, ⟪D.res i ψ, D.res i ψ⟫ + ∑ i ∈ sᶜ, ⟪D.res i ψ, D.res i ψ⟫ - (⟪ψ, (EE s D.K0 D.φ) ψ⟫ + ⟪ψ, (EE sᶜ D.K0 D.φ) ψ⟫) - (D.J1 - D.J + D.lt) * (⟪ψ, (EE s D.φ D.φ) ψ⟫ + ⟪ψ, (EE sᶜ D.φ D.φ) ψ⟫)) + 2 * D.C * ⟪ψ, ψ⟫
  linarith [two O A B disjoint_compl_right, two O B A disjoint_compl_left]
end PD
end
end PartI

section PartJ0
open Numerics
lemma k_gnt : ∀ a < 16, ∀ b < 16, (∀ j < gtN (16*a+b), gtV (8*(16*a+b)+j) % 64 < 49 ∧ deg (gtV (8*(16*a+b)+j) % 64) ≤ deg a+deg b ∧ (deg a+deg b+deg (gtV (8*(16*a+b)+j) % 64)) % 2 = 0) ∧
  peq (pmul (hp a) (hp b)) (psum (gtN (16*a+b)) fun j => psm ((((gtV (8*(16*a+b)+j) / 64 % 4096 : ℕ) : ℚ)-2048)/(gtV (8*(16*a+b)+j) / 262144 : ℕ))
    (pmul (hp (gtV (8*(16*a+b)+j) % 64)) (pr2 ((deg a+deg b-deg (gtV (8*(16*a+b)+j) % 64))/2)))) := by
  intro a h; /-> a : ℕ;  h : a < 16 -/ interval_cases a <;> decide +kernel
end PartJ0

section PartJ
noncomputable section
open MeasureTheory Real Numerics
open Finset (range)
/-! Completing the square in one Gaussian channel. -/
section Chan
variable {ι : Type} {S : Finset ι}
def Pw (S : Finset ι) (f : ι → Space → ℝ) (N : ι → ι → ℝ) (G : Cf → ℝ) := ∃ d : ι → ℝ, ∀ x v ξ, 0 ≤ G x*v^2+2*∑ k ∈ S, (∑ j, f k (x j)-d k)*v*ξ k+sqf S N ξ ξ
lemma Pw.sum (n : ℕ) {f : ℕ → _} {N : ℕ → _} {G : ℕ → _} (h : ∀ q < n, Pw S (f q) (N q) (G q)) :
    Pw S (fun k y => ∑ q ∈ range n, f q k y) (fun k l => ∑ q ∈ range n, N q k l) fun x => ∑ q ∈ range n, G q x := by
  induction n with
  --> h : ∀ q < 0, Pw S (f q) (N q) (G q)
  --> ⊢ Pw S (fun k y => ∑ q ∈ range 0, f q k y) (fun k l => ∑ q ∈ range 0, N q k l) fun x => ∑ q ∈ range 0, G q x
  | zero => exact ⟨0, by simp [sqf]⟩
  | succ n i =>
    --> i : (∀ q < n, Pw S (f q) (N q) (G q)) → Pw S (fun k y => ∑ q ∈ range n, f q k y) (fun k l => ∑ q ∈ range n, N q k l) fun x => ∑ q ∈ range n, G q x
    --> h : ∀ q < n + 1, Pw S (f q) (N q) (G q)
    --> ⊢ Pw S (fun k y => ∑ q ∈ range (n + 1), f q k y) (fun k l => ∑ q ∈ range (n + 1), N q k l) fun x => ∑ q ∈ range (n + 1), G q x
    obtain ⟨d,a⟩ := i fun q _ => h q (by omega); obtain ⟨e,b⟩ := h n (by omega)
    --> d : ι → ℝ
    --> a : ∀ (x : Cf) (v : ℝ) (ξ : ι → ℝ), 0 ≤ (fun x => ∑ q ∈ range n, G q x) x * v ^ 2 + 2 * ∑ k ∈ S, (∑ j, (fun k y => ∑ q ∈ range n, f q k y) k (x j) - d k) * v * ξ k + sqf S (fun k l => ∑ q ∈ range n, N q k l) ξ ξ
    --> e : ι → ℝ
    --> b : ∀ (x : Cf) (v : ℝ) (ξ : ι → ℝ), 0 ≤ G n x * v ^ 2 + 2 * ∑ k ∈ S, (∑ j, f n k (x j) - e k) * v * ξ k + sqf S (N n) ξ ξ
    refine ⟨d+e, fun x v ξ => ?_⟩
    --> x : Cf;  v : ℝ;  ξ : ι → ℝ
    --> ⊢ 0 ≤ (fun x => ∑ q ∈ range (n + 1), G q x) x * v ^ 2 + 2 * ∑ k ∈ S, (∑ j, … k (x j) - (d + e) k) * v * ξ k + sqf S … ξ ξ
    have a := a x v ξ; have b := b x v ξ
    --> a : 0 ≤ (fun x => ∑ q ∈ range n, G q x) x * v ^ 2 + 2 * ∑ k ∈ S, (∑ j, (fun k y => ∑ q ∈ range n, f q k y) k (x j) - d k) * v * ξ k + sqf S (fun k l => ∑ q ∈ range n, N q k l) ξ ξ
    --> b : 0 ≤ G n x * v ^ 2 + 2 * ∑ k ∈ S, (∑ j, f n k (x j) - e k) * v * ξ k + sqf S (N n) ξ ξ
    simp only [sqf, Finset.sum_range_succ, Pi.add_apply, add_mul, sub_mul, Finset.sum_add_distrib, Finset.sum_sub_distrib] at a b ⊢; linarith
lemma Pw.mono {f f' N N' G G'} (h : Pw S f N G) (a : ∀ k ∈ S, ∀ y, f k y = f' k y) (b : ∀ k ∈ S, ∀ l ∈ S, N k l = N' k l) (c : ∀ x, G x ≤ G' x) : Pw S f' N' G' := by
  obtain ⟨d,h⟩ := h; refine ⟨d, fun x v ξ => (h x v ξ).trans (add_le_add (add_le_add (by grw [c]) (le_of_eq ?_)) (le_of_eq ?_))⟩
  --> d : ι → ℝ
  --> h : ∀ (x : Cf) (v : ℝ) (ξ : ι → ℝ), 0 ≤ G x * v ^ 2 + 2 * ∑ k ∈ S, (∑ j, f k (x j) - d k) * v * ξ k + sqf S N ξ ξ
  --> x : Cf;  v : ℝ;  ξ : ι → ℝ
  --> ⊢ 2 * ∑ k ∈ S, (∑ j, f k (x j) - d k) * v * ξ k = 2 * ∑ k ∈ S, (∑ j, f' k (x j) - d k) * v * ξ k
  · congr 1; /-> ⊢ ∑ k ∈ S, (∑ j, f k (x j) - d k) * v * ξ k = ∑ k ∈ S, (∑ j, f' k (x j) - d k) * v * ξ k -/ exact scongr fun k h => by simp only [a k h]
  --> d : ι → ℝ
  --> h : ∀ (x : Cf) (v : ℝ) (ξ : ι → ℝ), 0 ≤ G x * v ^ 2 + 2 * ∑ k ∈ S, (∑ j, f k (x j) - d k) * v * ξ k + sqf S N ξ ξ
  --> x : Cf;  v : ℝ;  ξ : ι → ℝ  ⊢ sqf S N ξ ξ = sqf S N' ξ ξ
  · exact scongr fun k h => scongr fun l i => by rw [b k h l i]
lemma chan {θ c : Space → ℝ} {h : ι → Space → ℝ} (g) [OK g] (d1 : Gro θ) (p : ∀ z, 0 ≤ θ z) (d2 : Dec c) (d3 : ∀ k, Dec fun z => h k z) :
    Pw S (fun k y => ∫ z, θ z*h k z*sp g y z) (fun k l => ∫ z, θ z*h k z*h l z)
      fun x => ∑ i, ∑ j, (∫ z, θ z*(sp g (x i) z*sp g (x j) z))-2*∑ i, (∫ z, θ z*c z*sp g (x i) z)+∫ z, θ z*c z*c z := by
  refine ⟨fun k => ∫ z, θ z*h k z*c z, fun x v ξ => ?_⟩
  --> x : Cf;  v : ℝ;  ξ : ι → ℝ
  --> ⊢ 0 ≤ (fun x => …) x * v ^ 2 + 2 * ∑ k ∈ S, (∑ j, (fun k y => ∫ (z : Space), θ z * h k z * sp g y z) k (x j) - (fun k => ∫ (z : Space), θ z * h k z * c z) k) * v * ξ k + sqf S (fun k l => ∫ (z : Space), θ z * h k z * h l z) ξ ξ
  have : 0 ≤ ∫ z, (∑ i, ∑ j, θ z*(sp g (x i) z*sp g (x j) z)-2*∑ i, θ z*c z*sp g (x i) z+θ z*c z*c z)*v^2+2*∑ k ∈ S, (∑ j, θ z*h k z*sp g (x j) z-θ z*h k z*c z)*v*ξ k+∑ k ∈ S, ∑ l ∈ S, θ z*h k z*h l z*(ξ k*ξ l) := by
    refine integral_nonneg fun z => (mul_nonneg (p z) (sq_nonneg ((∑ i, sp g (x i) z-c z)*v+∑ k ∈ S, h k z*ξ k))).trans_eq ?_
    --> z : Space  ⊢ θ z * ((∑ i, sp g (x i) z - c z) * v + ∑ k ∈ S, h k z * ξ k) ^ 2 = …
    have a (k l) : θ z*h k z*h l z*(ξ k*ξ l) = θ z*(h k z*ξ k*(h l z*ξ l)) := by ring
    have b (k w) : (θ z*h k z*w-θ z*h k z*c z)*v*ξ k = θ z*(w-c z)*v*(h k z*ξ k) := by ring
    simp only [a, b, ← Finset.mul_sum, ← Finset.sum_mul]; /-> ⊢ … = (θ z * ((∑ i, sp g (x i) z) * ∑ i, sp g (x i) z) - 2 * (θ z * c z * ∑ i, sp g (x i) z) + θ z * c z * c z) * v ^ 2 + 2 * (θ z * (∑ i, sp g (x i) z - c z) * v * ∑ k ∈ S, h k z * ξ k) + θ z * ((∑ k ∈ S, h k z * ξ k) * ∑ k ∈ S, h k z * ξ k) -/ ring
  ilin at this; /-> this : 0 ≤ (((∑ x_1, ∑ i, ∫ (x_2 : Space), θ x_2 * (sp g (x x_1) x_2 * sp g (x i) x_2)) - 2 * ∑ i, ∫ (x_1 : Space), θ x_1 * c x_1 * sp g (x i) x_1) + ∫ (x : Space), θ x * c x * c x) * v ^ 2 + 2 * ∑ x_1 ∈ S, ((∑ i, ∫ (x_2 : Space), θ x_2 * h x_1 x_2 * sp g (x i) x_2) - ∫ (x : Space), θ x * h x_1 x * c x) * v * ξ x_1 + ∑ x ∈ S, ∑ x_1 ∈ S, (∫ (a : Space), θ a * h x a * h x_1 a) * (ξ x * ξ x_1) -/ exact this
lemma gg_eq {t} (h : 0 < t) (x y) : ∫ z, sp (.one 1 (2*t)) x z*sp (.one 1 (2*t)) y z = vol (2*(2*t))*exp (-t*n2 (x-y)) := by
  simp only [sp, ev_one, one_mul, ← ga.eq_1, ga_mul (show 0 < 2*t+2*t by positivity), integral_const_mul]
  --> ⊢ ga (2 * t * (2 * t) / (2 * t + 2 * t)) (y - x) * ∫ (a : Space), ga (2 * t + 2 * t) (a - (x + (2 * t / (2 * t + 2 * t)) • (y - x))) = vol (2 * (2 * t)) * ga t (x - y)
  rw [int_ga (by positivity), mul_comm, two_mul (2*t), ga, n2_rev, ga]; congr 4; field_simp; /-> ⊢ 2 = 1 + 1 -/ ring
lemma ker_le {t W} [h : Pos t] {θ : Space → ℝ} (d : Gro θ) (p : ∀ z, θ z ≤ W) (x : Cf) : ∑ i, ∑ j, (∫ z, θ z*(sp (.one 1 (2*t)) (x i) z*sp (.one 1 (2*t)) (x j) z)) ≤
    ∑ i, ((∫ z, θ z*sp (.one 1 (2*(2*t))) (x i) z)+∑ j ∈ Finset.univ.erase i, W*vol (2*(2*t))*exp (-t*n2 (x i-x j))) := by
  refine Finset.sum_le_sum fun i hi => ?_
  --> i : Fin 242;  hi : i ∈ Finset.univ
  --> ⊢ ∑ j, ∫ (z : Space), θ z * (sp (GS.one 1 (2 * t)) (x i) z * sp (GS.one 1 (2 * t)) (x j) z) ≤ (∫ (z : Space), θ z * sp (GS.one 1 (2 * (2 * t))) (x i) z) + ∑ j ∈ Finset.univ.erase i, W * vol (2 * (2 * t)) * rexp (-t * n2 (x i - x j))
  rw [← Finset.add_sum_erase _ _ hi]; refine add_le_add (icongr fun z => ?_).le (Finset.sum_le_sum fun j _ => ?_)
  --> z : Space  ⊢ θ z * (sp (GS.one 1 (2 * t)) (x i) z * sp (GS.one 1 (2 * t)) (x i) z) = …
  · simp only [sp, ev_one, one_mul, ← exp_add]; /-> ⊢ θ z * rexp (-(2 * t) * n2 (z - x i) + -(2 * t) * n2 (z - x i)) = θ z * rexp (-(2 * (2 * t)) * n2 (z - x i)) -/ ring_nf
  --> j : Fin 242;  x✝ : j ∈ Finset.univ.erase i
  --> ⊢ ∫ (z : Space), θ z * (sp (GS.one 1 (2 * t)) (x i) z * sp (GS.one 1 (2 * t)) (x j) z) ≤ W * vol (2 * (2 * t)) * rexp (-t * n2 (x i - x j))
  · rw [mul_assoc, ← gg_eq h.p, ← integral_const_mul]
    --> ⊢ … ≤ ∫ (a : Space), W * (sp (GS.one 1 (2 * t)) (x i) a * sp (GS.one 1 (2 * t)) (x j) a)
    exact integral_mono (Dec.int (by dec)) (Dec.int (by dec)) fun z => mul_le_mul_of_nonneg_right (p z) (by simp only [sp, ev_one]; /-> z : Space  ⊢ 0 ≤ 1 * rexp (-(2 * t) * n2 (z - x i)) * (1 * rexp (-(2 * t) * n2 (z - x j))) -/ positivity)
end Chan

/-! Non-spherical one-centre functions. -/
def gf (n : ℕ) (c : ℕ → ℕ → ℝ) (G : ℕ → ℕ → GS) (R x : Space) := ∑ a ∈ range 16, ∑ i ∈ range n, c a i*sf a (G (deg a) i) R x
section
variable (G H : ℕ → ℕ → GS) [∀ l i, OK (G l i)] [∀ l i, OK (H l i)] {f : Space → ℝ}
lemma gf_d (n c R) : Dec fun x => gf n c G R x := by unfold gf; /-> ⊢ Dec fun x => ∑ a ∈ range 16, ∑ i ∈ range n, c a i * sf a (G (deg a) i) R x -/ dec
lemma ip_gf (n c R) (d : Gro f) : ip (gf n c G R) f = ∑ a ∈ range 16, ∑ i ∈ range n, c a i*ip (sf a (G (deg a) i) R) f := by
  simp only [ip, gf, Finset.sum_mul, mul_assoc]; /-> ⊢ ∫ (x : Space), ∑ x_1 ∈ range 16, ∑ x_2 ∈ range n, c x_1 x_2 * (sf x_1 (G (deg x_1) x_2) R x * f x) = ∑ a ∈ range 16, ∑ i ∈ range n, c a i * ∫ (x : Space), sf a (G (deg a) i) R x * f x -/ ilin
lemma int_gf {θ} (n c R) (e : Gro θ) (d : Gro f) : ∫ z, θ z*gf n c G R z*f z = ∑ a ∈ range 16, ∑ i ∈ range n, c a i*∫ z, θ z*sf a (G (deg a) i) R z*f z := by
  simp only [gf, Finset.sum_mul, Finset.mul_sum, mul_left_comm (θ _) (c _ _), mul_assoc (c _ _)]; /-> ⊢ ∫ (z : Space), ∑ x ∈ range 16, ∑ x_1 ∈ range n, c x x_1 * (θ z * sf x (G (deg x) x_1) R z * f z) = … -/ ilin
lemma int_gf2 {θ} (n c R m d Q) (e : Gro θ) : ∫ z, θ z*gf n c G R z*gf m d H Q z = ∑ b ∈ range 16, ∑ j ∈ range m, d b j*∑ a ∈ range 16, ∑ i ∈ range n, c a i*∫ z, θ z*sf a (G (deg a) i) R z*sf b (H (deg b) j) Q z := by
  simp only [mul_right_comm _ (gf n c G R _) (gf m d H Q _), int_gf H _ _ _ e (gf_d G n c R).gro]
  --> ⊢ ∑ a ∈ range 16, ∑ i ∈ range m, d a i * ∫ (z : Space), θ z * sf a (H (deg a) i) Q z * gf n c G R z = …
  simp only [mul_right_comm _ (sf _ _ _ _) (gf n c G R _), int_gf G _ _ _ e (sf_d (H _ _) _ Q).gro]
lemma gaunt {a b} (ha : a < 16) (hb : b < 16) (x) : SH a x*SH b x = ∑ c ∈ range 49, if deg c ≤ deg a+deg b ∧ (deg a+deg b+deg c)%2 = 0 then gnt a b c*(SH c x*n2 x^((deg a+deg b-deg c)/2)) else 0 := by
  obtain ⟨p,e⟩ := k_gnt a ha b hb
  --> p : ∀ j < gtN (16 * a + b), gtV (8 * (16 * a + b) + j) % 64 < 49 ∧ deg (gtV (8 * (16 * a + b) + j) % 64) ≤ deg a + deg b ∧ (deg a + deg b + deg (gtV (8 * (16 * a + b) + j) % 64)) % 2 = 0
  --> e : peq (pmul (hp a) (hp b)) (psum (gtN (16 * a + b)) fun j => psm ((↑(gtV (8 * (16 * a + b) + j) / 64 % 4096) - 2048) / ↑(gtV (8 * (16 * a + b) + j) / 262144)) (pmul (hp (gtV (8 * (16 * a + b) + j) % 64)) (pr2 ((deg a + deg b - deg (gtV (8 * (16 * a + b) + j) % 64)) / 2)))) = true
  have e := pev_eq e x
  --> e : pev (pmul (hp a) (hp b)) x = pev … x
  simp only [pev_mul, pev_sum, pev_sm, pev_r2] at e
  --> e : pev (hp a) x * pev (hp b) x = ∑ x_1 ∈ range (gtN (16 * a + b)), ↑((↑(gtV (8 * (16 * a + b) + x_1) / 64 % 4096) - 2048) / ↑(gtV (8 * (16 * a + b) + x_1) / 262144)) * (pev (hp (gtV (8 * (16 * a + b) + x_1) % 64)) x * n2 x ^ ((deg a + deg b - deg (gtV (8 * (16 * a + b) + x_1) % 64)) / 2))
  rw [SH, SH, mul_mul_mul_comm, e]
  --> ⊢ (nrmS a)⁻¹ * (nrmS b)⁻¹ * ∑ x_1 ∈ range (gtN (16 * a + b)), ↑((↑(gtV (8 * (16 * a + b) + x_1) / 64 % 4096) - 2048) / ↑(gtV (8 * (16 * a + b) + x_1) / 262144)) * (pev (hp (gtV (8 * (16 * a + b) + x_1) % 64)) x * n2 x ^ ((deg a + deg b - deg (gtV (8 * (16 * a + b) + x_1) % 64)) / 2)) = …
  simp only [gnt, Finset.sum_mul, Finset.mul_sum, Finset.ite_sum_zero]; rw [Finset.sum_comm]
  refine scongr fun j hj => ?_
  --> j : ℕ;  hj : j ∈ range (gtN (16 * a + b))  ⊢ (long)
  obtain ⟨p,q⟩ := p j (mr hj)
  --> p : gtV (8 * (16 * a + b) + j) % 64 < 49
  --> q : deg (gtV (8 * (16 * a + b) + j) % 64) ≤ deg a + deg b ∧ (deg a + deg b + deg (gtV (8 * (16 * a + b) + j) % 64)) % 2 = 0
  --> ⊢ (long)
  generalize gtV (8*(16*a+b)+j) = v at *
  --> v : ℕ;  p : v % 64 < 49;  q : deg (v % 64) ≤ deg a + deg b ∧ (deg a + deg b + deg (v % 64)) % 2 = 0
  --> ⊢ (nrmS a)⁻¹ * (nrmS b)⁻¹ * (↑((↑(v / 64 % 4096) - 2048) / ↑(v / 262144)) * (pev (hp (v % 64)) x * n2 x ^ ((deg a + deg b - deg (v % 64)) / 2))) = ∑ x_1 ∈ range 49, if deg x_1 ≤ deg a + deg b ∧ (deg a + deg b + deg x_1) % 2 = 0 then (if v % 64 = x_1 then (↑(v / 64 % 4096) - 2048) / ↑(v / 262144) * nrmS x_1 / nrmS a / nrmS b else 0) * (SH x_1 x * n2 x ^ ((deg a + deg b - deg x_1) / 2)) else 0
  rw [Finset.sum_eq_single_of_mem _ (Finset.mem_range.2 p) fun c _ h => by simp [h.symm], if_pos q, if_pos rfl, SH]
  --> ⊢ … = … * nrmS (v % 64) / nrmS a / nrmS b * ((nrmS (v % 64))⁻¹ * pev (hp (v % 64)) x * n2 x ^ ((deg a + deg b - deg (v % 64)) / 2))
  have := (nrm_sq p).1; push_cast; /-> this : nrmS (v % 64) ≠ 0  ⊢ (nrmS a)⁻¹ * (nrmS b)⁻¹ * (… * (pev (hp (v % 64)) x * …)) = (↑(v / 64 % 4096) - 2048) / ↑(v / 262144) * nrmS (v % 64) / nrmS a / nrmS b * ((nrmS (v % 64))⁻¹ * pev (hp (v % 64)) x * n2 x ^ ((deg a + deg b - deg (v % 64)) / 2)) -/ field_simp
/-- A function in the product basis. -/
def pf (n m : ℕ) (w : ℕ → ℕ → ℕ → ℕ → ℕ → ℝ) (G : ℕ → ℕ → GS) (H : ℕ → GS) (R x : Space) := ∑ c ∈ range 49, ∑ l ∈ range 4, ∑ k ∈ range 4,
  ∑ i ∈ range (if deg c ≤ l+k ∧ (l+k+deg c)%2 = 0 then n else 0), ∑ j ∈ range m, w c l k i j*rf c (((G l i).mul (H j)).up ((l+k-deg c)/2)) R x
def pw (K : ℕ) (f u : ℕ → ℕ → ℕ → ℝ) (c l k i j : ℕ) := ∑ a ∈ range (2*l+1), ∑ b ∈ range (2*k+1), gnt (l*l+a) (k*k+b) c*∑ r ∈ range K, f r (l*l+a) i*u r (k*k+b) j
lemma sum16 (F : ℕ → ℕ → ℝ) : ∑ a ∈ range 16, F (deg a) a = ∑ l ∈ range 4, ∑ a ∈ range (2*l+1), F l (l*l+a) := by
  simp [Finset.sum_range_succ, deg, add_assoc]
lemma gf_mul (H : ℕ → GS) [∀ i, OK (H i)] (K n m f u R x) : ∑ r ∈ range K, gf n (f r) G R x*gf m (u r) (fun _ => H) R x = pf n m (pw K f u) G H R x := by
  obtain ⟨T,hT⟩ : ∃ T : ℕ → ℕ → ℕ → ℕ → ℕ → ℕ → ℝ, ∀ r l a k b c, T r l a k b c = ∑ i ∈ range (if deg c ≤ l+k ∧ (l+k+deg c)%2 = 0 then n else 0), ∑ j ∈ range m, gnt a b c*(f r a i*u r b j)*rf c (((G l i).mul (H j)).up ((l+k-deg c)/2)) R x := ⟨_, fun _ _ _ _ _ _ => rfl⟩
  trans ∑ r ∈ range K, ∑ c ∈ range 49, ∑ a ∈ range 16, ∑ b ∈ range 16, T r (deg a) a (deg b) b c
  --> ⊢ … = ∑ r ∈ range K, ∑ c ∈ range 49, ∑ a ∈ range 16, ∑ b ∈ range 16, T r (deg a) a (deg b) b c
  · refine scongr fun r _ => ?_
    --> r : ℕ;  x✝ : r ∈ range K
    --> ⊢ gf n (f r) G R x * gf m (u r) (fun x => H) R x = ∑ c ∈ range 49, ∑ a ∈ range 16, ∑ b ∈ range 16, T r (deg a) a (deg b) b c
    rw [gf, gf, Finset.sum_mul_sum, Finset.sum_comm (s := range 49)]; refine scongr fun a ha => ?_
    --> a : ℕ;  ha : a ∈ range 16
    --> ⊢ ∑ j ∈ range 16, (∑ i ∈ range n, f r a i * sf a (G (deg a) i) R x) * ∑ i ∈ range m, u r j i * sf j (H i) R x = ∑ x ∈ range 49, ∑ b ∈ range 16, T r (deg a) a (deg b) b x
    rw [Finset.sum_comm]; refine scongr fun b hb => ?_
    --> b : ℕ;  hb : b ∈ range 16
    --> ⊢ … * ∑ i ∈ range m, u r b i * sf b (H i) R x = ∑ x ∈ range 49, T r (deg a) a (deg b) b x
    simp only [sf, mul_left_comm _ (SH _ _), ← Finset.mul_sum]
    --> ⊢ SH b (x - R) * ((SH a (x - R) * ∑ i ∈ range n, f r a i * sp (G (deg a) i) R x) * ∑ i ∈ range m, u r b i * sp (H i) R x) = …
    rw [← mul_assoc, ← mul_assoc, mul_comm (SH b _), gaunt (mr ha) (mr hb), mul_assoc, Finset.sum_mul]; refine scongr fun c _ => ?_
    --> c : ℕ;  x✝ : c ∈ range 49
    --> ⊢ (if deg c ≤ deg a + deg b ∧ (deg a + deg b + deg c) % 2 = 0 then gnt a b c * (SH c (x - R) * n2 (x - R) ^ ((deg a + deg b - deg c) / 2)) else 0) * ((∑ i ∈ range n, f r a i * sp (G (deg a) i) R x) * …) = T r (deg a) a (deg b) b c
    rw [hT]; split_ifs
    --> h✝ : deg c ≤ deg a + deg b ∧ (deg a + deg b + deg c) % 2 = 0
    --> ⊢ … * … = ∑ x_1 ∈ range n, ∑ j ∈ range m, gnt a b c * (f r a x_1 * u r b j) * rf c (GS.up ((deg a + deg b - deg c) / 2) ((G (deg a) x_1).mul (H j))) R x
    · rw [Finset.sum_mul_sum]; simp only [Finset.mul_sum, rf, sp, ev_up, ev_mul]; /-> ⊢ ∑ x_1 ∈ range n, ∑ i ∈ range m, … * (f r a x_1 * (G (deg a) x_1).ev (n2 (x - R)) * (u r b i * (H i).ev (n2 (x - R)))) = ∑ x_1 ∈ range n, ∑ x_2 ∈ range m, gnt a b c * (f r a x_1 * u r b x_2) * (SH c (x - R) * (n2 (x - R) ^ ((deg a + deg b - deg c) / 2) * ((G (deg a) x_1).ev (n2 (x - R)) * (H x_2).ev (n2 (x - R))))) -/ exact scongr fun _ _ => scongr fun _ _ => by ring
    --> h✝ : ¬(deg c ≤ deg a + deg b ∧ (deg a + deg b + deg c) % 2 = 0)
    --> ⊢ 0 * … = ∑ x_1 ∈ range 0, ∑ j ∈ range m, gnt a b c * (f r a x_1 * u r b j) * rf c (GS.up ((deg a + deg b - deg c) / 2) ((G (deg a) x_1).mul (H j))) R x
    · simp
  --> ⊢ ∑ r ∈ range K, ∑ c ∈ range 49, ∑ a ∈ range 16, ∑ b ∈ range 16, T r (deg a) a (deg b) b c = pf n m (pw K f u) G H R x
  rw [Finset.sum_comm]; refine scongr fun c _ => ?_
  --> c : ℕ;  x✝ : c ∈ range 49
  --> ⊢ ∑ x ∈ range K, ∑ a ∈ range 16, ∑ b ∈ range 16, T x (deg a) a (deg b) b c = ∑ l ∈ range 4, ∑ k ∈ range 4, ∑ i ∈ range (if deg c ≤ l + k ∧ (l + k + deg c) % 2 = 0 then n else 0), ∑ j ∈ range m, pw K f u c l k i j * rf c (GS.up ((l + k - deg c) / 2) ((G l i).mul (H j))) R x
  simp only [fun r l a => sum16 (T r l a · · c), fun r => sum16 fun l a => ∑ k ∈ range 4, ∑ b ∈ range (2*k+1), T r l a k (k*k+b) c]
  --> ⊢ ∑ x ∈ range K, ∑ l ∈ range 4, ∑ a ∈ range (2 * l + 1), ∑ k ∈ range 4, ∑ b ∈ range (2 * k + 1), T x l (l * l + a) k (k * k + b) c = …
  rw [Finset.sum_comm]; refine scongr fun l _ => ?_
  --> l : ℕ;  x✝ : l ∈ range 4  ⊢ ∑ x ∈ range K, … = …
  rw [Finset.sum_comm_cycle]; refine scongr fun k _ => ?_
  --> k : ℕ;  x✝ : k ∈ range 4
  --> ⊢ ∑ x ∈ range K, ∑ y ∈ range (2 * l + 1), ∑ b ∈ range (2 * k + 1), T x l (l * l + y) k (k * k + b) c = …
  simp only [hT, pw, Finset.sum_mul, Finset.mul_sum]
  simp only [Finset.sum_comm (s := range K)]; simp only [Finset.sum_comm (t := range m)]; simp only [Finset.sum_comm (t := range (ite _ _ _))]
lemma ip_rr {a b} (ha : a < 49) (hb : b < 49) (X Y : RS) [ROK X] [ROK Y] (R) : ∫ x, rf a X R x*rf b Y R x = if a = b then rip (deg a+1) X Y else 0 := by
  rw [polarR (Dec.int (by dec)) R, ← boole_mul, rip_eq, ← I1_mul]
  --> ⊢ (I1 fun r => r ^ 2 * av fun w => rf a X R (r • w + R) * rf b Y R (r • w + R)) = I1 fun x => (if a = b then 1 else 0) * ((x ^ 2) ^ (deg a + 1) * (X.ev (x ^ 2) * Y.ev (x ^ 2)))
  refine I1_congr fun r _ => ?_
  --> r : ℝ;  x✝ : 0 < r
  --> ⊢ (r ^ 2 * …) = (if a = b then 1 else 0) * ((r ^ 2) ^ (deg a + 1) * (X.ev (r ^ 2) * Y.ev (r ^ 2)))
  rw [av_congr (g := fun w => (r^deg a*r^deg b*X.ev (r^2)*Y.ev (r^2)) * (SH a w * SH b w)) fun w h => by simp [rf,SH_hom,n2_smul,h]; ring, av_mul, SH_orth ha hb]
  --> ⊢ r ^ 2 * (r ^ deg a * r ^ deg b * X.ev (r ^ 2) * Y.ev (r ^ 2) * if a = b then 1 else 0) = …
  split_ifs with h
  --> h : a = b  ⊢ r ^ 2 * (… * 1) = 1 * …
  · rw [h]; /-> ⊢ r ^ 2 * (r ^ deg b * r ^ deg b * X.ev (r ^ 2) * Y.ev (r ^ 2) * 1) = 1 * ((r ^ 2) ^ (deg b + 1) * (X.ev (r ^ 2) * Y.ev (r ^ 2))) -/ ring
  --> h : ¬a = b  ⊢ r ^ 2 * (… * 0) = 0 * …
  · simp
end
macro_rules | `(tactic| dec0) => `(tactic| ap gf_d)
lemma sq_fit {f g φ : Space → ℝ} (a : Dec f) (b : Dec g) (c : Dec φ) {η : ℝ} (p : 0 < η) :
    ip f φ^2 ≤ (1+η)*ip g φ^2+(1+1/η)*((∫ x, (f x-g x)^2)*ip φ φ) := by
  grw [sq_sp (ip f φ) (ip g φ) p]; gcongr _+_*?_
  --> ⊢ (ip f φ - ip g φ) ^ 2 ≤ (∫ (x : Space), (f x - g x) ^ 2) * ip φ φ
  have := (GF Space).cs (fun _ => ip_nn _) ⟨_, a.sub b⟩ ⟨φ,c⟩
  --> this : (GF Space).f ⟨fun x => f x - g x, ⋯⟩ ⟨φ, c⟩ ^ 2 ≤ (GF Space).f ⟨fun x => f x - g x, ⋯⟩ ⟨fun x => f x - g x, ⋯⟩ * (GF Space).f ⟨φ, c⟩ ⟨φ, c⟩
  simp only [GF, sub_mul _ _ (φ _)] at this; rw [isub (by dec) (by dec)] at this
  --> this : ((∫ (x : Space), f x * φ x) - ∫ (x : Space), g x * φ x) ^ 2 ≤ (∫ (x : Space), (f x - g x) * (f x - g x)) * ∫ (x : Space), φ x * φ x
  simpa only [sq, ip] using this

/-! The global argument, using the inversion symmetry. -/
def DV : Submodule ℝ (Space → ℝ) := ⟨⟨⟨{f | D1 f}, fun a b => D1.add a b⟩, D1.zero⟩, fun c _ h => D1.smul h c⟩
lemma DV1 (f : DV) : D1 f.1 := f.2
lemma DVd (f : DV) : Dec fun x => f.1 x := (DV1 f).d
macro_rules | `(tactic| dec0) => `(tactic| ap DVd)
def AF (κ : ℝ) : Form DV := ⟨fun f g => Af κ f g, by simp [Af, Ad, mul_comm], fun a b c => by
  --> ⊢ Af κ ↑(a + b) ↑c = Af κ ↑a ↑c + Af κ ↑b ↑c
  show Af κ (fun x => a.1 x+b.1 x) c = _
  --> ⊢ Af κ (fun x => ↑a x + ↑b x) ↑c = Af κ ↑a ↑c + Af κ ↑b ↑c
  unfold Af; rw [← iadd (Ad_d a.2 c.2 _) (Ad_d b.2 c.2 _)]; refine icongr fun x => ?_
  --> x : Space  ⊢ Ad κ (fun x => ↑a x + ↑b x) (↑c) x = Ad κ (↑a) (↑c) x + Ad κ (↑b) (↑c) x
  simp only [Ad, pd_add (DV1 a).c (DV1 b).c, Fin.sum_univ_three]; ring, fun r a b => by
  --> ⊢ Af κ ↑(r • a) ↑b = r * Af κ ↑a ↑b
  show Af κ (fun x => r*a.1 x) b = _
  --> ⊢ Af κ (fun x => r * ↑a x) ↑b = r * Af κ ↑a ↑b
  unfold Af; rw [← integral_const_mul]; refine icongr fun x => ?_
  --> x : Space  ⊢ Ad κ (fun x => r * ↑a x) (↑b) x = r * Ad κ (↑a) (↑b) x
  simp only [Ad, pd_mul contDiff_const (DV1 a).c, pd_const, Fin.sum_univ_three]; /-> ⊢ ((0 * ↑a x + r * pd 0 (↑a) x) * pd 0 (↑b) x + (0 * ↑a x + r * pd 1 (↑a) x) * pd 1 (↑b) x + (0 * ↑a x + r * pd 2 (↑a) x) * pd 2 (↑b) x) / 2 + κ * (r * ↑a x * ↑b x) = r * ((pd 0 (↑a) x * pd 0 (↑b) x + pd 1 (↑a) x * pd 1 (↑b) x + pd 2 (↑a) x * pd 2 (↑b) x) / 2 + κ * (↑a x * ↑b x)) -/ ring⟩
def WF (W : O1) : Form DV := ⟨fun f g => ∫ x, W.1 x*(f.1 x*g.1 x), by simp [mul_comm], fun a b c => by
  --> ⊢ ∫ (x : Space), ↑W x * (↑(a + b) x * ↑c x) = (∫ (x : Space), ↑W x * (↑a x * ↑c x)) + ∫ (x : Space), ↑W x * (↑b x * ↑c x)
  simp only [Submodule.coe_add, Pi.add_apply, add_mul, mul_add]; ilin, fun r a b => by simp [mul_assoc, mul_left_comm _ r, integral_const_mul]⟩
lemma Ad_nn {κ} (h : 0 ≤ κ) (f x) : 0 ≤ Ad κ f f x := by simp only [Ad, ← sq]; /-> ⊢ 0 ≤ (∑ x_1, pd x_1 f x ^ 2) / 2 + κ * f x ^ 2 -/ positivity
def iv (O : Space) : DV →ₗ[ℝ] DV := ⟨⟨fun f => ⟨fun x => f.1 (O-x), (DV1 f).refl O⟩, fun _ _ => rfl⟩, fun _ _ => rfl⟩
lemma iv_ap (O f) : (iv O f).1 = fun x => f.1 (O-x) := rfl
lemma iv_iv (O f) : iv O (iv O f) = f := by ext; /-> ⊢ ↑((iv O) ((iv O) f)) x✝ = ↑f x✝ -/ simp [iv_ap]
def Invt (O) (B : Form DV) := ∀ f g, B.f (iv O f) (iv O g) = B.f f g
lemma AF_inv (O κ) : Invt O (AF κ) := fun f g =>
  (icongr fun x => by simp [Ad, iv_ap, pd_refl (DV1 _).c]).trans (integral_sub_left_eq_self (Ad κ f g) volume O)
lemma WF_inv {O} {W : O1} (h : ∀ x, W.1 (O-x) = W.1 x) : Invt O (WF W) := fun f g =>
  (icongr fun x => by simp [iv_ap, h]).trans (integral_sub_left_eq_self (fun x => W.1 x*(f.1 x*g.1 x)) volume O)
def sgn (s : ℕ) : ℝ := if s = 0 then 1 else -1
def sy (O : Space) (s : ℕ) : DV →ₗ[ℝ] DV := (√2)⁻¹ • (.id+sgn s • iv O)
lemma sy_ap (O s f) : sy O s f = (√2)⁻¹ • (f+sgn s • iv O f) := rfl
lemma r2 (x : ℝ) : (√2)⁻¹*((√2)⁻¹*x) = x/2 := by field_simp; /-> ⊢ x * 2 = √2 ^ 2 * x -/ simp [mul_comm]
lemma Invt.sy {O B} (h : Invt O B) (s t f g) : B.f (sy O s f) (sy O t g) = (1+sgn s*sgn t)/2*B.f f g+(sgn s+sgn t)/2*B.f f (iv O g) := by
  rw [sy_ap, sy_ap, B.sl, B.sr, r2]; flin; rw [h, ← h (iv O f) g, iv_iv]; /-> ⊢ (B.f f g + sgn s * B.f f ((iv O) g) + sgn t * (B.f f ((iv O) g) + sgn s * B.f f g)) / 2 = … -/ ring
lemma Invt.same {O B} (h : Invt O B) (s f g) : B.f (_root_.sy O s f) (_root_.sy O s g) = B.f f g+sgn s*B.f f (iv O g) := by
  rw [h.sy, sgn]; /-> ⊢ (1 + (if s = 0 then 1 else -1) * if s = 0 then 1 else -1) / 2 * B.f f g + ((if s = 0 then 1 else -1) + if s = 0 then 1 else -1) / 2 * B.f f ((iv O) g) = B.f f g + (if s = 0 then 1 else -1) * B.f f ((iv O) g) -/ split_ifs <;> ring
lemma Invt.ne {O B} (h : Invt O B) (f g) : B.f (_root_.sy O 0 f) (_root_.sy O 1 g) = 0 ∧ B.f (_root_.sy O 1 f) (_root_.sy O 0 g) = 0 := by
  simp [h.sy, sgn]
lemma sy_sq (B : Form DV) (O f g) : B.f f g^2+B.f (iv O f) g^2 = B.f (sy O 0 f) g^2+B.f (sy O 1 f) g^2 := by
  simp [sy_ap, Form.sl, -smul_add, mul_pow, sgn, Form.al, Form.nl]; /-> ⊢ B.f f g ^ 2 + B.f ((iv O) f) g ^ 2 = 2⁻¹ * (B.f f g + B.f ((iv O) f) g) ^ 2 + 2⁻¹ * (B.f f g + -B.f ((iv O) f) g) ^ 2 -/ ring
def tri (M : ℕ → ℕ → ℝ) (i j : ℕ) : ℝ := if i < j then 0 else if i = j then M i j else 2*M i j
lemma psd_tri {n M} (h : psd n (tri M)) {N : ℕ → ℕ → ℝ} (e : ∀ i < n, ∀ j < n, M i j = N i j) (s : ∀ i j, N i j = N j i) (x) : 0 ≤ qf n N x := by
  have h := h x
  have k := add_nonneg h (h.trans_eq Finset.sum_comm)
  simp only [← Finset.sum_add_distrib] at k
  --> k : 0 ≤ ∑ x_1 ∈ range n, ∑ x_2 ∈ range n, (x x_1 * tri M x_1 x_2 * x x_2 + x x_2 * tri M x_2 x_1 * x x_1)
  have : 0 ≤ 2*qf n N x := by
    simp only [qf, Finset.mul_sum]; refine k.trans_eq (scongr fun i a => scongr fun j b => ?_)
    --> i : ℕ;  a : i ∈ range n;  j : ℕ;  b : j ∈ range n
    --> ⊢ x i * tri M i j * x j + x j * tri M j i * x i = 2 * (x i * N i j * x j)
    simp only [tri, e i (mr a) j (mr b), e j (mr b) i (mr a), s j i]; /-> ⊢ (x i * if i < j then 0 else if i = j then N i j else 2 * N i j) * x j + (x j * if j < i then 0 else if j = i then N i j else 2 * N i j) * x i = 2 * (x i * N i j * x j) -/ split_ifs <;> first | omega | ring
  linarith
def lcv (n : ℕ) (c : ℕ → ℝ) (X : ℕ → DV) := ∑ i ∈ range n, c i • X i
lemma lcv_l (B : Form DV) (n c X f) : B.f (lcv n c X) f = ∑ i ∈ range n, c i*B.f (X i) f := by rw [lcv]; /-> ⊢ B.f (∑ i ∈ range n, c i • X i) f = ∑ i ∈ range n, c i * B.f (X i) f -/ flin
lemma lcv_r (B : Form DV) (n c X f) : B.f f (lcv n c X) = ∑ i ∈ range n, c i*B.f f (X i) := by rw [lcv]; /-> ⊢ B.f f (∑ i ∈ range n, c i • X i) = ∑ i ∈ range n, c i * B.f f (X i) -/ flin
lemma qf_form (B : Form DV) (n X c) : qf n (fun i j => B.f (X i) (X j)) c = B.f (lcv n c X) (lcv n c X) := by
  rw [lcv_l]; simp only [lcv_r, Finset.mul_sum]; /-> ⊢ qf n (fun i j => B.f (X i) (X j)) c = ∑ x ∈ range n, ∑ i ∈ range n, c x * (c i * B.f (X x) (X i)) -/ exact scongr fun _ _ => scongr fun _ _ => by ring
lemma qf_add (n) (M N : ℕ → ℕ → ℝ) (x) : qf n (fun i j => M i j+N i j) x = qf n M x+qf n N x := by simp [qf, mul_add, add_mul, Finset.sum_add_distrib]
lemma qf_sub (n) (M N : ℕ → ℕ → ℝ) (x) : qf n (fun i j => M i j-N i j) x = qf n M x-qf n N x := by simp [qf, mul_sub, sub_mul]
lemma qf_mul (n c) (M : ℕ → ℕ → ℝ) (x) : qf n (fun i j => c*M i j) x = c*qf n M x := by simp [qf, Finset.mul_sum, mul_left_comm _ c, mul_assoc]
lemma qf_diag (n) (d x : ℕ → ℝ) : qf n (fun i j => if i = j then d i else 0) x = ∑ i ∈ range n, d i*x i^2 :=
  scongr fun i h => by simp [mr h]; ring
lemma qf_gram (n m) (B : ℕ → ℕ → ℝ) (x) : qf n (fun i j => ∑ r ∈ range m, B i r*B j r) x = ∑ r ∈ range m, (∑ i ∈ range n, x i*B i r)^2 := by
  simp only [qf, sq, Finset.sum_mul_sum]; simp only [Finset.mul_sum, Finset.sum_mul]; rw [Finset.sum_comm_cycle]
  --> ⊢ ∑ z ∈ range m, ∑ x_1 ∈ range n, ∑ y ∈ range n, x x_1 * (B x_1 z * B y z) * x y = ∑ x_1 ∈ range m, ∑ i ∈ range n, ∑ j ∈ range n, x i * B i x_1 * (x j * B j x_1)
  exact scongr fun _ _ => scongr fun _ _ => scongr fun _ _ => by ring
lemma block (A W : Form DV) (hA : ∀ a, 0 ≤ A.f a a) {nY nZ nR : ℕ} {Y Z Ψ Ξ : ℕ → DV} {g e e2 : ℝ} (p : 0 < g) (φ : DV) (SS : ℕ → ℕ → ℝ) (neg : ℝ)
    (h0 : ∀ t, 2*A.f (lcv nR t Ξ) φ-2*e*A.f (lcv nR t Ψ) φ-qf nR SS t ≤ neg)
    (h1 : ∀ x, 0 ≤ qf nY (fun i j => (if i = j then g else 0)-A.f (Y i) (Y j)+∑ r ∈ range nR, A.f (Y i) (Ξ r)*A.f (Y j) (Ξ r)) x)
    (h2 : ∀ t, A.f (lcv nR t Ξ) (lcv nR t Ξ)+g*(e2*A.f (lcv nR t Ψ) (lcv nR t Ψ)+W.f (lcv nR t Ψ) (lcv nR t Ψ)-∑ i ∈ range nZ, A.f (Z i) (lcv nR t Ψ)^2+qf nR SS t) ≤ ∑ r ∈ range nR, t r^2) :
    ∃ t, ∑ i ∈ range nY, A.f (Y i) φ^2-neg-2*e*A.f (lcv nR t Ψ) φ+e2*A.f (lcv nR t Ψ) (lcv nR t Ψ)+W.f (lcv nR t Ψ) (lcv nR t Ψ)-∑ i ∈ range nZ, A.f (Z i) (lcv nR t Ψ)^2 ≤ g*A.f φ φ := by
  have a := h1 fun i => A.f (Y i) φ
  --> a : 0 ≤ qf nY (fun i j => (if i = j then g else 0) - A.f (Y i) (Y j) + ∑ r ∈ range nR, A.f (Y i) (Ξ r) * A.f (Y j) (Ξ r)) fun i => A.f (Y i) φ
  simp only [qf_add, qf_sub, qf_diag, qf_gram, qf_form, ← lcv_l, ← Finset.mul_sum] at a
  --> a : 0 ≤ g * ∑ i ∈ range nY, A.f (Y i) φ ^ 2 - A.f (lcv nY (fun i => A.f (Y i) φ) Y) (lcv nY (fun i => A.f (Y i) φ) Y) + ∑ x ∈ range nR, A.f (lcv nY (fun i => A.f (Y i) φ) Y) (Ξ x) ^ 2
  have b := lcv_l A nY (fun i => A.f (Y i) φ) Y φ
  --> b : A.f (lcv nY (fun i => A.f (Y i) φ) Y) φ = ∑ i ∈ range nY, A.f (Y i) φ * A.f (Y i) φ
  generalize lcv nY _ Y = y at a b
  --> y : ↥DV;  a : 0 ≤ g * ∑ i ∈ range nY, A.f (Y i) φ ^ 2 - A.f y y + ∑ x ∈ range nR, A.f y (Ξ x) ^ 2
  --> b : A.f y φ = ∑ i ∈ range nY, A.f (Y i) φ * A.f (Y i) φ
  use fun r => A.f y (Ξ r)
  --> ⊢ … - 2 * e * A.f (lcv nR (fun r => A.f y (Ξ r)) Ψ) φ + e2 * A.f (lcv nR (fun r => A.f y (Ξ r)) Ψ) (lcv nR (fun r => A.f y (Ξ r)) Ψ) + W.f (lcv nR (fun r => A.f y (Ξ r)) Ψ) (lcv nR (fun r => A.f y (Ξ r)) Ψ) - ∑ i ∈ range nZ, A.f (Z i) (lcv nR (fun r => A.f y (Ξ r)) Ψ) ^ 2 ≤ g * A.f φ φ
  have c := lcv_r A nR (fun r => A.f y (Ξ r)) Ξ y
  --> c : A.f y (lcv nR (fun r => A.f y (Ξ r)) Ξ) = ∑ i ∈ range nR, A.f y (Ξ i) * A.f y (Ξ i)
  have d := h2 fun r => A.f y (Ξ r); have f := h0 fun r => A.f y (Ξ r)
  --> d : A.f (lcv nR (fun r => A.f y (Ξ r)) Ξ) (lcv nR (fun r => A.f y (Ξ r)) Ξ) + g * (e2 * A.f (lcv nR (fun r => A.f y (Ξ r)) Ψ) (lcv nR (fun r => A.f y (Ξ r)) Ψ) + W.f (lcv nR (fun r => A.f y (Ξ r)) Ψ) (lcv nR (fun r => A.f y (Ξ r)) Ψ) - ∑ i ∈ range nZ, A.f (Z i) (lcv nR (fun r => A.f y (Ξ r)) Ψ) ^ 2 + qf nR SS fun r => A.f y (Ξ r)) ≤ ∑ r ∈ range nR, A.f y (Ξ r) ^ 2
  --> f : (2 * A.f (lcv nR (fun r => A.f y (Ξ r)) Ξ) φ - 2 * e * A.f (lcv nR (fun r => A.f y (Ξ r)) Ψ) φ - qf nR SS fun r => A.f y (Ξ r)) ≤ neg
  generalize lcv nR _ Ξ = ξ at c d f
  --> ξ : ↥DV;  c : A.f y ξ = ∑ i ∈ range nR, A.f y (Ξ i) * A.f y (Ξ i)
  --> d : A.f ξ ξ + … ≤ ∑ r ∈ range nR, A.f y (Ξ r) ^ 2
  --> f : (2 * A.f ξ φ - 2 * e * A.f (lcv nR (fun r => A.f y (Ξ r)) Ψ) φ - qf nR SS fun r => A.f y (Ξ r)) ≤ neg
  have k := hA (g • φ-y+ξ); flin at k; rw [A.sy φ y, A.sy φ ξ, A.sy ξ y] at k
  --> k : 0 ≤ g * (g * A.f φ φ - A.f y φ + A.f ξ φ) - (g * A.f y φ - A.f y y + A.f y ξ) + (g * A.f ξ φ - A.f y ξ + A.f ξ ξ)
  simp only [← sq] at b c
  --> b : A.f y φ = ∑ x ∈ range nY, A.f (Y x) φ ^ 2;  c : A.f y ξ = ∑ x ∈ range nR, A.f y (Ξ x) ^ 2
  apply le_of_mul_le_mul_left _ p
  --> ⊢ g * (… - …) ≤ g * (g * A.f φ φ)
  linear_combination a+d+g*f+k-2*g*b-2*c
end
end PartJ

section PartK0
open Numerics
lemma dm {k n : ℕ} (h : k < n) (m : ℕ) : (k+m*n)/n = m ∧ (k+m*n)%n = k := by
  simp [Nat.add_mul_div_right _ _ (show 0 < n by omega), Nat.div_eq_of_lt h, Nat.mod_eq_of_lt h]
lemma bg_eq (c i j k : ℕ) : bg c i j k = bgD c i j k := by
  refine ite_eq_right_iff.2 fun ⟨a,b,d,e⟩ => ?_
  --> x✝ : j < msz 0 c 1 ∧ k < msz 0 c 2 ∧ (i < msz 0 c 0 ∧ j ≤ i) ∧ mblk 0 ((moff 0 c + (k + (j + i * msz 0 c 1) * msz 0 c 2)) / 256) = c
  --> a : j < msz 0 c 1;  b : k < msz 0 c 2;  d : i < msz 0 c 0 ∧ j ≤ i
  --> e : mblk 0 ((moff 0 c + (k + (j + i * msz 0 c 1) * msz 0 c 2)) / 256) = c
  --> ⊢ bgT (moff 0 c + (k + (j + i * msz 0 c 1) * msz 0 c 2)) = bgD c i j k
  unfold bgT; simp only [e, Nat.add_sub_cancel_left, dm a, dm b]; /-> ⊢ (if i < msz 0 c 0 ∧ j ≤ i then bgD c i j k else 0) = bgD c i j k -/ exact if_pos d
lemma half1_eq (c i j k : ℕ) : half1 c i j k = half1D c i j k := by
  refine ite_eq_right_iff.2 fun ⟨a,b,d,e⟩ => ?_
  --> x✝ : j < msz 1 c 1 ∧ k < msz 1 c 2 ∧ (i < msz 1 c 0 ∧ j < shl (dI c 0) i + tn (dI c 1) (128 + k) ∧ 0 < tn (dI c 1) (128 + k)) ∧ mblk 1 ((moff 1 c + (k + (j + i * msz 1 c 1) * msz 1 c 2)) / 256) = c
  --> a : j < msz 1 c 1;  b : k < msz 1 c 2
  --> d : i < msz 1 c 0 ∧ j < shl (dI c 0) i + tn (dI c 1) (128 + k) ∧ 0 < tn (dI c 1) (128 + k)
  --> e : mblk 1 ((moff 1 c + (k + (j + i * msz 1 c 1) * msz 1 c 2)) / 256) = c
  --> ⊢ half1T (moff 1 c + (k + (j + i * msz 1 c 1) * msz 1 c 2)) = half1D c i j k
  unfold half1T; simp only [e, Nat.add_sub_cancel_left, dm a, dm b]; /-> ⊢ (if i < msz 1 c 0 ∧ j < shl (dI c 0) i + tn (dI c 1) (128 + k) ∧ 0 < tn (dI c 1) (128 + k) then half1D c i j k else 0) = half1D c i j k -/ exact if_pos d
lemma rad1_eq (c i j k : ℕ) : rad1 c i j k = rad1D c i j k := by
  refine ite_eq_right_iff.2 fun ⟨a,b,d,e⟩ => ?_
  --> x✝ : j < msz 2 c 1 ∧ k < msz 2 c 2 ∧ (i < msz 2 c 0 ∧ k ≤ shl (dI c 0) i) ∧ mblk 2 ((moff 2 c + (k + (j + i * msz 2 c 1) * msz 2 c 2)) / 256) = c
  --> a : j < msz 2 c 1;  b : k < msz 2 c 2;  d : i < msz 2 c 0 ∧ k ≤ shl (dI c 0) i
  --> e : mblk 2 ((moff 2 c + (k + (j + i * msz 2 c 1) * msz 2 c 2)) / 256) = c
  --> ⊢ rad1T (moff 2 c + (k + (j + i * msz 2 c 1) * msz 2 c 2)) = rad1D c i j k
  unfold rad1T; simp only [e, Nat.add_sub_cancel_left, dm a, dm b]; /-> ⊢ (if i < msz 2 c 0 ∧ k ≤ shl (dI c 0) i then rad1D c i j k else 0) = rad1D c i j k -/ exact if_pos d
lemma base1_eq (c i j k : ℕ) : base1 c i j k = base1D c i j k := by
  refine ite_eq_right_iff.2 fun ⟨a,b,d,e⟩ => ?_
  --> x✝ : j < msz 3 c 1 ∧ k < msz 3 c 2 ∧ (i < msz 3 c 0 ∧ 0 < 1) ∧ mblk 3 ((moff 3 c + (k + (j + i * msz 3 c 1) * msz 3 c 2)) / 256) = c
  --> a : j < msz 3 c 1;  b : k < msz 3 c 2;  d : i < msz 3 c 0 ∧ 0 < 1
  --> e : mblk 3 ((moff 3 c + (k + (j + i * msz 3 c 1) * msz 3 c 2)) / 256) = c
  --> ⊢ base1T (moff 3 c + (k + (j + i * msz 3 c 1) * msz 3 c 2)) = base1D c i j k
  unfold base1T; simp only [e, Nat.add_sub_cancel_left, dm a, dm b]; /-> ⊢ (if i < msz 3 c 0 ∧ 0 < 1 then base1D c i j k else 0) = base1D c i j k -/ exact if_pos d
lemma sta1_eq (c i j k : ℕ) : sta1 c i j k = sta1D c i j k := by
  refine ite_eq_right_iff.2 fun ⟨a,b,d,e⟩ => ?_
  --> x✝ : j < msz 4 c 1 ∧ k < msz 4 c 2 ∧ (i < msz 4 c 0 ∧ 0 < 1) ∧ mblk 4 ((moff 4 c + (k + (j + i * msz 4 c 1) * msz 4 c 2)) / 256) = c
  --> a : j < msz 4 c 1;  b : k < msz 4 c 2;  d : i < msz 4 c 0 ∧ 0 < 1
  --> e : mblk 4 ((moff 4 c + (k + (j + i * msz 4 c 1) * msz 4 c 2)) / 256) = c
  --> ⊢ sta1T (moff 4 c + (k + (j + i * msz 4 c 1) * msz 4 c 2)) = sta1D c i j k
  unfold sta1T; simp only [e, Nat.add_sub_cancel_left, dm a, dm b]; /-> ⊢ (if i < msz 4 c 0 ∧ 0 < 1 then sta1D c i j k else 0) = sta1D c i j k -/ exact if_pos d
lemma stb1_eq (c i j k : ℕ) : stb1 c i j k = stb1D c i j k := by
  refine ite_eq_right_iff.2 fun ⟨a,b,d,e⟩ => ?_
  --> x✝ : j < msz 5 c 1 ∧ k < msz 5 c 2 ∧ (i < msz 5 c 0 ∧ 0 < 1) ∧ mblk 5 ((moff 5 c + (k + (j + i * msz 5 c 1) * msz 5 c 2)) / 256) = c
  --> a : j < msz 5 c 1;  b : k < msz 5 c 2;  d : i < msz 5 c 0 ∧ 0 < 1
  --> e : mblk 5 ((moff 5 c + (k + (j + i * msz 5 c 1) * msz 5 c 2)) / 256) = c
  --> ⊢ stb1T (moff 5 c + (k + (j + i * msz 5 c 1) * msz 5 c 2)) = stb1D c i j k
  unfold stb1T; simp only [e, Nat.add_sub_cancel_left, dm a, dm b]; /-> ⊢ (if i < msz 5 c 0 ∧ 0 < 1 then stb1D c i j k else 0) = stb1D c i j k -/ exact if_pos d
lemma half2_eq (c i j k : ℕ) : half2 c i j k = half2D c i j k := …  -- left out, as it's much like another proof
lemma rad2_eq (c i j k : ℕ) : rad2 c i j k = rad2D c i j k := …  -- left out, as it's much like another proof
lemma base2_eq (c i j k : ℕ) : base2 c i j k = base2D c i j k := …  -- left out, as it's much like another proof
lemma sta2_eq (c i j k : ℕ) : sta2 c i j k = sta2D c i j k := …  -- left out, as it's much like another proof
lemma stb2_eq (c i j k : ℕ) : stb2 c i j k = stb2D c i j k := …  -- left out, as it's much like another proof
lemma radH_eq (c i j k : ℕ) : radH c i j k = radHD c i j k := …  -- left out, as it's much like another proof
lemma radO_eq (c i j k : ℕ) : radO c i j k = radOD c i j k := …  -- left out, as it's much like another proof
lemma bip_eq (c i j k : ℕ) : bip c i j k = bipD c i j k := …  -- left out, as it's much like another proof
lemma Na_eq (c i j k : ℕ) : Na c i j k = NaD c i j k := …  -- left out, as it's much like another proof
lemma Nb_eq (c i j k : ℕ) : Nb c i j k = NbD c i j k := …  -- left out, as it's much like another proof
lemma Sa_eq (c i j k : ℕ) : Sa c i j k = SaD c i j k := …  -- left out, as it's much like another proof
lemma Sb_eq (c i j k : ℕ) : Sb c i j k = SbD c i j k := …  -- left out, as it's much like another proof
macro "fTh% " h:term:max : term => `(And.left $h)
macro "fNN% " h:term:max : term => `(And.left (And.right $h))
macro "fNuc% " h:term:max : term => `(And.left (And.right (And.right $h)))
macro "fEE% " h:term:max : term => `(And.left (And.right (And.right (And.right $h))))
macro "fTab% " h:term:max : term => `(And.left (And.right (And.right (And.right (And.right $h)))))
macro "fGrid% " h:term:max : term => `(And.left (And.right (And.right (And.right (And.right (And.right $h))))))
macro "fCr% " h:term:max : term => `(And.left (And.right (And.right (And.right (And.right (And.right (And.right $h)))))))
macro "fHigh% " h:term:max : term => `(And.left (And.right (And.right (And.right (And.right (And.right (And.right (And.right $h))))))))
macro "fP% " h:term:max : term => `(And.left (And.right (And.right (And.right (And.right (And.right (And.right (And.right (And.right $h)))))))))
macro "fPair% " h:term:max : term => `(And.left (And.right (And.right (And.right (And.right (And.right (And.right (And.right (And.right (And.right $h))))))))))
macro "fHS% " h:term:max : term => `(And.left (And.right (And.right (And.right (And.right (And.right (And.right (And.right (And.right (And.right (And.right $h)))))))))))
macro "fSlot% " h:term:max : term => `(And.left (And.right (And.right (And.right (And.right (And.right (And.right (And.right (And.right (And.right (And.right (And.right $h))))))))))))
macro "fInv% " h:term:max : term => `(And.left (And.right (And.right (And.right (And.right (And.right (And.right (And.right (And.right (And.right (And.right (And.right (And.right $h)))))))))))))
macro "fSph% " h:term:max : term => `(And.left (And.right (And.right (And.right (And.right (And.right (And.right (And.right (And.right (And.right (And.right (And.right (And.right (And.right $h))))))))))))))
macro "fNm% " h:term:max : term => `(And.left (And.right (And.right (And.right (And.right (And.right (And.right (And.right (And.right (And.right (And.right (And.right (And.right (And.right (And.right $h)))))))))))))))
macro "fOrb% " h:term:max : term => `(And.left (And.right (And.right (And.right (And.right (And.right (And.right (And.right (And.right (And.right (And.right (And.right (And.right (And.right (And.right (And.right $h))))))))))))))))
macro "fCls% " h:term:max : term => `(And.left (And.right (And.right (And.right (And.right (And.right (And.right (And.right (And.right (And.right (And.right (And.right (And.right (And.right (And.right (And.right (And.right $h)))))))))))))))))
macro "fMl% " h:term:max : term => `(And.left (And.right (And.right (And.right (And.right (And.right (And.right (And.right (And.right (And.right (And.right (And.right (And.right (And.right (And.right (And.right (And.right (And.right $h))))))))))))))))))
macro "fNP% " h:term:max : term => `(And.left (And.right (And.right (And.right (And.right (And.right (And.right (And.right (And.right (And.right (And.right (And.right (And.right (And.right (And.right (And.right (And.right (And.right (And.right $h)))))))))))))))))))
macro "fPP% " h:term:max : term => `(And.left (And.right (And.right (And.right (And.right (And.right (And.right (And.right (And.right (And.right (And.right (And.right (And.right (And.right (And.right (And.right (And.right (And.right (And.right (And.right $h))))))))))))))))))))
macro "fK% " h:term:max : term => `(And.left (And.right (And.right (And.right (And.right (And.right (And.right (And.right (And.right (And.right (And.right (And.right (And.right (And.right (And.right (And.right (And.right (And.right (And.right (And.right (And.right $h)))))))))))))))))))))
macro "fL% " h:term:max : term => `(And.left (And.right (And.right (And.right (And.right (And.right (And.right (And.right (And.right (And.right (And.right (And.right (And.right (And.right (And.right (And.right (And.right (And.right (And.right (And.right (And.right (And.right $h))))))))))))))))))))))
macro "fGl% " h:term:max : term => `(And.left (And.right (And.right (And.right (And.right (And.right (And.right (And.right (And.right (And.right (And.right (And.right (And.right (And.right (And.right (And.right (And.right (And.right (And.right (And.right (And.right (And.right (And.right $h)))))))))))))))))))))))
macro "fG2% " h:term:max : term => `(And.left (And.right (And.right (And.right (And.right (And.right (And.right (And.right (And.right (And.right (And.right (And.right (And.right (And.right (And.right (And.right (And.right (And.right (And.right (And.right (And.right (And.right (And.right (And.right $h))))))))))))))))))))))))
macro "fErr% " h:term:max : term => `(And.left (And.right (And.right (And.right (And.right (And.right (And.right (And.right (And.right (And.right (And.right (And.right (And.right (And.right (And.right (And.right (And.right (And.right (And.right (And.right (And.right (And.right (And.right (And.right (And.right $h)))))))))))))))))))))))))
macro "fE% " h:term:max : term => `(And.left (And.right (And.right (And.right (And.right (And.right (And.right (And.right (And.right (And.right (And.right (And.right (And.right (And.right (And.right (And.right (And.right (And.right (And.right (And.right (And.right (And.right (And.right (And.right (And.right (And.right $h))))))))))))))))))))))))))
macro "fGG% " h:term:max : term => `(And.left (And.right (And.right (And.right (And.right (And.right (And.right (And.right (And.right (And.right (And.right (And.right (And.right (And.right (And.right (And.right (And.right (And.right (And.right (And.right (And.right (And.right (And.right (And.right (And.right (And.right (And.right $h)))))))))))))))))))))))))))
macro "fR% " h:term:max : term => `(And.left (And.right (And.right (And.right (And.right (And.right (And.right (And.right (And.right (And.right (And.right (And.right (And.right (And.right (And.right (And.right (And.right (And.right (And.right (And.right (And.right (And.right (And.right (And.right (And.right (And.right (And.right (And.right $h))))))))))))))))))))))))))))
macro "fY% " h:term:max : term => `(And.left (And.right (And.right (And.right (And.right (And.right (And.right (And.right (And.right (And.right (And.right (And.right (And.right (And.right (And.right (And.right (And.right (And.right (And.right (And.right (And.right (And.right (And.right (And.right (And.right (And.right (And.right (And.right (And.right $h)))))))))))))))))))))))))))))
end PartK0

section PartK
noncomputable section
open MeasureTheory Real Numerics
open Finset (range)
/-! The concrete objects, and what the pointwise facts say about them. -/
instance (i) : Pos (pp i) := ⟨exp_pos _⟩
instance (k t i j) : Pos (pa k t i j) := ⟨exp_pos _⟩
instance (i) : Pos (tq i) := ⟨exp_pos _⟩
instance (i) : Pos (tP i) := ⟨exp_pos _⟩
instance (i) : Pos (ex i) := ⟨exp_pos _⟩
instance (i) : Pos (he i) := ⟨exp_pos _⟩
instance (t i) : Pos (oe t i) := ⟨exp_pos _⟩
lemma ppp (i) : 0 < pp i := exp_pos _
lemma tpp (t i) : 0 < tp t i := exp_pos _
lemma wqp (i) : 0 < wq i := exp_pos _
lemma cP0 (t) : 0 ≤ cP t := mul_nonneg (Nat.cast_nonneg _) (tpp ..).le
def GS.it (p : Prop) [Decidable p] (G H : GS) : GS := fun K => if p then G K else H K
def RS.it (p : Prop) [Decidable p] (G H : RS) : RS := fun K => if p then G K else H K
lemma git (p) [Decidable p] (G H) : GS.it p G H = if p then G else H := by unfold GS.it; /-> ⊢ (fun K => if p then G K else H K) = if p then G else H -/ split_ifs <;> rfl
lemma rit (p) [Decidable p] (G H) : RS.it p G H = if p then G else H := by unfold RS.it; split_ifs <;> rfl
instance (p) [Decidable p] (G H) [OK G] [OK H] : OK (.it p G H) := by rw [git]; /-> ⊢ OK (if p then G else H) -/ split_ifs <;> assumption
instance (p) [Decidable p] (G H) [ROK G] [ROK H] : ROK (.it p G H) := by rw [rit]; /-> ⊢ ROK (if p then G else H) -/ split_ifs <;> assumption
def Rr (A : ℕ) : Space := !₂[ps A 0, ps A 1, ps A 2]
def gl2 (n : ℕ) (c a : ℕ → ℝ) : GS := .sum n fun j => .one (c j) (a j)
instance (n c) (a : ℕ → ℝ) [∀ j, Pos (a j)] : OK (gl2 n c a) := by unfold gl2; /-> ⊢ OK (GS.sum n fun j => GS.one (c j) (a j)) -/ infer_instance
macro "gdef " n:ident a:ident* " := " b:term : command => `(def $n $[($a : ℕ)]* : GS := $b
  @[instance] theorem $(Lean.mkIdent (n.getId.appendAfter "_ok")) $[($a : ℕ)]* : OK ($n $a*) := (inferInstance : OK $b))
gdef pool k t i := gl2 (pn k t i) (pc k t i) (pa k t i)
gdef smG t q l i := GS.cv l (.it (q < nb) ((pool 0 t q).mul (.one 1 (he i))) (.one 1 (he i))) (.one (wq q) (2*tq q))
gdef YG t q := GS.cv 0 (.it (q < nb) ((pool 0 t q).mul (pool 1 t q)) (pool 1 t q)) (.one (wq q) (2*tq q))
gdef seG t q := (pool 0 t q).cv 0 (.one (wq q) (2*(2*tq q)))
gdef V1 t := gl2 (pn 2 t 0) (pv1 t) (pa 2 t 0)
gdef U1 t := gl2 (pn 2 t 0) (fun j => pc 2 t 0 j+pv1 t j) (pa 2 t 0)
gdef WG := (pool 3 0 1).mul (pool 3 0 1)
gdef NG t := ((pool 2 t 0).add (WG.smul (-cP t))).add (.sum nq fun q => (YG t q).add ((seG t q).smul (if q < nb then -1/2 else 0)))
gdef kG e := gl2 (nn 2) (fun m => wP m*ppar m 2^e) tP
gdef EG := (gl2 nq (fun q => wq q*vol (2*(2*tq q))) tq).add (kG 0)
gdef SG w t := GS.it (w = 0) (pool 2 t 2) (.it (w = 1) (.one (cP t) (pp 5)) (pool 0 t (w-2)))
gdef PG t l k := gl2 (pn 6 t l) (pC t l k) (pa 6 t l)
gdef PG1 t l k := gl2 (pn 6 t l) (pC1 t l k) (pa 6 t l)
gdef phG := (pool 3 0 0).smul phN
gdef p0G := phG.add (pool 3 0 4)
gdef pG l n := pool 4 0 (8*n+l)
gdef qG l n := ((pool 5 0 (8*n+l)).add (phG.smul (qO l n))).smul (qN l n)
gdef tG := GS.one 1 (pp 5)
abbrev KG (l) (p : GS) := (pool 3 0 3).mul (((((pool 3 0 1).mul (pool 3 0 2)).mul tG).mul p).cv l (kG 1))
gdef shG t n := gl2 (sn t n) (sc t n) fun i => ex (si t n i)
lemma dsq_eq (A B) : dsq A B = n2 (Rr B-Rr A) := rfl
lemma grid1 (k) (x : ℝ) : ∃ i < gn k+2, ∀ A, (dd k i A : ℝ) ≤ (x-pU A k)^2 := by
  obtain ⟨i,h,a,b⟩ : ∃ i < gn k+2, (i ≠ 0 → gr k (i-1) ≤ x) ∧ (i < gn k+1 → x ≤ gr k i) := by
    rcases cover (fun i => gr k i) (gn k) x with h|h|⟨j,a,b,c⟩
    --> h : x < ↑(gr k 0)
    · exact ⟨0, by simp [h.le]⟩
    --> h : ↑(gr k (gn k)) ≤ x
    · exact ⟨gn k+1, by simp [h]⟩
    --> j : ℕ;  a : j < gn k;  b : ↑(gr k j) ≤ x;  c : x ≤ ↑(gr k (j + 1))
    · exact ⟨j+1, by omega, by simp [b,c]⟩
  refine ⟨i,h,fun A => ?_⟩
  --> A : ℕ
  have S (m n : ℕ) (h : (m:ℝ)-n ≤ |x-pU A k|) : ((m-n : ℕ) : ℝ) ≤ |x-pU A k| := by rcases le_total m n with e|e <;> simp [e,h]
  rw [dd, Nat.cast_pow, ← sq_abs (x-_)]; gcongr 1; rw [Nat.cast_max]
  --> ⊢ max ↑(if i = 0 then 0 else gr k (i - 1) - pU A k) ↑(if i < gn k + 1 then pU A k - gr k i else 0) ≤ |x - ↑(pU A k)|
  refine max_le ?_ ?_ <;> split_ifs with e
  --> e : i = 0  ⊢ ↑0 ≤ |x - ↑(pU A k)|
  · simp
  --> e : ¬i = 0  ⊢ ↑(gr k (i - 1) - pU A k) ≤ |x - ↑(pU A k)|
  · exact S _ _ (by grw [a e]; /-> ⊢ x - ↑(pU A k) ≤ |x - ↑(pU A k)| -/ exact le_abs_self _)
  --> e : i < gn k + 1  ⊢ ↑(pU A k - gr k i) ≤ |x - ↑(pU A k)|
  · exact S _ _ (by grw [← b e, abs_sub_comm]; /-> ⊢ ↑(pU A k) - x ≤ |↑(pU A k) - x| -/ exact le_abs_self _)
  --> e : ¬i < gn k + 1  ⊢ ↑0 ≤ |x - ↑(pU A k)|
  · simp
variable (F : Facts)
include F
lemma th_nn {q} (h : q < nb) {t} (k : t < 3) (R x) : 0 ≤ sp (pool 0 t q) R x := NN.ok (nn 15) (pp 12) (pp 13) (qpar q 2) ((fTh% F) q h t k) (n2_nn _)
lemma b_nn {t} (k : t < 3) {s} (h : 0 ≤ s) : 0 ≤ (pool 2 t 2).ev s := NN.ok (nn 14) (pp 10) (pp 11) (tp t 11) ((fNN% F) t k).1 h
lemma par_ok {t} (k : t < 3) (s) (h : s ≥ 0) (x y : ℝ) : (pool 2 t 0).ev s*(x+y)^2 ≤ (U1 t).ev s*x^2+((pool 2 t 0).add (pool 2 t 1)).ev s*y^2 := by
  have a := NN.ok (G := V1 t) (nn 14) (pp 10) (pp 11) (tp t 9) ((fNN% F) t k).2.1 h
  --> a : 0 ≤ (V1 t).ev s
  have b := NN.ok (G := pool 2 t 1) (nn 14) (pp 10) (pp 11) (tp t 8) ((fNN% F) t k).2.2.1 h
  --> b : 0 ≤ (pool 2 t 1).ev s
  have c := NN.ok (G := ((V1 t).mul (pool 2 t 1)).add (((pool 2 t 0).mul (pool 2 t 0)).smul (-1))) (nn 14) (pp 10) (pp 11) (tp t 10) ((fNN% F) t k).2.2.2 h
  --> c : 0 ≤ (((V1 t).mul (pool 2 t 1)).add (GS.smul (-1) ((pool 2 t 0).mul (pool 2 t 0)))).ev s
  have e : (U1 t).ev s = (pool 2 t 0).ev s+(V1 t).ev s := by simp only [U1, V1, pool, gl2, ev_sum, ev_one, add_mul, Finset.sum_add_distrib]
  simp only [ev_add, ev_mul, ev_smul, e] at c ⊢
  --> c : 0 ≤ (V1 t).ev s * (pool 2 t 1).ev s + -1 * ((pool 2 t 0).ev s * (pool 2 t 0).ev s)
  --> ⊢ (pool 2 t 0).ev s * (x + y) ^ 2 ≤ ((pool 2 t 0).ev s + (V1 t).ev s) * x ^ 2 + ((pool 2 t 0).ev s + (pool 2 t 1).ev s) * y ^ 2
  generalize (pool 2 t 0).ev s = u at *; generalize (pool 2 t 1).ev s = w at *; generalize (V1 t).ev s = v at *
  --> u w : ℝ;  b : 0 ≤ w;  v : ℝ;  a : 0 ≤ v;  e : (U1 t).ev s = u + v;  c : 0 ≤ v * w + -1 * (u * u)
  --> ⊢ u * (x + y) ^ 2 ≤ (u + v) * x ^ 2 + (u + w) * y ^ 2
  have : 2*u*x*y ≤ v*x^2+w*y^2 := le_of_sq_le_sq (by linear_combination 4*(x*y)^2*c+sq_nonneg (v*x^2-w*y^2)) (by positivity)
  linarith
lemma nuc_ok {t} (k : t < 3) {x : ℝ} (h : 0 < x) : Zt t/x ≤ (NG t).ev (x^2)+tp t 3+tp t 2/x^2 :=
  NucOK.ok (n := tn t 4) (r := rg t) ((fNuc% F) t k).1 (by positivity) (tpp ..).le (fun _ => exp_pos _) ((fNuc% F) t k).2 h
lemma ee_ok {x : ℝ} (h : 0 < x) : EG.ev (x^2) ≤ 1/x := EEOK.ok (n := nn 4) (r := rg 6) (fEE% F) (fun _ => exp_pos _) h
lemma tab_ok {w t} (hw : w < nb+2) (ht : t < 3) {n : ℕ} (hn : n ≤ 10000) {s : ℝ} (h : n/100 ≤ s) : (SG w t).ev s ≤ tabN w t n/1048576 := by
  have H : -gTl ((SG w t).smul (-1)) 100 ≤ tabN w t 10000/1048576 ∧ ∀ n < 10000, tabN w t (n+1) ≤ tabN w t n ∧ ∀ j < nsub w t n+1,
    gUp (SG w t) ((n+j/(nsub w t n+1))/100) ((n+(j+1 : ℕ)/(nsub w t n+1))/100) ≤ tabN w t n/1048576 := (fTab% F) w hw t ht
  induction hn using Nat.decreasingInduction with
  --> h : ↑10000 / 100 ≤ s  ⊢ (SG w t).ev s ≤ ↑(tabN w t 10000) / 1048576
  | self => have := gTl_ok ((SG w t).smul (-1)) (x := 100) (s := s) (by push_cast at h; linarith); rw [ev_smul] at this; /-> this : gTl (GS.smul (-1) (SG w t)) 100 ≤ -1 * (SG w t).ev s -/ linarith [H.1]
  | of_succ n hn i =>
    --> hn : n < 10000;  i : ↑(n + 1) / 100 ≤ s → (SG w t).ev s ≤ ↑(tabN w t (n + 1)) / 1048576
    obtain ⟨a,b⟩ := H.2 n hn
    --> a : tabN w t (n + 1) ≤ tabN w t n
    --> b : ∀ j < nsub w t n + 1, gUp (SG w t) ((↑n + ↑j / (↑(nsub w t n) + 1)) / 100) ((↑n + ↑(j + 1) / (↑(nsub w t n) + 1)) / 100) ≤ ↑(tabN w t n) / 1048576
    rcases cover (fun j => (n+j/(nsub w t n+1))/100) (nsub w t n+1) s with k|k|⟨j,x,y,z⟩
    --> k : s < (↑n + ↑0 / (↑(nsub w t n) + 1)) / 100
    · simp at k; /-> k : s < ↑n / 100 -/ linarith
    --> k : (↑n + ↑(nsub w t n + 1) / (↑(nsub w t n) + 1)) / 100 ≤ s
    · grw [← a]; apply i; push_cast at k ⊢; /-> k : (↑n + (↑(nsub w t n) + 1) / (↑(nsub w t n) + 1)) / 100 ≤ s  ⊢ (↑n + 1) / 100 ≤ s -/ rwa [div_self (by positivity)] at k
    --> j : ℕ;  x : j < nsub w t n + 1;  y : (↑n + ↑j / (↑(nsub w t n) + 1)) / 100 ≤ s
    --> z : s ≤ (↑n + ↑(j + 1) / (↑(nsub w t n) + 1)) / 100
    · exact (gUp_ok _ y z).trans (b j x)
omit F in lemma k_ty : ∀ A < 184, ty A < 3 ∧ oy A < 18 ∧ pI A 1 ≤ pI A 0+100000 := by decide +kernel
lemma sum_ok {w} (hw : w < nb+2) (x : Space) : ∑ A ∈ range 184, sp (SG w (ty A)) (Rr A) x ≤ ((if w = 0 then nn 5 else 1048576 : ℕ) : ℝ)/1048576 := by
  obtain ⟨i,hi,a⟩ := grid1 0 (10000*(x 0+x 1)+200000)
  --> i : ℕ;  hi : i < gn 0 + 2
  --> a : ∀ (A : ℕ), ↑(dd 0 i A) ≤ (10000 * (x.ofLp 0 + x.ofLp 1) + 200000 - ↑(pU A 0)) ^ 2
  obtain ⟨j,hj,b⟩ := grid1 1 (10000*(x 0-x 1)+100000)
  --> j : ℕ;  hj : j < gn 1 + 2
  --> b : ∀ (A : ℕ), ↑(dd 1 j A) ≤ (10000 * (x.ofLp 0 - x.ofLp 1) + 100000 - ↑(pU A 1)) ^ 2
  obtain ⟨k,hk,c⟩ := grid1 2 (10000*x 2+100000)
  --> k : ℕ;  hk : k < gn 2 + 2;  c : ∀ (A : ℕ), ↑(dd 2 k A) ≤ (10000 * x.ofLp 2 + 100000 - ↑(pU A 2)) ^ 2
  grw [← (fGrid% F) w hw i hi j hj k hk, Nat.cast_sum, Finset.sum_div]
  --> ⊢ … ≤ ∑ i_1 ∈ range 184, ↑(tabN w (ty i_1) (min ((dd 0 i i_1 + dd 1 j i_1 + 2 * dd 2 k i_1) / 2000000) 10000)) / 1048576
  refine Finset.sum_le_sum fun A h => tab_ok F hw (k_ty A (mr h)).1 (min_le_right ..) ?_
  --> A : ℕ;  h : A ∈ range 184
  --> ⊢ ↑(min ((dd 0 i A + dd 1 j A + 2 * dd 2 k A) / 2000000) 10000) / 100 ≤ n2 (x - Rr A)
  grw [min_le_left, Nat.cast_div_le]; push_cast; grw [a,b,c]
  --> ⊢ ((10000 * (x.ofLp 0 + x.ofLp 1) + 200000 - ↑(pU A 0)) ^ 2 + (10000 * (x.ofLp 0 - x.ofLp 1) + 100000 - ↑(pU A 1)) ^ 2 + 2 * (10000 * x.ofLp 2 + 100000 - ↑(pU A 2)) ^ 2) / 2000000 / 100 ≤ n2 (x - Rr A)
  simp [pU, (k_ty A (mr h)).2.2, n2, Rr, ps]; /-> ⊢ ((… - (↑(pI A 0) + ↑(pI A 1))) ^ 2 + (… - (↑(pI A 0) + 100000 - ↑(pI A 1))) ^ 2 + 2 * (10000 * x.ofLp 2 + 100000 - ↑(pI A 2)) ^ 2) / 2000000 / 100 ≤ (x.ofLp 0 - (↑(pI A 0) - 100000) / 10000) ^ 2 + (x.ofLp 1 - (↑(pI A 1) - 100000) / 10000) ^ 2 + (x.ofLp 2 - (↑(pI A 2) - 100000) / 10000) ^ 2 -/ linarith
omit F
def crC (t : ℕ) : Cr := ⟨(pool 2 t 0).add (pool 2 t 1), pool 2 t 2, pp 0, tp t 1, tp t 4, tp t 5, tp t 6, tp t 7, 0, tn t 5, 0, rg (t+3), PG t 0, cQ t 0⟩
instance (t) : OK (crC t).U := (inferInstance : OK (GS.add _ _))
instance (t) : OK (crC t).b := pool_ok ..
lemma cr_good (F : Facts) {t} (h : t < 3) (l) (k : l < 7) : (mkCr (crC t) (pn 6 t) (PG t) (cQ t) l).Good := (fCr% F) t h l k
gdef Y5 l n := (((WG.mul (pG l n)).smul (-2)).add (.lc (nQ l) (pWp l n) (qG l))).add (phG.smul (if l = 0 then 2*pW0 l n else 0))
gdef Y6 := (((WG.mul p0G).smul (-2)).add ((KG 0 p0G).smul (-1))).add (phG.smul (pW00-(pp 6-pJ+pLt)))
def Fn (t l f n : ℕ) : RS := .it (f = 0) (((pool 2 t 0).mul (PG t l n)).up 0) <| .it (f = 1) (((U1 t).mul (PG1 t l n)).up 0) <| .it (f = 3) ((qG l n).up 0) <|
  .it (f = 4) (phG.up 0) <| .it (f = 5) ((Y5 l n).up 0) <| .it (f = 6) (Y6.up 0) ((shG t (sid (f-7) t l n)).ap (pp 0) l)
instance Fn_ok (t l f n) : ROK (Fn t l f n) := by unfold Fn; /-> ⊢ ROK (RS.it (f = 0) (GS.up 0 ((pool 2 t 0).mul (PG t l n))) (RS.it (f = 1) (GS.up 0 ((U1 t).mul (PG1 t l n))) (RS.it (f = 3) (GS.up 0 (qG l n)) (RS.it (f = 4) (GS.up 0 phG) (RS.it (f = 5) (GS.up 0 (Y5 l n)) (RS.it (f = 6) (GS.up 0 Y6) (GS.ap (pp 0) l (shG t (sid (f - 7) t l n))))))))) -/ infer_instance
lemma rip_sy (l X Y) [ROK X] [ROK Y] : rip l X Y = rip l Y X := by simp [rip_eq, mul_comm]
lemma zs (a b : ℝ) : (if a = Numerics.zero then 0 else a*b) = a*b := ite_eq_right_iff.2 fun h => by simp [h, Numerics.zero]
lemma fgM_eq (t l f n g m) : rip (l+2) (Fn t l f n) (Fn t l g m) = fgM t l f n g m := by
  have e (g m e z) : (Fn t l g m fun d q b => d*mom (e+q) (z+b)) = fmom t l g m e z := rfl
  have k (f n g m) : rip (l+2) (Fn t l f n) (Fn t l g m) = fgram t l f n g m := by simp only [rip, e]; /-> ⊢ (Fn t l f n fun c p a => c * fmom t l g m (l + 2 + p) a) = fgram t l f n g m -/ rfl
  unfold fgM fgT; split_ifs
  --> h✝ : (n < fcnt t l f ∧ m < fcnt t l g ∧ fside f = fside g) ∧ m ≤ n
  --> ⊢ rip (l + 2) (Fn t l f n) (Fn t l g m) = fgram t l f n g m
  exacts [k .., (rip_sy ..).trans (k ..), k ..]
def fam (s t l : ℕ) : Fam := ⟨5-3*s, fun k => fcnt t l (fix s k), fun k _ => fw s t k, fun k => Fn t l (fix s k), fun k => Fn t l (fiy s k)⟩
lemma hs_ok (F : Facts) {t} (h : t < 3) (s) (k : s < 2) {φ} (d : Dec φ) (R) : ∑ a ∈ range 49, (fam s t (deg a)).q a R φ ≤ tp t 0*Hd R φ :=
  @fam_ok _ (fam s t) (fun _ _ _ => Fn_ok ..) (fun _ _ _ => Fn_ok ..) _ (tpp ..).le (fun l e => by simp only [Fam.hs, fam, fgM_eq]; exact (fHS% F) s k t h l e) d R
def so (G) [OK G] (R : Space) : O1 := ⟨sp G R, sp_d G R⟩
def sfo (a : ℕ) (G) [OK G] (R : Space) : O1 := ⟨sf a G R, sf_d G a R⟩
def pD (R : Space) : PD ((_ : ℕ) × ℕ) := ⟨so phG R, so (pool 3 0 1) R, so (pool 3 0 2) R, so (pool 3 0 3) R, so p0G R, so (KG 0 p0G) R,
  fun x y => sp tG R x*sp (kG 1) x y, fun x y => sp (tG.mul WG) R x*sp (kG 2) x y, fun x y => sp tG R x*sp (kG 0) x y,
  (range 49).sigma fun a => range (nQ (deg a)), fun r => sfo r.1 (pG (deg r.1) r.2) R, fun r => sfo r.1 (qG (deg r.1) r.2) R,
  fun r => sfo r.1 (KG (deg r.1) (pG (deg r.1) r.2)) R, fun r => lamP (deg r.1) r.2, pp 7, pp 6⟩
lemma sp_mul (G H) [OK G] [OK H] (R x) : sp (G.mul H) R x = sp G R x*sp H R x := ev_mul ..
lemma dbl_gs (m χ θ k) [OK m] [OK χ] [OK θ] [OK k] (R) : dbl (so m R) (so χ R) (fun x y => sp θ R x*sp k x y) = gip 0 ((m.mul m).mul θ) ((χ.mul χ).cv 0 k) := by
  rw [← ip_sp _ _ R]; refine icongr fun x => ?_
  --> x : Space
  --> ⊢ ↑(so m R) x ^ 2 * ∫ (y : Space), ↑(so χ R) y ^ 2 * (fun x y => sp θ R x * sp k x y) x y = sp ((m.mul m).mul θ) R x * sp (GS.cv 0 (χ.mul χ) k) R x
  simp only [← conv_sp, sp_mul, so, ← integral_const_mul]; /-> ⊢ ∫ (a : Space), sp m R x ^ 2 * (sp χ R a ^ 2 * (sp θ R x * sp k x a)) = ∫ (a : Space), sp m R x * sp m R x * sp θ R x * (sp χ R a * sp χ R a * sp k x a) -/ exact icongr fun _ => by ring
lemma pD_J (R) : (pD R).J = pJ := dbl_gs ..
lemma pD_H (R) : (pD R).H = pH := Eq.trans (by simp only [PD.H, pD, sp_mul, ← sq, mul_pow]) (dbl_gs (pool 3 0 2) (pool 3 0 3) (tG.mul tG) ((kG 1).mul (kG 1)) R)
lemma pD_lt (R) : (pD R).lt = pLt := by simp only [PD.lt, pD, Finset.sum_sigma, pLt]
lemma pD_C (R) : (pD R).C = pCC := by
  rw [PD.C, pD_J, pD_H, pD_lt]; simp only [pD, so, sfo, ip_sp, Finset.sum_sigma]
  --> ⊢ pH / 2 + (2 * pp 6 - pJ) + 2 * pLt + ((gip 0 (KG 0 p0G) (KG 0 p0G) - 2 * pp 6 * gip 0 (KG 0 p0G) phG + pp 6 ^ 2) / pp 7 + ∑ x ∈ range 49, ∑ x_1 ∈ range (nQ (deg x)), ip (sf x (KG (deg x) (pG (deg x) x_1)) R) (sf x (KG (deg x) (pG (deg x) x_1)) R) / lamP (deg x) x_1) / 2 = pCC
  rw [scongr fun a h => scongr fun n _ => by rw [ip_sf (mr h) (mr h), if_pos rfl]]; /-> ⊢ pH / 2 + (2 * pp 6 - pJ) + 2 * pLt + (… + ∑ i ∈ range 49, ∑ i_1 ∈ range (nQ (deg i)), gip (deg i) (KG (deg i) (pG (deg i) i_1)) (KG (deg i) (pG (deg i) i_1)) / lamP (deg i) i_1) / 2 = pCC -/ rfl
lemma gro2 (G) [OK G] (e R) : Gro2 fun x y => sp G R x*sp (kG e) x y := by
  refine ((sp_d G R).gro.comp Prod.fst (by fun_prop) 1 0 (by simp)).mul ?_
  --> ⊢ Gro fun p => sp (kG e) p.1 p.2
  simpa [sp] using (sp_d (kG e) 0).gro.comp (fun p : Space × Space => p.2-p.1) (by fun_prop) 2 0 fun p => by linarith [norm_sub_le p.2 p.1, norm_fst_le p, norm_snd_le p]
lemma pD_ok (F : Facts) (R) : (pD R).Ok := by
  have n : 0 < gip 0 ((pool 3 0 0).nrm 0) ((pool 3 0 0).nrm 0) := (fPair% F).1
  have K {a} (h : a < 49) (p) [OK p] : IsKp (pD R).a (pD R).m (pD R).χ (pD R).k (sfo a p R) (sfo a (KG (deg a) p) R) := fun y => by
    --> a : ℕ;  h : a < 49;  p : GS;  y : Space
    --> ⊢ ↑(sfo a (KG (deg a) p) R) y = ↑(pD R).χ y * ∫ (x : Space), ↑(pD R).a x * ↑(pD R).m x * ↑(sfo a p R) x * (pD R).k x y
    simp only [pD, sfo, so]; rw [sf, sp_mul, mul_left_comm, ← sf, ← conv_sf h]
    --> ⊢ sp (pool 3 0 3) R y * ∫ (z : Space), sf a ((((pool 3 0 1).mul (pool 3 0 2)).mul tG).mul p) R z * sp (kG 1) y z = sp (pool 3 0 3) R y * ∫ (x : Space), sp (pool 3 0 1) R x * sp (pool 3 0 2) R x * sf a p R x * (sp tG R x * sp (kG 1) x y)
    refine congrArg _ (icongr fun x => ?_); simp only [sf, sp_mul, sp_rev _ y x]; /-> x : Space  ⊢ SH a (x - R) * (… * sp tG R x * sp p R x) * sp (kG 1) x y = sp (pool 3 0 1) R x * sp (pool 3 0 2) R x * (SH a (x - R) * sp p R x) * (sp tG R x * sp (kG 1) x y) -/ ring
  refine ⟨(ip_sp ..).trans (gip_nrm _ _ n), gro2 .., gro2 .., gro2 .., fun x y X Y => ?_, ?_, fun r h => ?_, ppp _, (pD_J R).trans_le (fPair% F).2.1⟩
  --> x y : Space;  X Y : ℝ
  --> ⊢ 2 * (↑(pD R).a x * X * ((pD R).k x y * Y)) - (pD R).w x y * Y ^ 2 ≤ (pD R).V x y * X ^ 2
  · have p : 0 ≤ sp tG R x := by simp only [sp, tG, ev_one]; /-> ⊢ 0 ≤ 1 * rexp (-pp 5 * n2 (x - R)) -/ positivity
    have q : sp (kG 1) x y*(2*X*(sp (pool 3 0 1) R x*Y)) ≤ sp (kG 0) x y*X^2+sp (kG 2) x y*(sp (pool 3 0 1) R x*Y)^2 := by
      generalize sp (pool 3 0 1) R x*Y = Z
      --> Z : ℝ  ⊢ sp (kG 1) x y * (2 * X * Z) ≤ sp (kG 0) x y * X ^ 2 + sp (kG 2) x y * Z ^ 2
      simp only [sp, kG, gl2, ev_sum, ev_one, Finset.sum_mul, ← Finset.sum_add_distrib, wP]
      --> ⊢ ∑ i ∈ range (nn 2), rexp (ppar i 1) * ppar i 2 ^ 1 * rexp (-tP i * n2 (y - x)) * (2 * X * Z) ≤ ∑ x_1 ∈ range (nn 2), (rexp (ppar x_1 1) * ppar x_1 2 ^ 0 * rexp (-tP x_1 * n2 (y - x)) * X ^ 2 + rexp (ppar x_1 1) * ppar x_1 2 ^ 2 * rexp (-tP x_1 * n2 (y - x)) * Z ^ 2)
      exact Finset.sum_le_sum fun m _ => by linear_combination exp (ppar m 1)*exp (-tP m*n2 (y-x))*sq_nonneg (X-ppar m 2*Z)
    simp only [pD, so, sp_mul, WG]; /-> ⊢ 2 * (sp (pool 3 0 1) R x * X * (sp tG R x * sp (kG 1) x y * Y)) - sp tG R x * (sp (pool 3 0 1) R x * sp (pool 3 0 1) R x) * sp (kG 2) x y * Y ^ 2 ≤ sp tG R x * sp (kG 0) x y * X ^ 2 -/ linear_combination sp tG R x*q
  --> ⊢ IsKp (pD R).a (pD R).m (pD R).χ (pD R).k (pD R).p0 (pD R).K0
  · simpa only [IsKp, sfo, pD, so, sf_0, deg0] using K (a := 0) (by omega) p0G
  --> r : (_ : ℕ) × ℕ;  h : r ∈ (pD R).S
  --> ⊢ IsKp (pD R).a (pD R).m (pD R).χ (pD R).k ((pD R).p r) ((pD R).K r) ∧ ON ↑(pD R).φ ↑((pD R).q r) ∧ 0 < (pD R).lam r
  · obtain ⟨a,b⟩ := Finset.mem_sigma.1 h
    --> a : r.fst ∈ range 49;  b : r.snd ∈ range (nQ (deg r.fst))
    exact ⟨K (mr a) _, mkON (mr a) (pool 5 0 (8*r.2+deg r.1)) (pool 3 0 0) R n ((fPair% F).2.2 _ (deg_lt _) _ (mr b)), exp_pos _⟩
section
variable {φ : Space → ℝ} (d : Dec φ)
include d
lemma ip_add (G H) [OK G] [OK H] (a R) : ip (sf a (G.add H) R) φ = ip (sf a G R) φ+ip (sf a H R) φ :=
  (icongr fun _ => by simp only [sf, sp, ev_add]; ring).trans (iadd (by dec) (by dec))
lemma ip_smul (G c) [OK G] (a R) : ip (sf a (G.smul c) R) φ = c*ip (sf a G R) φ :=
  (icongr fun _ => by simp only [sf, sp, ev_smul]; ring).trans (integral_const_mul ..)
lemma ip_lc (n c) (G : ℕ → GS) [∀ i, OK (G i)] (a R) : ip (sf a (.lc n c G) R) φ = ∑ i ∈ range n, c i*ip (sf a (G i) R) φ := by
  simp only [ip, sf_lc, Finset.sum_mul, mul_assoc]; /-> ⊢ ∫ (x : Space), ∑ x_1 ∈ range n, c x_1 * (sf a (G x_1) R x * φ x) = ∑ i ∈ range n, c i * ∫ (x : Space), sf a (G i) R x * φ x -/ ilin
omit d in lemma deg_z : ∀ a ∈ range 49, deg a = 0 ↔ a = 0 := by decide +kernel
lemma pD_Q (R) : (pD R).Q φ = (∫ x, sp WG R x*φ x^2)+∑ a ∈ range 49, ∑ n ∈ range (nQ (deg a)), ip (sf a (qG (deg a) n) R) φ*ip (sf a (Y5 (deg a) n) R) φ+ip (sf 0 phG R) φ*ip (sf 0 Y6 R) φ := by
  obtain ⟨c,hc⟩ : ∃ c, ip (sp phG R) φ = c := ⟨_,rfl⟩
  have D : Dec fun x => φ x-c*sp p0G R x := by dec
  have e := expand WG (fun a => .lc (nQ (deg a)) (fun n => ip (sf a (qG (deg a) n) R) φ) (pG (deg a))) D R
  have w (x) : sp (pool 3 0 1) R x^2 = sp WG R x := by rw [WG, sp_mul, sq]
  simp only [lc_q _ _ _ _ _ D, sf_lc] at e
  rw [PD.Q, pD_J, pD_lt]; simp only [pD, so, sfo, Finset.sum_sigma, hc, w, mul_comm (sp p0G R _) c, mul_comm (sf _ _ _ _) (ip _ _), e]
  --> ⊢ (∫ (x : Space), sp WG R x * (φ x - c * sp p0G R x) ^ 2) + ∑ x ∈ range 49, ((qf (nQ (deg x)) (fun i j => gip (deg x) (WG.mul (pG (deg x) i)) (pG (deg x) j)) fun n => ip (sf x (qG (deg x) n) R) φ) - 2 * ∑ k ∈ range (nQ (deg x)), ip (sf x (qG (deg x) k) R) φ * ip (sf x (WG.mul (pG (deg x) k)) R) fun x => φ x - c * sp p0G R x) - ip (sp (KG 0 p0G) R) φ * c - (pp 6 - pJ + pLt) * (c * c) = …
  clear e
  have e1 : ∫ x, sp WG R x*(φ x-c*sp p0G R x)^2 = (∫ x, sp WG R x*φ x^2)-2*c*ip (sp (WG.mul p0G) R) φ+c^2*pW00 := by
    rw [show pW00 = _ from (ip_sp (WG.mul p0G) p0G R).symm]
    --> ⊢ … = … + c ^ 2 * ip (sp (WG.mul p0G) R) (sp p0G R)
    simp (disch := dec) only [ip, ← integral_const_mul, ← isub, ← iadd]; /-> ⊢ … = ∫ (x : Space), sp WG R x * φ x ^ 2 - 2 * c * (sp (WG.mul p0G) R x * φ x) + c ^ 2 * (sp (WG.mul p0G) R x * sp p0G R x) -/ exact icongr fun _ => by rw [sp_mul]; /-> ⊢ sp WG R x✝ * (φ x✝ - c * sp p0G R x✝) ^ 2 = sp WG R x✝ * φ x✝ ^ 2 - 2 * c * (sp WG R x✝ * sp p0G R x✝ * φ x✝) + c ^ 2 * (sp WG R x✝ * sp p0G R x✝ * sp p0G R x✝) -/ ring
  rw [e1, scongr (g := fun a => ∑ n ∈ range (nQ (deg a)), ip (sf a (qG (deg a) n) R) φ*ip (sf a (Y5 (deg a) n) R) φ)]
  --> ⊢ … - 2 * c * ip (sp (WG.mul p0G) R) φ + c ^ 2 * pW00 + ∑ i ∈ range 49, ∑ n ∈ range (nQ (deg i)), ip (sf i (qG (deg i) n) R) φ * ip (sf i (Y5 (deg i) n) R) φ - ip (sp (KG 0 p0G) R) φ * c - (pp 6 - pJ + pLt) * (c * c) = (∫ (x : Space), sp WG R x * φ x ^ 2) + … + …
  · simp only [Y6, ip_add d, ip_smul d]; simp only [sf_0, hc]; /-> ⊢ … = … + ∑ i ∈ range 49, ∑ n ∈ range (nQ (deg i)), ip (sf i (qG (deg i) n) R) φ * ip (sf i (Y5 (deg i) n) R) φ + c * (-2 * ip (sp (WG.mul p0G) R) φ + -1 * ip (sp (KG 0 p0G) R) φ + (pW00 - (pp 6 - pJ + pLt)) * c) -/ ring
  --> ⊢ ∀ i ∈ range 49, ((qf (nQ (deg i)) (fun i_1 j => gip (deg i) (WG.mul (pG (deg i) i_1)) (pG (deg i) j)) fun n => ip (sf i (qG (deg i) n) R) φ) - 2 * ∑ k ∈ range (nQ (deg i)), ip (sf i (qG (deg i) k) R) φ * ip (sf i (WG.mul (pG (deg i) k)) R) fun x => φ x - c * sp p0G R x) = ∑ n ∈ range (nQ (deg i)), ip (sf i (qG (deg i) n) R) φ * ip (sf i (Y5 (deg i) n) R) φ
  intro a ha
  --> a : ℕ;  ha : a ∈ range 49
  --> ⊢ ((qf (nQ (deg a)) (fun i j => gip (deg a) (WG.mul (pG (deg a) i)) (pG (deg a) j)) fun n => ip (sf a (qG (deg a) n) R) φ) - 2 * ∑ k ∈ range (nQ (deg a)), ip (sf a (qG (deg a) k) R) φ * ip (sf a (WG.mul (pG (deg a) k)) R) fun x => φ x - c * sp p0G R x) = ∑ n ∈ range (nQ (deg a)), ip (sf a (qG (deg a) n) R) φ * ip (sf a (Y5 (deg a) n) R) φ
  rw [qf, Finset.mul_sum, ← Finset.sum_sub_distrib]; refine scongr fun n _ => ?_
  --> n : ℕ;  x✝ : n ∈ range (nQ (deg a))
  --> ⊢ ∑ j ∈ range (nQ (deg a)), ip (sf a (qG (deg a) n) R) φ * gip (deg a) (WG.mul (pG (deg a) n)) (pG (deg a) j) * ip (sf a (qG (deg a) j) R) φ - 2 * (ip (sf a (qG (deg a) n) R) φ * ip (sf a (WG.mul (pG (deg a) n)) R) fun x => φ x - c * sp p0G R x) = …
  have e2 (G) [OK G] : ip (sf a G R) (fun x => φ x-c*sp p0G R x) = ip (sf a G R) φ-c*ip (sf a G R) (sf 0 p0G R) := by
    simp only [ip, mul_sub, mul_left_comm _ c, sf_0]; /-> ⊢ ∫ (x : Space), sf a G R x * φ x - c * (sf a G R x * sp p0G R x) = (∫ (x : Space), sf a G R x * φ x) - c * ∫ (x : Space), sf a G R x * sp p0G R x -/ ilin
  have e3 (l m) : gip l (WG.mul (pG l n)) (pG l m) = pWp l n m := rfl
  have e4 : gip 0 (WG.mul (pG 0 n)) p0G = gip 0 (WG.mul p0G) (pG 0 n) := by simp only [gip_eq, ev_mul, mul_right_comm]
  simp only [Y5, ip_add d, ip_smul d, ip_lc d, e2, e3, ip_sf (mr ha) (show 0 < 49 by omega), deg_z a ha, mul_assoc, ← Finset.mul_sum]
  split_ifs with h
  --> h : a = 0  ⊢ (long)
  · subst h; simp only [deg0, sf_0, hc, show _ = pW0 0 n from e4]; ring
  --> h : ¬a = 0
  --> ⊢ ip (sf a (qG (deg a) n) R) φ * ∑ i ∈ range (nQ (deg a)), pWp (deg a) n i * ip (sf a (qG (deg a) i) R) φ - 2 * (ip (sf a (qG (deg a) n) R) φ * (ip (sf a (WG.mul (pG (deg a) n)) R) φ - c * 0)) = ip (sf a (qG (deg a) n) R) φ * (-2 * ip (sf a (WG.mul (pG (deg a) n)) R) φ + ∑ i ∈ range (nQ (deg a)), pWp (deg a) n i * ip (sf a (qG (deg a) i) R) φ + 0 * ip (sf a phG R) φ)
  · ring
end
def sq3 (f t : ℕ) (R φ) := ∑ a ∈ range 49, ∑ n ∈ range (ns f t (deg a)), Af (pp 0) (sf a (shG t (sid f t (deg a) n)) R) φ^2
def locQ (t : ℕ) (R φ) := (∫ x, sp (pool 2 t 0) R x*φ x^2)+cP t*((pD R).Q φ-∫ x, sp WG R x*φ x^2)+tp t 2*Hd R φ
lemma atom_ok (F : Facts) {t} (ht : t < 3) {φ g} (h : D1 φ) (k : D1 g) (R) : locQ t R φ ≤ sq3 0 t R φ-sq3 1 t R φ+(∫ x, sp (U1 t) R x*g x^2)-sq3 2 t R g
    +(∫ x, sp (pool 2 t 2) R x*Ad (pp 0) (φ-g) (φ-g) x)+tp t 1*(8*Af (pp 0) (φ-g) (φ-g))+tp t 0*(8*Af (pp 0) φ φ+8*Af (pp 0) g g)+tp t 2*(8*Af (pp 0) φ φ) := by
  have a := localU (cr_good F ht) ⟨(ppp _).le, (tpp ..).le, (tpp ..).le, (tpp ..).le, fun _ => exp_pos _, fun _ => b_nn F ht (sq_nonneg _)⟩ ((fHigh% F) t ht)
    (pool 2 t 0) (U1 t) (PG1 t) (pM t) (fun l k s => by
      --> l k : ℕ;  s : ℝ  ⊢ (PG1 t l k).ev s = ∑ j ∈ range (pn 6 t l), pM t l k j * (PG t l j).ev s
      simp only [PG1, PG, gl2, ev_sum, ev_one, pC1, Finset.mul_sum, Finset.sum_mul, mul_assoc]; exact Finset.sum_comm) (par_ok F ht) ((fP% F) t ht) h k R
  --> a : (∫ (x : Space), sp (pool 2 t 0) R x * φ x ^ 2) - ∑ a ∈ range 49, ∑ j ∈ range (pn 6 t (deg a)), ip (sf a ((pool 2 t 0).mul (PG t (deg a) j)) R) φ ^ 2 ≤ (∫ (x : Space), sp (U1 t) R x * g x ^ 2) - ∑ a ∈ range 49, ∑ j ∈ range (pn 6 t (deg a)), ip (sf a ((U1 t).mul (PG1 t (deg a) j)) R) g ^ 2 + ((∫ (x : Space), sp (crC t).b R x * Ad (crC t).κ (φ - g) (φ - g) x) + (crC t).τ * Hd R (φ - g))
  have b := hs_ok F ht 0 (by omega) h.d R; have c := hs_ok F ht 1 (by omega) k.d R
  --> b : ∑ a ∈ range 49, (fam 0 t (deg a)).q a R φ ≤ tp t 0 * Hd R φ
  --> c : ∑ a ∈ range 49, (fam 1 t (deg a)).q a R g ≤ tp t 0 * Hd R g
  have z (f : ℕ → ℝ) : ∑ a ∈ range 49, (if deg a = 0 then f a else 0) = f 0 := by
    rw [scongr fun a h => if_congr (deg_z a h) rfl rfl]; /-> ⊢ (∑ i ∈ range 49, if i = 0 then f i else 0) = f 0 -/ simp
  simp [Fam.q, fam, Finset.sum_range_succ _ 4, Finset.sum_range_succ _ 3, Finset.sum_range_succ _ 2, Finset.sum_range_succ _ 1, fix, fiy, fw, fcnt, Fn, rit, rf_up', Finset.sum_add_distrib, ← Finset.mul_sum, z, ← sq] at b c
  --> c : ∑ x ∈ range 49, ∑ x_1 ∈ range (ns 2 t (deg x)), ip (rf x (GS.ap (pp 0) (deg x) (shG t (sid 2 t (deg x) x_1))) R) g ^ 2 ≤ ∑ x ∈ range 49, ∑ x_1 ∈ range (pn 6 t (deg x)), ip (sf x ((U1 t).mul (PG1 t (deg x) x_1)) R) g ^ 2 + tp t 0 * Hd R g
  simp only [locQ, pD_Q h.d, sq3, Af_sf _ h, Af_sf _ k, crC] at a ⊢
  --> a : … ≤ … + ((∫ (x : Space), sp (pool 2 t 2) R x * Ad (pp 0) (φ - g) (φ - g) x) + tp t 1 * Hd R (φ - g))
  --> ⊢ (long)
  have H := fun {f} (h : D1 f) i => mul_le_mul_of_nonneg_left (hardy h R (ppp 0).le) (tpp t i).le
  --> H : ∀ {f : Space → ℝ}, D1 f → ∀ (i : ℕ), tp t i * Hd R f ≤ tp t i * (8 * Af (pp 0) f f)  ⊢ (long)
  linarith [H h 0, H k 0, H h 2, H (f := φ-g) (h.sub k) 1]
end
end PartK

section PartL
noncomputable section
open MeasureTheory Real Numerics
open Finset (range)
/-! The non-spherical functions and their fits. -/
def sfv (a : ℕ) (G) [OK G] (R : Space) : DV := ⟨sf a G R, sf_D1 G a R⟩
def slv (A s : ℕ) := sfv (sla (ty A) s) (shG (ty A) (ssh (ty A) s)) (Rr A)
def slo (A s : ℕ) : O1 := ⟨rf (sla (ty A) s) ((shG (ty A) (ssh (ty A) s)).ap (pp 0) (deg (sla (ty A) s))) (Rr A), rf_d ..⟩
def Fv (A j : ℕ) : DV := ∑ i ∈ range (fl (ty A) j), fc (oy A) j i • slv A (fs (ty A) j+i)
def Fo (A j : ℕ) : O1 := ∑ i ∈ range (fl (ty A) j), fc (oy A) j i • slo A (fs (ty A) j+i)
def AA := AF (pp 0)
def vo (φ : DV) : O1 := ⟨φ, DVd φ⟩
lemma ip_GF (a b : O1) : ip a b = (GF Space).f a b := rfl
lemma Fv_Fo (A j φ) : AA.f (Fv A j) φ = (GF Space).f (Fo A j) (vo φ) := by
  rw [Fv, Fo]; flin; /-> ⊢ ∑ x ∈ range (fl (ty A) j), fc (oy A) j x * AA.f (slv A (fs (ty A) j + x)) φ = ∑ x ∈ range (fl (ty A) j), fc (oy A) j x * (GF Space).f (slo A (fs (ty A) j + x)) (vo φ) -/ exact scongr fun _ _ => congrArg _ (Af_sf _ φ.2 _)
def orb (A k : ℕ) : O1 := ⟨gf (no (ty A)) (oc (oy A) k) (fun _ i => .one 1 (oe (ty A) i)) (Rr A), gf_d ..⟩
def ff (A k : ℕ) : O1 := ⟨gf (nh (ty A)) (hc (oy A) k) (fun l i => smG (ty A) (hq i) l i) (Rr A), gf_d ..⟩
def raw (A j : ℕ) (x : Space) := ru (ty A) j*(orb A ((j-1)/2)).1 x+rv (ty A) j*∑ r ∈ range (if j < 3 then nm (ty A) else 1), (ff A ((j-3)/2+r)).1 x*(orb A (if j < 3 then r+1 else 0)).1 x
def Bs (t l x : ℕ) : RS := .it (x%3 = 0) ((GS.one 1 (oe t (x/3))).up 0) <| .it (x%3 = 1) ((shG t (x/3)).ap (pp 0) l) (((smG t (hq (x/768)) (x/12%4) (x/768)).mul (.one 1 (oe t (x/48%16)))).up (x/3%4))
instance (t l x) : ROK (Bs t l x) := by unfold Bs; /-> ⊢ ROK (RS.it (x % 3 = 0) (GS.up 0 (GS.one 1 (oe t (x / 3)))) (RS.it (x % 3 = 1) (GS.ap (pp 0) l (shG t (x / 3))) (GS.up (x / 3 % 4) ((smG t (hq (x / 768)) (x / 12 % 4) (x / 768)).mul (GS.one 1 (oe t (x / 48 % 16))))))) -/ infer_instance
lemma bgM_eq (t l x y) : rip (l+1) (Bs t l x) (Bs t l y) = bgM t l x y := by
  have e (y e z) : (Bs t l y fun d q b => d*mom (e+q) (z+b)) = bmom t l y e z := rfl
  have k (x y) : rip (l+1) (Bs t l x) (Bs t l y) = bgram t l x y := by simp only [rip, e]; /-> ⊢ (Bs t l x fun c p a => c * bmom t l y (l + 1 + p) a) = bgram t l x y -/ rfl
  unfold bgM; split_ifs with h
  --> h : l < 7 ∧ bcode t l (bi t l x) = x ∧ bcode t l (bi t l y) = y
  --> ⊢ rip (l + 1) (Bs t l x) (Bs t l y) = bgU t l (bi t l x) (bi t l y)
  · simp only [bgU, bg_eq, bgD, dm h.1, h.2, ← k]; /-> ⊢ rip (l + 1) (Bs t l x) (Bs t l y) = if bi t l x < bi t l y then rip (l + 1) (Bs t l y) (Bs t l x) else rip (l + 1) (Bs t l x) (Bs t l y) -/ rw [rip_sy _ (Bs t l y), ite_self]
  --> h : ¬(l < 7 ∧ bcode t l (bi t l x) = x ∧ bcode t l (bi t l y) = y)
  --> ⊢ rip (l + 1) (Bs t l x) (Bs t l y) = bgram t l x y
  · exact k ..
def Ef (o j c : ℕ) (K : ℕ → ℝ) := ∑ i ∈ range (if c < 16 then no (ot o) else 0), ru (ot o) j*oc o ((j-1)/2) c i*K (3*i)
  + ∑ l ∈ range 4, ∑ k ∈ range 4, ∑ i ∈ range (if deg c ≤ l+k ∧ (l+k+deg c)%2 = 0 then nh (ot o) else 0), ∑ m ∈ range (no (ot o)), Numerics.rw o j c l k i m*K (2+3*((l+k-deg c)/2)+12*l+48*m+768*i)
  - ∑ i ∈ range (fl (ot o) j), ∑ _m ∈ range (if c = sla (ot o) (fs (ot o) j+i) then 1 else 0), rs (ot o) j*fc o j i*K (1+3*ssh (ot o) (fs (ot o) j+i))
lemma sa_lt (t s) : sla t s < 49 := Nat.mod_lt _ (by omega)
lemma sum_if (p) [Decidable p] (n) (f : ℕ → ℝ) : ∑ i ∈ range (if p then n else 0), f i = if p then ∑ i ∈ range n, f i else 0 := by split_ifs <;> rfl
lemma raw_eq (A j x) : raw A j x-rs (ty A) j*(Fo A j).1 x = ∑ c ∈ range 49, Ef (oy A) j c fun y => rf c (Bs (ty A) (deg c) y) (Rr A) x := by
  simp only [Ef, Finset.sum_add_distrib, Finset.sum_sub_distrib, raw, ← ty.eq_1]
  refine congrArg₂ _ (congrArg₂ _ ?_ ?_) ?_
  --> ⊢ ru (ty A) j * ↑(orb A ((j - 1) / 2)) x = ∑ x_1 ∈ range 49, ∑ x_2 ∈ range (if x_1 < 16 then no (ty A) else 0), ru (ty A) j * oc (oy A) ((j - 1) / 2) x_1 x_2 * rf x_1 (Bs (ty A) (deg x_1) (3 * x_2)) (Rr A) x
  · simp only [sum_if]; rw [← Finset.sum_filter, show (range 49).filter (· < 16) = range 16 by decide]
    --> ⊢ … = ∑ a ∈ range 16, ∑ i ∈ range (no (ty A)), ru (ty A) j * oc (oy A) ((j - 1) / 2) a i * rf a (Bs (ty A) (deg a) (3 * i)) (Rr A) x
    simp [orb, gf, Bs, rit, rf_up, Finset.mul_sum, mul_assoc]
  · simp only [ff, orb]; rw [gf_mul (fun l i => smG (ty A) (hq i) l i) (fun i => .one 1 (oe (ty A) i))]; simp only [pf, Finset.mul_sum]
    refine scongr fun c _ => scongr fun l hl => scongr fun k hk => scongr fun i _ => scongr fun m hm => ?_
    --> c : ℕ;  x✝¹ : c ∈ range 49;  l : ℕ;  hl : l ∈ range 4;  k : ℕ;  hk : k ∈ range 4;  i : ℕ
    --> x✝ : i ∈ range (if deg c ≤ l + k ∧ (l + k + deg c) % 2 = 0 then nh (ty A) else 0);  m : ℕ
    --> hm : m ∈ range (no (ty A))
    --> ⊢ rv (ty A) j * (pw (if j < 3 then nm (ty A) else 1) (fun r => hc (oy A) ((j - 3) / 2 + r)) (fun r => oc (oy A) (if j < 3 then r + 1 else 0)) c l k i m * rf c (GS.up ((l + k - deg c) / 2) ((smG (ty A) (hq i) l i).mul (GS.one 1 (oe (ty A) m)))) (Rr A) x) = rw (oy A) j c l k i m * rf c (Bs (ty A) (deg c) (2 + 3 * ((l + k - deg c) / 2) + 12 * l + 48 * m + 768 * i)) (Rr A) x
    have hm : m < 16 := (mr hm).trans_le (min_le_left ..); have hl := mr hl; have hk := mr hk
    --> hl : l < 4;  hk : k < 4
    have hp : (l+k-deg c)/2 < 4 := by omega
    generalize (l+k-deg c)/2 = p at *; generalize e : 2+3*p+12*l+48*m+768*i = y
    --> p : ℕ;  hp : p < 4;  y : ℕ;  e : 2 + 3 * p + 12 * l + 48 * m + 768 * i = y
    --> ⊢ rv (ty A) j * (… * rf c (GS.up p …) (Rr A) x) = rw (oy A) j c l k i m * rf c (Bs (ty A) (deg c) y) (Rr A) x
    have : y%3 = 2 ∧ y/768 = i ∧ y/12%4 = l ∧ y/48%16 = m ∧ y/3%4 = p := by omega
    have z (a b : ℝ) : (if a = 0 then 0 else a*b) = a*b := by simp +contextual
    rw [← mul_assoc]; refine congrArg₂ _ ?_ (by simp [Bs, rit, this])
    --> ⊢ rv (ty A) j * … = rw (oy A) j c l k i m
    simp only [Numerics.rw, z, pw, fu, ty]
  --> ⊢ rs (ty A) j * ↑(Fo A j) x = ∑ x_1 ∈ range 49, ∑ x_2 ∈ range (fl (ty A) j), ∑ x_3 ∈ range (if x_1 = sla (ty A) (fs (ty A) j + x_2) then 1 else 0), rs (ty A) j * fc (oy A) j x_2 * rf x_1 (Bs (ty A) (deg x_1) (1 + 3 * ssh (ty A) (fs (ty A) j + x_2))) (Rr A) x
  · rw [Finset.sum_comm]; simp only [Fo, Submodule.coe_sum, Finset.sum_apply, Finset.mul_sum, sum_if]
    --> ⊢ ∑ i ∈ range (fl (ty A) j), rs (ty A) j * ↑(fc (oy A) j i • slo A (fs (ty A) j + i)) x = ∑ x_1 ∈ range (fl (ty A) j), ∑ x_2 ∈ range 49, if x_2 = sla (ty A) (fs (ty A) j + x_1) then ∑ i ∈ range 1, rs (ty A) j * fc (oy A) j x_1 * rf x_2 (Bs (ty A) (deg x_2) (1 + 3 * ssh (ty A) (fs (ty A) j + x_1))) (Rr A) x else 0
    simp [sa_lt, slo, Bs, rit, show ∀ n : ℕ, (1+3*n)/3 = n by omega, mul_assoc]
lemma rsq_eq (A j) : ∫ x, (raw A j x-rs (ty A) j*(Fo A j).1 x)^2 = ∑ c ∈ range 49, rsq (oy A) j c := by
  have D (c) : Dec fun x => Ef (oy A) j c fun y => rf c (Bs (ty A) (deg c) y) (Rr A) x := by simp only [Ef]; dec
  have I (c) {g} (d : Dec g) : ∫ x, (Ef (oy A) j c fun y => rf c (Bs (ty A) (deg c) y) (Rr A) x)*g x = Ef (oy A) j c fun y => ∫ x, g x*rf c (Bs (ty A) (deg c) y) (Rr A) x := by
    simp only [Ef, mul_comm (g _), sub_mul _ _ (g _), add_mul _ _ (g _), Finset.sum_mul, mul_assoc _ _ (g _)]; ilin
  simp only [raw_eq, sq, Finset.sum_mul_sum]; ilin
  --> ⊢ (∑ x ∈ range 49, ∑ i ∈ range 49, ∫ (x_1 : Space), (Ef (oy A) j x fun y => rf x (Bs (ty A) (deg x) y) (Rr A) x_1) * Ef (oy A) j i fun y => rf i (Bs (ty A) (deg i) y) (Rr A) x_1) = ∑ c ∈ range 49, rsq (oy A) j c
  refine scongr fun c h => ?_
  --> c : ℕ;  h : c ∈ range 49
  --> ⊢ (∑ i ∈ range 49, ∫ (x : Space), (Ef (oy A) j c fun y => rf c (Bs (ty A) (deg c) y) (Rr A) x) * Ef (oy A) j i fun y => rf i (Bs (ty A) (deg i) y) (Rr A) x) = rsq (oy A) j c
  simp only [I _ (D _), I _ (rf_d _ _ _)]
  --> ⊢ (∑ x ∈ range 49, Ef (oy A) j c fun y => Ef (oy A) j x fun y_1 => ∫ (x_1 : Space), rf c (Bs (ty A) (deg c) y) (Rr A) x_1 * rf x (Bs (ty A) (deg x) y_1) (Rr A) x_1) = rsq (oy A) j c
  rw [Finset.sum_eq_single_of_mem c h fun b k n => by simp [ip_rr (mr h) (mr k), n.symm, Ef]]
  --> ⊢ (Ef (oy A) j c fun y => Ef (oy A) j c fun y_1 => ∫ (x : Space), rf c (Bs (ty A) (deg c) y) (Rr A) x * rf c (Bs (ty A) (deg c) y_1) (Rr A) x) = rsq (oy A) j c
  simp only [ip_rr (mr h) (mr h), if_true, bgM_eq]; simp only [rsq, zs]; rfl
lemma ip_cmul (c : ℝ) (f g : Space → ℝ) : ip (fun x => c*f x) g = c*ip f g := by simp only [ip, mul_assoc, integral_const_mul]
def mq (A k : ℕ) (g : Space → ℝ) := ip (fun y => (ff A k).1 y*(orb A 0).1 y) g*ip (orb A (k+1)) g-ip (fun y => (ff A k).1 y*(orb A (k+1)).1 y) g*ip (orb A 0) g+ip (orb A (k+1)) g*ip (orb A (k+1)) g
lemma mode_ok (A) (φ : DV) : ∑ k ∈ range (nm (ty A)), mq A k φ+tp (ty A) 12*ip (orb A 0) φ^2+(1+1/eta (ty A) 0)*(AA.f (Fv A 0) φ-ip (orb A 0) φ)^2 ≤
    ∑ k ∈ range (nm (ty A)+1), (AA.f (Fv A (2*k+1)) φ^2-AA.f (Fv A (2*k+1+1)) φ^2)+res (oy A)*ip φ φ := by
  obtain ⟨r,hr⟩ : ∃ r : ℕ → ℝ, ∀ j, r j = (1+1/eta (ty A) j)*rsT j (oy A)*ip φ φ := ⟨_, fun _ => rfl⟩
  have p (j) : 0 < eta (ty A) j := exp_pos _
  have e (j) (h : j < 2*nm (ty A)+3) : (1+1/eta (ty A) j)*(ip (raw A j) φ-rs (ty A) j*AA.f (Fv A j) φ)^2 ≤ r j := by
    have := p j
    --> this : 0 < eta (ty A) j
    rw [hr, mul_assoc, rsT, ← ty, if_pos h, ← rsq_eq, Fv_Fo]; gcongr 1
    --> ⊢ (ip (raw A j) ↑φ - rs (ty A) j * (GF Space).f (Fo A j) (vo φ)) ^ 2 ≤ (∫ (x : Space), (raw A j x - rs (ty A) j * ↑(Fo A j) x) ^ 2) * ip ↑φ ↑φ
    have := (GF Space).cs (fun _ => ip_nn _) (⟨raw A j, show Dec _ by unfold raw; dec⟩-rs (ty A) j • Fo A j) (vo φ)
    --> this : (GF Space).f (⟨raw A j, ⋯⟩ - rs (ty A) j • Fo A j) (vo φ) ^ 2 ≤ (GF Space).f (⟨raw A j, ⋯⟩ - rs (ty A) j • Fo A j) (⟨raw A j, ⋯⟩ - rs (ty A) j • Fo A j) * (GF Space).f (vo φ) (vo φ)
    rw [Form.ul, Form.sl] at this; simp only [sq] at this ⊢; /-> this : ((GF Space).f ⟨raw A j, ⋯⟩ (vo φ) - rs (ty A) j * (GF Space).f (Fo A j) (vo φ)) * ((GF Space).f ⟨raw A j, ⋯⟩ (vo φ) - rs (ty A) j * (GF Space).f (Fo A j) (vo φ)) ≤ …  ⊢ … * (ip (raw A j) ↑φ - rs (ty A) j * (GF Space).f (Fo A j) (vo φ)) ≤ (∫ (x : Space), … * (raw A j x - rs (ty A) j * ↑(Fo A j) x)) * ip ↑φ ↑φ -/ exact this
  have s (n) : ∑ j ∈ range (2*n+1), r j = r 0+∑ k ∈ range n, (r (2*k+1)+r (2*k+1+1)) := by
    induction n with
    --> ⊢ ∑ j ∈ range (2 * 0 + 1), r j = r 0 + ∑ k ∈ range 0, (r (2 * k + 1) + r (2 * k + 1 + 1))
    | zero => simp
    --> i : ∑ j ∈ range (2 * n + 1), r j = r 0 + ∑ k ∈ range n, (r (2 * k + 1) + r (2 * k + 1 + 1))
    --> ⊢ ∑ j ∈ range (2 * (n + 1) + 1), r j = r 0 + ∑ k ∈ range (n + 1), (r (2 * k + 1) + r (2 * k + 1 + 1))
    | succ n i => rw [show 2*(n+1) = 2*n+1+1 from rfl, Finset.sum_range_succ, Finset.sum_range_succ, i, Finset.sum_range_succ]; /-> ⊢ r 0 + ∑ k ∈ range n, (r (2 * k + 1) + r (2 * k + 1 + 1)) + r (2 * n + 1) + r (2 * n + 2) = r 0 + (∑ x ∈ range n, (r (2 * x + 1) + r (2 * x + 1 + 1)) + (r (2 * n + 1) + r (2 * n + 1 + 1))) -/ ring
  have a : ∑ k ∈ range (nm (ty A)+1), (ip (raw A (2*k+1)) φ^2-ip (raw A (2*k+1+1)) φ^2) ≤ ∑ k ∈ range (nm (ty A)+1), ((AA.f (Fv A (2*k+1)) φ^2-AA.f (Fv A (2*k+1+1)) φ^2)+(r (2*k+1)+r (2*k+1+1))) := by
    refine Finset.sum_le_sum fun k h => ?_
    --> k : ℕ;  h : k ∈ range (nm (ty A) + 1)
    --> ⊢ ip (raw A (2 * k + 1)) ↑φ ^ 2 - ip (raw A (2 * k + 1 + 1)) ↑φ ^ 2 ≤ … + (r (2 * k + 1) + r (2 * k + 1 + 1))
    have h := mr h
    --> h : k < nm (ty A) + 1
    have u := e (2*k+1) (by omega); have v := e (2*k+1+1) (by omega)
    --> u : (1 + 1 / eta (ty A) (2 * k + 1)) * (ip (raw A (2 * k + 1)) ↑φ - rs (ty A) (2 * k + 1) * AA.f (Fv A (2 * k + 1)) φ) ^ 2 ≤ r (2 * k + 1)
    --> v : (1 + 1 / eta (ty A) (2 * k + 1 + 1)) * (ip (raw A (2 * k + 1 + 1)) ↑φ - rs (ty A) (2 * k + 1 + 1) * AA.f (Fv A (2 * k + 1 + 1)) φ) ^ 2 ≤ r (2 * k + 1 + 1)
    have p1 := p (2*k+1); have p2 := p (2*k+1+1)
    --> p1 : 0 < eta (ty A) (2 * k + 1);  p2 : 0 < eta (ty A) (2 * k + 1 + 1)
    have x : (1+eta (ty A) (2*k+1))*rs (ty A) (2*k+1)^2 = 1 := by rw [rs, if_neg (by omega), if_neg (by omega), div_pow, sq_sqrt (by positivity)]; /-> ⊢ (1 + eta (ty A) (2 * k + 1)) * (1 ^ 2 / (1 + eta (ty A) (2 * k + 1))) = 1 -/ field_simp
    have y : rs (ty A) (2*k+1+1)^2 = 1+eta (ty A) (2*k+1+1) := by rw [rs, if_neg (by omega), if_pos (by omega), sq_sqrt (by positivity)]
    have z : 0 ≤ r (2*k+1+1) := le_trans (by positivity) v
    have w : AA.f (Fv A (2*k+1+1)) φ^2 ≤ ip (raw A (2*k+1+1)) φ^2+r (2*k+1+1) := le_of_mul_le_mul_left (by
      --> ⊢ (1 + eta (ty A) (2 * k + 1 + 1)) * AA.f (Fv A (2 * k + 1 + 1)) φ ^ 2 ≤ (1 + eta (ty A) (2 * k + 1 + 1)) * (ip (raw A (2 * k + 1 + 1)) ↑φ ^ 2 + r (2 * k + 1 + 1))
      linear_combination sq_sp (rs (ty A) (2*k+1+1)*AA.f (Fv A (2*k+1+1)) φ) (ip (raw A (2*k+1+1)) φ) p2+v+eta (ty A) (2*k+1+1)*z-AA.f (Fv A (2*k+1+1)) φ^2*y) (add_pos one_pos p2)
    linear_combination w+u+sq_sp (ip (raw A (2*k+1)) φ) (rs (ty A) (2*k+1)*AA.f (Fv A (2*k+1)) φ) p1+AA.f (Fv A (2*k+1)) φ^2*x
  have b : res (oy A)*ip φ φ = _ := ((Finset.sum_mul ..).trans (scongr fun j _ => (hr j).symm)).trans (s (nm (ty A)+1))
  --> b : res (oy A) * ip ↑φ ↑φ = r 0 + ∑ k ∈ range (nm (ty A) + 1), (r (2 * k + 1) + r (2 * k + 1 + 1))
  have c := e 0 (by omega)
  --> c : (1 + 1 / eta (ty A) 0) * (ip (raw A 0) ↑φ - rs (ty A) 0 * AA.f (Fv A 0) φ) ^ 2 ≤ r 0
  have R (j) : ip (raw A j) φ = ru (ty A) j*ip (orb A ((j-1)/2)) φ+rv (ty A) j*∑ r ∈ range (if j < 3 then nm (ty A) else 1), ip (fun x => (ff A ((j-3)/2+r)).1 x*(orb A (if j < 3 then r+1 else 0)).1 x) φ := by
    simp only [ip, raw, add_mul _ _ (φ.1 _), mul_assoc, Finset.sum_mul]; /-> ⊢ ∫ (x : Space), ru (ty A) j * (↑(orb A ((j - 1) / 2)) x * ↑φ x) + rv (ty A) j * ∑ x_1 ∈ …, ↑(ff A ((j - 3) / 2 + x_1)) x * (↑(orb A (if j < 3 then x_1 + 1 else 0)) x * ↑φ x) = (ru (ty A) j * ∫ (x : Space), ↑(orb A ((j - 1) / 2)) x * ↑φ x) + rv (ty A) j * ∑ r ∈ range (if j < 3 then nm (ty A) else 1), ∫ (x : Space), ↑(ff A ((j - 3) / 2 + r)) x * (… * ↑φ x) -/ ilin
  have d : ∑ k ∈ range (nm (ty A)+1), (ip (raw A (2*k+1)) φ^2-ip (raw A (2*k+1+1)) φ^2) = ∑ k ∈ range (nm (ty A)), mq A k φ+tp (ty A) 12*ip (orb A 0) φ^2 := by
    rw [Finset.sum_range_succ', scongr (g := fun k => mq A k φ+ip (fun y => (ff A k).1 y*(orb A (k+1)).1 y) φ*ip (orb A 0) φ)]
    --> ⊢ ∑ i ∈ range (nm (ty A)), (mq A i ↑φ + ip (fun y => ↑(ff A i) y * ↑(orb A (i + 1)) y) ↑φ * ip ↑(orb A 0) ↑φ) + (ip (raw A (2 * 0 + 1)) ↑φ ^ 2 - ip (raw A (2 * 0 + 1 + 1)) ↑φ ^ 2) = …
    · have := tpp (ty A) 13
      --> this : 0 < tp (ty A) 13
      simp [R, ru, rv, Finset.sum_add_distrib, ← Finset.sum_mul]; field_simp; ring
    --> ⊢ ∀ i ∈ range (nm (ty A)), ip (raw A (2 * (i + 1) + 1)) ↑φ ^ 2 - ip (raw A (2 * (i + 1) + 1 + 1)) ↑φ ^ 2 = mq A i ↑φ + ip (fun y => ↑(ff A i) y * ↑(orb A (i + 1)) y) ↑φ * ip ↑(orb A 0) ↑φ
    · intro k _
      --> k : ℕ;  a✝ : k ∈ range (nm (ty A))
      --> ⊢ ip (raw A (2 * (k + 1) + 1)) ↑φ ^ 2 - ip (raw A (2 * (k + 1) + 1 + 1)) ↑φ ^ 2 = mq A k ↑φ + ip (fun y => ↑(ff A k) y * ↑(orb A (k + 1)) y) ↑φ * ip ↑(orb A 0) ↑φ
      have : (2*(k+1)+1-1)/2 = k+1 ∧ (2*(k+1)+1+1-1)/2 = k+1 ∧ (2*(k+1)+1-3)/2 = k ∧ (2*(k+1)+1+1-3)/2 = k ∧ (2*(k+1)+1)%2 = 1 ∧ (2*(k+1)+1+1)%2 = 0 := by omega
      simp (disch := omega) only [R, ru, rv, if_neg, this]; simp [mq]; /-> ⊢ (ip ↑(orb A (k + 1)) ↑φ + 2⁻¹ * ip (fun x => ↑(ff A k) x * ↑(orb A 0) x) ↑φ) ^ 2 - (2⁻¹ * ip (fun x => ↑(ff A k) x * ↑(orb A 0) x) ↑φ) ^ 2 = ip (fun x => ↑(ff A k) x * ↑(orb A 0) x) ↑φ * ip ↑(orb A (k + 1)) ↑φ - … + ip ↑(orb A (k + 1)) ↑φ * ip ↑(orb A (k + 1)) ↑φ + ip (fun y => ↑(ff A k) y * ↑(orb A (k + 1)) y) ↑φ * ip ↑(orb A 0) ↑φ -/ ring
  rw [Finset.sum_add_distrib, d] at a
  --> a : ∑ k ∈ range (nm (ty A)), mq A k ↑φ + tp (ty A) 12 * ip ↑(orb A 0) ↑φ ^ 2 ≤ ∑ x ∈ range (nm (ty A) + 1), (AA.f (Fv A (2 * x + 1)) φ ^ 2 - AA.f (Fv A (2 * x + 1 + 1)) φ ^ 2) + ∑ x ∈ range (nm (ty A) + 1), (r (2 * x + 1) + r (2 * x + 1 + 1))
  rw [show ip (raw A 0) φ = ip (orb A 0) φ by simp [R, ru, rv], rs, if_pos rfl] at c
  --> c : (1 + 1 / eta (ty A) 0) * (ip ↑(orb A 0) ↑φ - 1 * AA.f (Fv A 0) φ) ^ 2 ≤ r 0
  linarith only [a,b,c]

/-! The tables of two-centre integrals. -/
def cdV (c : ℕ) : Space := !₂[cdR c 0, cdR c 1, cdR c 2]
lemma ang_is (c) : IsAng (ang c) (cdV c) := fun a b k => by rw [ang]; rfl
structure CL (A B c : ℕ) : Prop where
  a : cI c 0 = oy A
  b : cI c 1 = oy B
  ta : dI (cI c 2) 0 = ty A
  tb : dI (cI c 2) 1 = ty B
  s : cI c 3 = 1 ↔ A = B
  an : IsAng (ang (cI c 4)) (Rr B-Rr A)
  d : n2 (Rr B-Rr A) = dvR (dI (cI c 2) 2)
def Nd (A B : ℕ) := A < 184 ∧ B < 184 ∧ ¬(92 ≤ A ∧ B < 92)
variable (F : Facts) {A B i j : ℕ}
include F
lemma cl_ok (h : Nd A B) : CL A B (cls A B) := by
  obtain ⟨a,b,c,d,e,f,g⟩ := ((fCls% F) A h.1 B h.2.1).resolve_left h.2.2
  --> a : cI (cls A B) 0 = oy A;  b : cI (cls A B) 1 = oy B;  c : dI (cI (cls A B) 2) 0 = ty A
  --> d : dI (cI (cls A B) 2) 1 = ty B;  e : cI (cls A B) 3 = if A = B then 1 else 0
  --> f : ∀ i < 3, cd (cI (cls A B) 4) i = ↑(pI B i) - ↑(pI A i)
  --> g : dval (dI (cI (cls A B) 2) 2) = ∑ i ∈ range 3, cd (cI (cls A B) 4) i ^ 2
  have : Rr B-Rr A = cdV (cI (cls A B) 4) := by ext i; /-> i : Fin 3  ⊢ (Rr B - Rr A).ofLp i = (cdV (cI (cls A B) 4)).ofLp i -/ fin_cases i <;> simp [Rr, cdV, cdR, ps, f] <;> ring
  exact ⟨a,b,c,d,by simp [e], this ▸ ang_is _, by simp [this, dvR, g, n2, cdV, cdR, Finset.sum_range_succ]; /-> ⊢ (cd (cI (cls A B) 4) 0 / 10000) ^ 2 + (cd (cI (cls A B) 4) 1 / 10000) ^ 2 + (cd (cI (cls A B) 4) 2 / 10000) ^ 2 = (cd (cI (cls A B) 4) 0 ^ 2 + cd (cI (cls A B) 4) 1 ^ 2 + cd (cI (cls A B) 4) 2 ^ 2) / 100000000 -/ ring⟩
lemma stb1_ok (h : Nd A B) (hi : i < 512) (hj : j < 512) : stb1 (cls A B) i j 0 = AA.f (Fv A i) (Fv B j) := by
  obtain ⟨a,b,c,d,-,f,g⟩ := cl_ok F h
  --> a : cI (cls A B) 0 = oy A;  b : cI (cls A B) 1 = oy B;  c : dI (cI (cls A B) 2) 0 = ty A
  --> d : dI (cI (cls A B) 2) 1 = ty B;  f : IsAng (ang (cI (cls A B) 4)) (Rr B - Rr A)
  --> g : n2 (Rr B - Rr A) = dvR (dI (cI (cls A B) 2) 2)
  rw [Fv.eq_1 B]; flin; rw [Fv]; flin
  --> ⊢ stb1 (cls A B) i j 0 = ∑ x ∈ range (fl (ty B) j), fc (oy B) j x * ∑ x_1 ∈ range (fl (ty A) i), fc (oy A) i x_1 * AA.f (slv A (fs (ty A) i + x_1)) (slv B (fs (ty B) j + x))
  simp only [stb1_eq, stb1D, sta1_eq, sta1D, base1_eq, base1D, rad1_eq, rad1D, half1_eq, half1D, zs, scl, a, b, c, d, ← ty.eq_1]
  refine scongr fun m hm => congrArg _ (scongr fun n hn => congrArg _ (Eq.trans ?_ (two1 f (sa_lt ..) (sa_lt ..) _ _ _).symm))
  --> m : ℕ;  hm : m ∈ range (fl (ty B) j);  n : ℕ;  hn : n ∈ range (fl (ty A) i)  ⊢ (long)
  rw [(fSlot% F) _ (k_ty A h.1).1 i hi n (mr hn), (fSlot% F) _ (k_ty B h.2.1).1 j hj m (mr hm), g]; rfl
lemma stb2_ok (h : Nd A B) (hi : i < 512) (hj : j < 512) : stb2 (cls A B) i j 0 = (GF Space).f (Fo A i) (Fo B j) := by
  obtain ⟨a,b,c,d,-,f,g⟩ := cl_ok F h
  --> a : cI (cls A B) 0 = oy A;  b : cI (cls A B) 1 = oy B;  c : dI (cI (cls A B) 2) 0 = ty A
  --> d : dI (cI (cls A B) 2) 1 = ty B;  f : IsAng (ang (cI (cls A B) 4)) (Rr B - Rr A)
  --> g : n2 (Rr B - Rr A) = dvR (dI (cI (cls A B) 2) 2)
  rw [Fo.eq_1 B]; flin; rw [Fo]; flin
  --> ⊢ stb2 (cls A B) i j 0 = ∑ x ∈ range (fl (ty B) j), fc (oy B) j x * ∑ x_1 ∈ range (fl (ty A) i), fc (oy A) i x_1 * (GF Space).f (slo A (fs (ty A) i + x_1)) (slo B (fs (ty B) j + x))
  simp only [stb2_eq, stb2D, sta2_eq, sta2D, base2_eq, base2D, rad2_eq, rad2D, half2_eq, half2D, zs, scl, a, b, c, d, ← ty.eq_1]
  refine scongr fun m hm => congrArg _ (scongr fun n hn => congrArg _ (Eq.trans ?_ (two2 f (sa_lt ..) (sa_lt ..) _ _ _).symm))
  --> m : ℕ;  hm : m ∈ range (fl (ty B) j);  n : ℕ;  hn : n ∈ range (fl (ty A) i)  ⊢ (long)
  rw [(fSlot% F) _ (k_ty A h.1).1 i hi n (mr hn), (fSlot% F) _ (k_ty B h.2.1).1 j hj m (mr hm), g]; rfl
lemma ov_ok (h : Nd A B) {a b} (ha : a ∈ range 16) (hb : b ∈ range 16) (x y) [Pos x] [Pos y] : ∫ z, sf a (.one 1 x) (Rr A) z*sf b (.one 1 y) (Rr B) z =
    ∑ n ∈ range (dg a+1), ang (cI (cls A B) 4) a b n*rad0 (dvR (dI (cI (cls A B) 2) 2)) ((16*dg a+4*dg b+n)/16) ((16*dg a+4*dg b+n)/4%4) x y ((16*dg a+4*dg b+n)%4) := by
  have k : ∀ a ∈ range 16, dg a < 4 ∧ a < 49 := by decide +kernel
  have ha := k a ha; have hb := k b hb
  --> ha : dg a < 4 ∧ a < 49;  hb : dg b < 4 ∧ b < 49
  refine (two0 (cl_ok F h).an ha.2 hb.2 _ _ 0).trans (scongr fun n hn => ?_)
  --> n : ℕ;  hn : n ∈ range (deg a + 1)
  --> ⊢ ang (cI (cls A B) 4) a b n * radI 0 (n2 (Rr B - Rr A)) 0 (deg a) (deg b) (GS.one 1 x) (GS.one 1 y) n = …
  have hn : n < dg a+1 := mr hn
  have : (16*dg a+4*dg b+n)/16 = dg a ∧ (16*dg a+4*dg b+n)/4%4 = dg b ∧ (16*dg a+4*dg b+n)%4 = n := by omega
  simp only [this, (cl_ok F h).d]; /-> ⊢ ang (cI (cls A B) 4) a b n * radI 0 (dvR (dI (cI (cls A B) 2) 2)) 0 (deg a) (deg b) (GS.one 1 x) (GS.one 1 y) n = ang (cI (cls A B) 4) a b n * rad0 (dvR (dI (cI (cls A B) 2) 2)) (dg a) (dg b) x y n -/ rfl
omit F in lemma ip_orb (A i B j) : ip (orb A i) (orb B j) = ∑ b ∈ range 16, ∑ m ∈ range (no (ty B)), oc (oy B) j b m*∑ a ∈ range 16, ∑ n ∈ range (no (ty A)), oc (oy A) i a n*ip (sf a (.one 1 (oe (ty A) n)) (Rr A)) (sf b (.one 1 (oe (ty B) m)) (Rr B)) := by
  simpa only [one_mul, ip, orb] using int_gf2 (fun _ i => .one 1 (oe (ty A) i)) (fun _ i => .one 1 (oe (ty B) i)) _ _ _ _ _ _ (.const 1)
lemma orb_le (h : A < 184) : ip (orb A 0) (orb A 0) ≤ 1 := by
  rw [ip_orb]; /-> ⊢ ∑ b ∈ range 16, ∑ m ∈ range (no (ty A)), oc (oy A) 0 b m * ∑ a ∈ range 16, ∑ n ∈ range (no (ty A)), oc (oy A) 0 a n * ip (sf a (GS.one 1 (oe (ty A) n)) (Rr A)) (sf b (GS.one 1 (oe (ty A) m)) (Rr A)) ≤ 1 -/ exact le_of_eq_of_le (scongr fun b hb => scongr fun _ _ => congrArg _ (scongr fun a ha => scongr fun _ _ => congrArg _ (ip_sf (by grind) (by grind) ..))) ((fOrb% F) _ (k_ty A h).2.1)
lemma Sb_ok (h : Nd A B) : Sb (cls A B) i j 0 = ip (orb A (i+1)) (orb B (j+1)) := by
  obtain ⟨a,b,c,d,-,-,-⟩ := cl_ok F h
  --> a : cI (cls A B) 0 = oy A;  b : cI (cls A B) 1 = oy B;  c : dI (cI (cls A B) 2) 0 = ty A
  --> d : dI (cI (cls A B) 2) 1 = ty B
  simp only [ip_orb, Sb_eq, SbD, Sa_eq, SaD, radO_eq, radOD, a, b, c, d, ← ty.eq_1]
  exact scongr fun b hb => scongr fun _ _ => congrArg _ (scongr fun a ha => scongr fun _ _ => congrArg _ (ov_ok F h ha hb ..).symm)
omit F in lemma mA_lt (i) : mA i < 184 := by unfold mA; /-> ⊢ ml i % 11776 / 64 < 184 -/ omega
lemma Sv_ok (i j) : Sv i j = ip (orb (mA i) (mK i+1)) (orb (mA j) (mK j+1)) := by
  unfold Sv; split_ifs with h
  --> h : 92 ≤ mA i ∧ mA j < 92
  --> ⊢ Sb (cls (mA j) (mA i)) (mK j) (mK i) 0 = ip ↑(orb (mA i) (mK i + 1)) ↑(orb (mA j) (mK j + 1))
  · rw [ip_sy]; /-> ⊢ Sb (cls (mA j) (mA i)) (mK j) (mK i) 0 = ip ↑(orb (mA j) (mK j + 1)) ↑(orb (mA i) (mK i + 1)) -/ exact Sb_ok F ⟨mA_lt _, mA_lt _, by omega⟩
  --> h : ¬(92 ≤ mA i ∧ mA j < 92)
  --> ⊢ Sb (cls (mA i) (mA j)) (mK i) (mK j) 0 = ip ↑(orb (mA i) (mK i + 1)) ↑(orb (mA j) (mK j + 1))
  · exact Sb_ok F ⟨mA_lt _, mA_lt _, h⟩
end
end PartL

section PartM
noncomputable section
open MeasureTheory Real Numerics
open Finset (range)
/-! The one-body inequality. -/
def OO : Space := !₂[48.43, 48.43, 0]
lemma k_inv : ∀ A < 92, ty (A+92) = ty A ∧ ∀ i < 3, pI (A+92) i+pI A i = if i = 2 then 200000 else 684300 := by decide +kernel
variable {A B i j : ℕ}
lemma Rr_inv (h : A < 92) (x) : x-Rr (A+92) = -(OO-x-Rr A) := by
  ext i; have := congrArg (Nat.cast (R := ℝ)) ((k_inv A h).2 i i.2)
  --> i : Fin 3;  this : ↑(pI (A + 92) ↑i + pI A ↑i) = ↑(if ↑i = 2 then 200000 else 684300)
  --> ⊢ (x - Rr (A + 92)).ofLp i = (-(OO - x - Rr A)).ofLp i
  fin_cases i <;> simp [Rr, OO, ps] at this ⊢ <;> linarith
lemma sp_inv (h : A < 92) (G x) : sp G (Rr (A+92)) x = sp G (Rr A) (OO-x) := by rw [sp, Rr_inv h, neg_sub, n2_rev, sp]
lemma sum184 (f : ℕ → ℝ) : ∑ A ∈ range 184, f A = ∑ A ∈ range 92, (f A+f (A+92)) := by
  rw [Finset.sum_range_add f 92 92, Finset.sum_add_distrib]; /-> ⊢ ∑ x ∈ range 92, f x + ∑ x ∈ range 92, f (92 + x) = ∑ x ∈ range 92, f x + ∑ x ∈ range 92, f (x + 92) -/ simp only [add_comm 92]
def WW := WF ⟨Wp 184 Rr fun C => U1 (ty C), show Dec _ by unfold Wp; /-> ⊢ Dec fun x => ∑ C ∈ range 184, sp ((fun C => U1 (ty C)) C) (Rr C) x -/ dec⟩
lemma WW_inv : Invt OO WW := WF_inv fun x => by
  --> ⊢ ↑⟨Wp 184 Rr fun C => U1 (ty C), WW._proof_1⟩ (OO - x) = ↑⟨Wp 184 Rr fun C => U1 (ty C), WW._proof_1⟩ x
  simp only [Wp, sum184]; refine scongr fun A h => ?_
  --> A : ℕ;  h : A ∈ range 92
  --> ⊢ sp (U1 (ty A)) (Rr A) (OO - x) + sp (U1 (ty (A + 92))) (Rr (A + 92)) (OO - x) = sp (U1 (ty A)) (Rr A) x + sp (U1 (ty (A + 92))) (Rr (A + 92)) x
  simp only [sp_inv (mr h), (k_inv A (mr h)).1, sub_sub_cancel]; /-> ⊢ sp (U1 (ty A)) (Rr A) (OO - x) + sp (U1 (ty A)) (Rr A) x = sp (U1 (ty A)) (Rr A) x + sp (U1 (ty A)) (Rr A) (OO - x) -/ ring
lemma AA_inv : Invt OO AA := AF_inv _ _
lemma AA_nn (f) : 0 ≤ AA.f f f := integral_nonneg (Ad_nn (ppp 0).le _)
def Vv (s i : ℕ) := sy OO s (Fv (gA i) (gF i))
def Vo (s i : ℕ) : O1 := (√2)⁻¹ • (Fo (gA i) (gF i)+sgn s • Fo (gA i+92) (gF i))
lemma gA_lt (i) : gA i < 92 := by unfold gA; /-> ⊢ gl i % 47104 / 512 < 92 -/ omega
lemma gF_lt (i) : gF i < 512 := by unfold gF; /-> ⊢ gl i % 47104 % 512 < 512 -/ omega
lemma nd_g (i j) : Nd (gA i) (gA j) ∧ Nd (gA i) (gA j+92) := by unfold Nd gA; /-> ⊢ (gl i % 47104 / 512 < 184 ∧ gl j % 47104 / 512 < 184 ∧ ¬(92 ≤ gl i % 47104 / 512 ∧ gl j % 47104 / 512 < 92)) ∧ gl i % 47104 / 512 < 184 ∧ gl j % 47104 / 512 + 92 < 184 ∧ ¬(92 ≤ gl i % 47104 / 512 ∧ gl j % 47104 / 512 + 92 < 92) -/ omega
lemma fib (M) (h : 0 < M) (z : ℕ → ℝ) (x) : ∑ g ∈ range M, ((if x%M = g then 1 else 0 : ℕ) : ℝ)*z g = z (x%M) := by simp [Nat.mod_lt _ h]
variable (F : Facts)
include F
lemma Fv_inv (h : A < 92) (k : j < 512) : Fv (A+92) j = iv OO (Fv A j) := by
  ext x; simp only [iv_ap, Fv, Submodule.coe_sum, Finset.sum_apply, Submodule.coe_smul, Pi.smul_apply, smul_eq_mul, slv, sfv, (k_inv A h).1, sf, sp_inv h, Rr_inv h, SH_neg]
  --> x : Space
  --> ⊢ ∑ x_1 ∈ range (fl (ty A) j), fc (oy (A + 92)) j x_1 * ((-1) ^ deg (sla (ty A) (fs (ty A) j + x_1)) * SH (sla (ty A) (fs (ty A) j + x_1)) (OO - x - Rr A) * sp (shG (ty A) (ssh (ty A) (fs (ty A) j + x_1))) (Rr A) (OO - x)) = ∑ c ∈ range (fl (ty A) j), fc (oy A) j c * (SH (sla (ty A) (fs (ty A) j + c)) (OO - x - Rr A) * sp (shG (ty A) (ssh (ty A) (fs (ty A) j + c))) (Rr A) (OO - x))
  refine scongr fun i hi => ?_
  --> i : ℕ;  hi : i ∈ range (fl (ty A) j)
  --> ⊢ fc (oy (A + 92)) j i * ((-1) ^ deg (sla (ty A) (fs (ty A) j + i)) * SH (sla (ty A) (fs (ty A) j + i)) (OO - x - Rr A) * sp (shG (ty A) (ssh (ty A) (fs (ty A) j + i))) (Rr A) (OO - x)) = fc (oy A) j i * (SH (sla (ty A) (fs (ty A) j + i)) (OO - x - Rr A) * sp (shG (ty A) (ssh (ty A) (fs (ty A) j + i))) (Rr A) (OO - x))
  rw [(fInv% F) A h j k i (mr hi), mul_assoc _ (SH _ _), mul_mul_mul_comm, ← mul_pow]; /-> ⊢ (-1 * -1) ^ deg (sla (ty A) (fs (ty A) j + i)) * (fc (oy A) j i * …) = fc (oy A) j i * (SH (sla (ty A) (fs (ty A) j + i)) (OO - x - Rr A) * sp (shG (ty A) (ssh (ty A) (fs (ty A) j + i))) (Rr A) (OO - x)) -/ simp
lemma Fo_inv (h : A < 92) (k : j < 512) (x) : (Fo (A+92) j).1 x = (Fo A j).1 (OO-x) := by
  simp only [Fo, Submodule.coe_sum, Finset.sum_apply, Submodule.coe_smul, Pi.smul_apply, smul_eq_mul, slo, (k_inv A h).1, rf, Rr_inv h, SH_neg, n2_eq, norm_neg]
  refine scongr fun i hi => ?_
  --> i : ℕ;  hi : i ∈ range (fl (ty A) j)  ⊢ (long)
  rw [(fInv% F) A h j k i (mr hi), mul_assoc _ (SH _ _), mul_mul_mul_comm, ← mul_pow]; simp
lemma AE0_ok (s i j) : AE0 s i j = AA.f (Vv s i) (Vv s j) := by
  rw [Vv, Vv, AA_inv.same, ← Fv_inv F (gA_lt _) (gF_lt _), AE0, stb1_ok F (nd_g i j).1 (gF_lt _) (gF_lt _), stb1_ok F (nd_g i j).2 (gF_lt _) (gF_lt _), sgn]
lemma AE1_ok (s i j) : AE1 s i j = AA.f (Vv s i) (Vv s j) := by
  rw [AE1, AE0_ok F, AE0_ok F, AA.sy (Vv s j), ite_self]
lemma Vv_Vo (s i φ) : AA.f (Vv s i) φ = (GF Space).f (Vo s i) (vo φ) := by
  rw [Vv, Vo, sy_ap, ← Fv_inv F (gA_lt _) (gF_lt _)]; flin; /-> ⊢ (√2)⁻¹ * (AA.f (Fv (gA i) (gF i)) φ + sgn s * AA.f (Fv (gA i + 92) (gF i)) φ) = (√2)⁻¹ * ((GF Space).f (Fo (gA i) (gF i)) (vo φ) + sgn s * (GF Space).f (Fo (gA i + 92) (gF i)) (vo φ)) -/ simp only [Fv_Fo]
lemma AE2_ok (s i j) : AE2 s i j = (GF Space).f (Vo s i) (Vo s j) := by
  have a : (GF Space).f (Fo (gA i+92) (gF i)) (Fo (gA j) (gF j)) = (GF Space).f (Fo (gA i) (gF i)) (Fo (gA j+92) (gF j)) ∧
      (GF Space).f (Fo (gA i+92) (gF i)) (Fo (gA j+92) (gF j)) = (GF Space).f (Fo (gA i) (gF i)) (Fo (gA j) (gF j)) := by
    constructor <;> exact (icongr fun x => by simp only [Fo_inv F (gA_lt _) (gF_lt _), sub_sub_cancel]).trans (integral_sub_left_eq_self _ volume OO)
  rw [AE2, stb2_ok F (nd_g i j).1 (gF_lt _) (gF_lt _), stb2_ok F (nd_g i j).2 (gF_lt _) (gF_lt _), Vo, Vo, Form.sl, Form.sr, r2]; flin
  --> ⊢ (GF Space).f (Fo (gA i) (gF i)) (Fo (gA j) (gF j)) + (if s = 0 then 1 else -1) * (GF Space).f (Fo (gA i) (gF i)) (Fo (gA j + 92) (gF j)) = ((GF Space).f (Fo (gA i) (gF i)) (Fo (gA j) (gF j)) + sgn s * (GF Space).f (Fo (gA i + 92) (gF i)) (Fo (gA j) (gF j)) + sgn s * ((GF Space).f (Fo (gA i) (gF i)) (Fo (gA j + 92) (gF j)) + sgn s * (GF Space).f (Fo (gA i + 92) (gF i)) (Fo (gA j + 92) (gF j)))) / 2
  rw [a.1, a.2, sgn]; /-> ⊢ … = (… + (if s = 0 then 1 else -1) * … + (if s = 0 then 1 else -1) * ((GF Space).f (Fo (gA i) (gF i)) (Fo (gA j + 92) (gF j)) + (if s = 0 then 1 else -1) * (GF Space).f (Fo (gA i) (gF i)) (Fo (gA j) (gF j)))) / 2 -/ split_ifs <;> ring
def chO (s o : ℕ) : O1 := ∑ i ∈ range (ng 0), chi s o i • Vo s i
lemma occ_eq (s) : occ s = ∑ o ∈ range (nS 0), ip (chO s o) (chO s o) := scongr fun o _ => by
  --> ⊢ ∑ i ∈ range (ng 0), chi s o i * ∑ j ∈ range (ng 0), chi s o j * QT s i j = ip ↑(chO s o) ↑(chO s o)
  rw [ip_GF]; nth_rw 1 [chO]; flin; rw [chO]; flin; /-> ⊢ … = ∑ x ∈ range (ng 0), chi s o x * ∑ x_1 ∈ range (ng 0), chi s o x_1 * (GF Space).f (Vo s x) (Vo s x_1) -/ simp only [QT, AE2_ok F]
omit F in lemma t0_ok (a : fl (ty A) i = 1) (b : fl (ty B) j = 1) : |WW.f (Fv A i) (Fv B j)-t0 A i B j| ≤ abF A i*abF B j*abW := by
  have e {A i} (a : fl (ty A) i = 1) : Fv A i = sfv (fa A i) ((shG (ty A) (fsh A i)).smul (fc (oy A) i 0)) (Rr A) := by
    ext; /-> x✝ : Space  ⊢ ↑(Fv A i) x✝ = ↑(sfv (fa A i) (GS.smul (fc (oy A) i 0) (shG (ty A) (fsh A i))) (Rr A)) x✝ -/ simp [Fv, a, slv, sfv, sf, sp, fa, fsh, mul_left_comm]
  have k (a b x y) : tri1 (pp 4) 184 Rr (fun C => U1 (ty C)) a b (Rr A) (Rr B) x y = t1 a b A B x y := rfl
  have := tri_ok (A := Rr A) (B := Rr B) (pp 4) 184 Rr (fun C => U1 (ty C)) (show fa A i < 49 from sa_lt ..) (show fa B j < 49 from sa_lt ..) ((shG (ty A) (fsh A i)).smul (fc (oy A) i 0)) ((shG (ty B) (fsh B j)).smul (fc (oy B) j 0))
  simp only [k] at this; rw [e a, e b]; /-> ⊢ |WW.f (sfv (fa A i) (GS.smul (fc (oy A) i 0) (shG (ty A) (fsh A i))) (Rr A)) (sfv (fa B j) (GS.smul (fc (oy B) j 0) (shG (ty B) (fsh B j))) (Rr B)) - t0 A i B j| ≤ abF A i * abF B j * abW -/ exact this
lemma WS_ok (s) (hi : i < nF) (hj : j < nF) : |WW.f (Vv s i) (Vv s j)-WS s i j| ≤ wab i*wab j := by
  wlog h : j ≤ i generalizing i j
  --> this : ∀ {i j : ℕ}, i < nF → j < nF → j ≤ i → |WW.f (Vv s i) (Vv s j) - WS s i j| ≤ wab i * wab j
  --> h : ¬j ≤ i
  · rw [WW.sy, mul_comm, WS, max_comm, min_comm]; /-> ⊢ |WW.f (Vv s j) (Vv s i) - (WT (max j i) (min j i) 0 + (if s = 0 then 1 else -1) * WT (max j i) (min j i) 1)| ≤ wab j * wab i -/ exact this hj hi (by omega)
  --> h : j ≤ i
  have f := (fG2% F).2.2.2.2.2
  --> f : ∀ i < nF, fl (ty (gA i)) (gF i) = 1
  have a := abs_le.1 (t0_ok (f i hi) (f j hj))
  --> a : -(abF (gA i) (gF i) * abF (gA j) (gF j) * abW) ≤ WW.f (Fv (gA i) (gF i)) (Fv (gA j) (gF j)) - t0 (gA i) (gF i) (gA j) (gF j) ∧ WW.f (Fv (gA i) (gF i)) (Fv (gA j) (gF j)) - t0 (gA i) (gF i) (gA j) (gF j) ≤ abF (gA i) (gF i) * abF (gA j) (gF j) * abW
  have b := abs_le.1 (t0_ok (B := gA j+92) (j := gF j) (f i hi) (by rw [(k_inv _ (gA_lt j)).1, f j hj]))
  --> b : -(abF (gA i) (gF i) * abF (gA j + 92) (gF j) * abW) ≤ WW.f (Fv (gA i) (gF i)) (Fv (gA j + 92) (gF j)) - t0 (gA i) (gF i) (gA j + 92) (gF j) ∧ WW.f (Fv (gA i) (gF i)) (Fv (gA j + 92) (gF j)) - t0 (gA i) (gF i) (gA j + 92) (gF j) ≤ abF (gA i) (gF i) * abF (gA j + 92) (gF j) * abW
  have c := (fErr% F) i hi j hj
  --> c : abF (gA i) (gF i) * abF (gA j) (gF j) * abW + abF (gA i) (gF i) * abF (gA j + 92) (gF j) * abW ≤ wab i * wab j
  rw [Vv, Vv, WW_inv.same, ← Fv_inv F (gA_lt _) (gF_lt _), abs_le]
  --> ⊢ -(wab i * wab j) ≤ WW.f (Fv (gA i) (gF i)) (Fv (gA j) (gF j)) + sgn s * WW.f (Fv (gA i) (gF i)) (Fv (gA j + 92) (gF j)) - WS s i j ∧ WW.f (Fv (gA i) (gF i)) (Fv (gA j) (gF j)) + sgn s * WW.f (Fv (gA i) (gF i)) (Fv (gA j + 92) (gF j)) - WS s i j ≤ wab i * wab j
  simp only [WS, WT, max_eq_left h, min_eq_right h, if_neg h.not_gt, sgn, mul_zero, add_zero, mul_one]
  --> ⊢ -(wab i * wab j) ≤ … + (if s = 0 then 1 else -1) * … - (t0 (gA i) (gF i) (gA j) (gF j) + (if s = 0 then 1 else -1) * t0 (gA i) (gF i) (gA j + 92) (gF j)) ∧ … + (if s = 0 then 1 else -1) * … - (t0 (gA i) (gF i) (gA j) (gF j) + (if s = 0 then 1 else -1) * t0 (gA i) (gF i) (gA j + 92) (gF j)) ≤ wab i * wab j
  split_ifs <;> constructor <;> linarith only [a.1,a.2,b.1,b.2,c]
def Ps (s r : ℕ) := lcv nF (CP s r) (Vv s)
def Xi (s r : ℕ) := ∑ f ∈ range 3, lcv (ng f) (CX s f r) fun i => Vv s (go f+i)
def Ng (s f o : ℕ) := if f = 0 then lcv (ng 0) (chi s o) (Vv s) else if f = 1 then Vv s (go 1+o) else lcv (ng 2) (Ld s o) fun i => Vv s (go 2+i)
omit F in lemma lcv_lcv (n m t) (C : ℕ → ℕ → ℝ) (X) : (lcv n t fun r => lcv m (C r) X) = lcv m (fun i => ∑ r ∈ range n, t r*C r i) X := by
  simp only [lcv, Finset.smul_sum, Finset.sum_smul, smul_smul]; /-> ⊢ ∑ i ∈ range n, ∑ x ∈ range m, (t i * C i x) • X x = ∑ x ∈ range m, ∑ i ∈ range n, (t i * C i x) • X x -/ exact Finset.sum_comm
lemma Xi_eq (s r) : Xi s r = e1 • Ps s r+∑ f ∈ range 3, lcv (nS f) (Sd s f r) fun o => Ng s f o := by
  obtain ⟨-,a,b,c,-⟩ := fG2% F
  --> a : nS 1 = ng 1;  b : go 0 = 0;  c : nF ≤ ng 0
  simp [Xi, Finset.sum_range_succ, Ng, lcv_lcv, a, b, ← add_assoc]
  --> ⊢ (((lcv (ng 0) (CX s 0 r) fun i => Vv s i) + lcv (ng 1) (CX s 1 r) fun i => Vv s (go 1 + i)) + lcv (ng 2) (CX s 2 r) fun i => Vv s (go 2 + i)) = (e1 • Ps s r + lcv (ng 0) (fun i => ∑ r_1 ∈ range (nS 0), Sd s 0 r r_1 * chi s r_1 i) (Vv s) + lcv (ng 1) (Sd s 1 r) fun i => Vv s (go 1 + i)) + lcv (ng 2) (fun i => ∑ r_1 ∈ range (nS 2), Sd s 2 r r_1 * Ld s r_1 i) fun i => Vv s (go 2 + i)
  refine congrArg₂ _ (congrArg₂ _ ?_ ?_) ?_
  --> ⊢ (lcv (ng 0) (CX s 0 r) fun i => Vv s i) = e1 • Ps s r + lcv (ng 0) (fun i => ∑ r_1 ∈ range (nS 0), Sd s 0 r r_1 * chi s r_1 i) (Vv s)
  · rw [Ps, lcv.eq_1 nF, show range nF = (range (ng 0)).filter (· < nF) by ext; simp; omega, Finset.sum_filter]
    --> ⊢ … = (e1 • ∑ a ∈ range (ng 0), if a < nF then CP s r a • Vv s a else 0) + …
    simp only [lcv, Finset.smul_sum, ← Finset.sum_add_distrib]
    --> ⊢ ∑ x ∈ range (ng 0), CX s 0 r x • Vv s x = ∑ x ∈ range (ng 0), ((e1 • if x < nF then CP s r x • Vv s x else 0) + (∑ r_1 ∈ range (nS 0), Sd s 0 r r_1 * chi s r_1 x) • Vv s x)
    exact Finset.sum_congr rfl fun i h => by simp [CX, (mr h).not_ge, add_smul, smul_smul]
  --> ⊢ (lcv (ng 1) (CX s 1 r) fun i => Vv s (go 1 + i)) = lcv (ng 1) (Sd s 1 r) fun i => Vv s (go 1 + i)
  all_goals exact Finset.sum_congr rfl fun i h => by simp [CX, (mr h).not_ge]
omit F in lemma qf_cg (n m) (C M : ℕ → ℕ → ℝ) (t) : qf n (fun i j => ∑ a ∈ range m, C i a*∑ b ∈ range m, C j b*M a b) t = qf m M fun i => ∑ r ∈ range n, t r*C r i := by
  trans ∑ a ∈ range m, ∑ b ∈ range m, ∑ i ∈ range n, ∑ j ∈ range n, t i*C i a*M a b*(t j*C j b)
  --> ⊢ … = ∑ a ∈ range m, ∑ b ∈ range m, ∑ i ∈ range n, ∑ j ∈ range n, t i * C i a * M a b * (t j * C j b)
  · simp only [qf, Finset.mul_sum, Finset.sum_mul, Finset.sum_comm (s := range m) (t := range n)]; (repeat refine scongr fun _ _ => ?_); /-> x✝⁶ : x✝⁷ ∈ range n;  x✝⁴ : x✝⁵ ∈ range n;  x✝² : x✝³ ∈ range m;  x✝ : x✝¹ ∈ range m  ⊢ t x✝⁷ * (C x✝⁷ x✝³ * (C x✝⁵ x✝¹ * M x✝³ x✝¹)) * t x✝⁵ = t x✝⁷ * C x✝⁷ x✝³ * M x✝³ x✝¹ * (t x✝⁵ * C x✝⁵ x✝¹) -/ ring
  --> ⊢ ∑ a ∈ range m, ∑ b ∈ range m, ∑ i ∈ range n, ∑ j ∈ range n, t i * C i a * M a b * (t j * C j b) = …
  · simp only [qf, ← Finset.mul_sum, ← Finset.sum_mul]
lemma blk_ok (s) (h : s < 2) (φ) : ∃ g, ∑ i ∈ range (ng 3), AA.f (Vv s (go 3+i)) φ^2-∑ f ∈ range 3, ∑ o ∈ range (nS f), AA.f (Ng s f o) φ^2-2*e1*AA.f (sy OO s g) φ
    +e2*AA.f (sy OO s g) (sy OO s g)+WW.f (sy OO s g) (sy OO s g)-∑ i ∈ range (ng 4), AA.f (Vv s (go 4+i)) (sy OO s g)^2 ≤ gg*AA.f φ φ := by
  have p : 0 < gg := fGG% F
  obtain ⟨t,k⟩ := block AA WW AA_nn (nY := ng 3) (nZ := ng 4) (nR := nR) (Y := fun i => Vv s (go 3+i)) (Z := fun i => Vv s (go 4+i)) (Ψ := Ps s) (Ξ := Xi s) (e := e1) (e2 := e2) p φ
    (fun i j => ∑ f ∈ range 3, ∑ o ∈ range (nS f), Sd s f i o*Sd s f j o) (∑ f ∈ range 3, ∑ o ∈ range (nS f), AA.f (Ng s f o) φ^2) (fun t => by
      --> t : ℕ → ℝ
      --> ⊢ 2 * AA.f (lcv nR t (Xi s)) φ - 2 * e1 * AA.f (lcv nR t (Ps s)) φ - qf nR (fun i j => ∑ f ∈ range 3, ∑ o ∈ range (nS f), Sd s f i o * Sd s f j o) t ≤ …
      have k (f) : 2*∑ r ∈ range nR, t r*∑ o ∈ range (nS f), Sd s f r o*AA.f (Ng s f o) φ ≤ ∑ o ∈ range (nS f), ((∑ r ∈ range nR, t r*Sd s f r o)^2+AA.f (Ng s f o) φ^2) := by
        refine le_of_eq_of_le ?_ (Finset.sum_le_sum fun _ _ => two_mul_le_add_sq _ _)
        --> ⊢ … = ∑ i ∈ range (nS f), (2 * ∑ r ∈ range nR, t r * Sd s f r i) * AA.f (Ng s f i) φ
        simp only [Finset.mul_sum, Finset.sum_mul, mul_assoc]; /-> ⊢ ∑ x ∈ range nR, ∑ i ∈ range (nS f), 2 * (t x * (Sd s f x i * AA.f (Ng s f i) φ)) = ∑ x ∈ range (nS f), ∑ x_1 ∈ range nR, 2 * (t x_1 * (Sd s f x_1 x * AA.f (Ng s f x) φ)) -/ exact Finset.sum_comm
      simp only [lcv_l, Xi_eq F, Form.al, Form.sl, Finset.sum_range_succ _ 2, Finset.sum_range_succ _ 1, Finset.sum_range_one, qf_add, qf_gram, mul_add, Finset.sum_add_distrib, mul_left_comm _ e1, ← Finset.mul_sum] at k ⊢
      --> k : ∀ (f : ℕ), … ≤ ∑ x ∈ range (nS f), (∑ r ∈ range nR, t r * Sd s f r x) ^ 2 + ∑ x ∈ range (nS f), AA.f (Ng s f x) φ ^ 2
      --> ⊢ (long)
      linarith only [k 0, k 1, k 2])
    (psd_tri (M := mY s) ((fY% F) s h) (fun i _ j _ => by simp only [mY, BX, AT, AE1_ok F, Xi, Form.Sr, lcv_r]) fun i j => by
      --> i j : ℕ
      --> ⊢ (if i = j then gg else 0) - AA.f (Vv s (go 3 + i)) (Vv s (go 3 + j)) + ∑ r ∈ range nR, AA.f (Vv s (go 3 + i)) (Xi s r) * AA.f (Vv s (go 3 + j)) (Xi s r) = (if j = i then gg else 0) - AA.f (Vv s (go 3 + j)) (Vv s (go 3 + i)) + ∑ r ∈ range nR, AA.f (Vv s (go 3 + j)) (Xi s r) * AA.f (Vv s (go 3 + i)) (Xi s r)
      simp only [eq_comm (a := i), AA.sy (Vv s (go 3+i)) (Vv _ _), mul_comm]) fun t => by
      --> t : ℕ → ℝ
      --> ⊢ AA.f (lcv nR t (Xi s)) (lcv nR t (Xi s)) + gg * (e2 * AA.f (lcv nR t (Ps s)) (lcv nR t (Ps s)) + WW.f (lcv nR t (Ps s)) (lcv nR t (Ps s)) - ∑ i ∈ range (ng 4), AA.f (Vv s (go 4 + i)) (lcv nR t (Ps s)) ^ 2 + qf nR (fun i j => ∑ f ∈ range 3, ∑ o ∈ range (nS f), Sd s f i o * Sd s f j o) t) ≤ ∑ r ∈ range nR, t r ^ 2
      have a : 0 ≤ qf nR (mR s) t := (fR% F) s h t
      have b (i j) : ∑ f ∈ range 3, ∑ m ∈ range (ng f), CX s f i m*BX s (go f+m) j = AA.f (Xi s i) (Xi s j) := by
        rw [Xi.eq_1 s i]; simp only [Form.Sl, lcv_l]; /-> ⊢ … = ∑ x ∈ range 3, ∑ i_1 ∈ range (ng x), CX s x i i_1 * AA.f (Vv s (go x + i_1)) (Xi s j) -/ simp only [BX, AT, AE1_ok F, Xi, Form.Sr, lcv_r]
      have c (i r) : BZ s i r = AA.f (Vv s (go 4+i)) (Ps s r) := by rw [AA.sy]; /-> ⊢ BZ s i r = AA.f (Ps s r) (Vv s (go 4 + i)) -/ simp only [BZ, ZT, AE0_ok F, Ps, lcv_l]
      have d := lcv_lcv nR nF t (CP s) (Vv s)
      --> d : (lcv nR t fun r => lcv nF (CP s r) (Vv s)) = lcv nF (fun i => ∑ r ∈ range nR, t r * CP s r i) (Vv s)
      unfold mR at a; simp only [b, qf_add, qf_sub, qf_mul, qf_gram, qf_diag, qf_form, BW, qf_cg, c, ← lcv_r, one_mul] at a
      --> a : 0 ≤ ∑ x ∈ range nR, t x ^ 2 - AA.f (lcv nR t (Xi s)) (lcv nR t (Xi s)) - gg * ((qf nF (MW s) fun i => ∑ r ∈ range nR, t r * CP s r i) - ∑ x ∈ range (ng 4), AA.f (Vv s (go 4 + x)) (lcv nR t (Ps s)) ^ 2 + qf nR (fun i j => ∑ f ∈ range 3, ∑ o ∈ range (nS f), Sd s f i o * Sd s f j o) t)
      generalize (fun i => ∑ r ∈ range nR, t r*CP s r i) = x at a d
      --> x : ℕ → ℝ;  a : 0 ≤ … - gg * (qf nF (MW s) x - … + …)
      --> d : (lcv nR t fun r => lcv nF (CP s r) (Vv s)) = lcv nF x (Vv s)
      have e : qf nF (fun i j => WW.f (Vv s i) (Vv s j)-WS s i j) x ≤ ∑ i ∈ range nF, ∑ j ∈ range nF, (wab i^2*x i^2+wab j^2*x j^2)/2 :=
        Finset.sum_le_sum fun i hi => Finset.sum_le_sum fun j hj => by
          --> i : ℕ;  hi : i ∈ range nF;  j : ℕ;  hj : j ∈ range nF
          --> ⊢ x i * (fun i j => WW.f (Vv s i) (Vv s j) - WS s i j) i j * x j ≤ (wab i ^ 2 * x i ^ 2 + wab j ^ 2 * x j ^ 2) / 2
          obtain ⟨u,v⟩ := abs_le.1 (WS_ok F s (mr hi) (mr hj))
          --> u : -(wab i * wab j) ≤ WW.f (Vv s i) (Vv s j) - WS s i j
          --> v : WW.f (Vv s i) (Vv s j) - WS s i j ≤ wab i * wab j
          rcases le_total 0 (x i*x j) with w|w
          --> w : 0 ≤ x i * x j
          · linarith only [mul_le_mul_of_nonneg_left v w, sq_nonneg (wab i*x i-wab j*x j)]
          --> w : x i * x j ≤ 0
          · linarith only [mul_le_mul_of_nonpos_left u w, sq_nonneg (wab i*x i+wab j*x j)]
      unfold MW at a
      --> a : 0 ≤ … - gg * (qf nF (fun i j => e2 * AT s i j + (WS s i j + if i = j then ↑nF * wab i ^ 2 else 0)) x - … + …)
      simp only [qf_add, qf_sub, qf_mul, qf_diag, AT, AE1_ok F, qf_form, ← show lcv nR t (Ps s) = _ from d, ← Finset.sum_div, Finset.sum_add_distrib, Finset.sum_const, Finset.card_range, nsmul_eq_mul, mul_assoc, ← Finset.mul_sum] at a e
      --> a : 0 ≤ … - gg * (e2 * AA.f (lcv nR t (Ps s)) (lcv nR t (Ps s)) + (qf nF (WS s) x + ↑nF * ∑ i ∈ range nF, wab i ^ 2 * x i ^ 2) - … + …)
      --> e : WW.f (lcv nR t (Ps s)) (lcv nR t (Ps s)) - qf nF (WS s) x ≤ (↑nF * ∑ x_1 ∈ range nF, wab x_1 ^ 2 * x x_1 ^ 2 + ↑nF * ∑ x_1 ∈ range nF, wab x_1 ^ 2 * x x_1 ^ 2) / 2
      linear_combination a+gg*e
  --> t : ℕ → ℝ
  --> k : ∑ i ∈ range (ng 3), AA.f (Vv s (go 3 + i)) φ ^ 2 - ∑ f ∈ range 3, ∑ o ∈ range (nS f), AA.f (Ng s f o) φ ^ 2 - 2 * e1 * AA.f (lcv nR t (Ps s)) φ + e2 * AA.f (lcv nR t (Ps s)) (lcv nR t (Ps s)) + WW.f (lcv nR t (Ps s)) (lcv nR t (Ps s)) - ∑ i ∈ range (ng 4), AA.f (Vv s (go 4 + i)) (lcv nR t (Ps s)) ^ 2 ≤ gg * AA.f φ φ
  obtain ⟨g,e⟩ : lcv nR t (Ps s) ∈ LinearMap.range (sy OO s) := by
    simp only [lcv, Ps, Vv, ← map_smul, ← map_sum, LinearMap.mem_range_self]
  exact ⟨g, e ▸ k⟩
lemma sq3_eq (h : A < 184) {f} (hf : f < 3) (φ : DV) : sq3 f (ty A) (Rr A) φ = ∑ a ∈ range 49, ∑ n ∈ range (ns f (ty A) (deg a)), AA.f (Fv A (fid f (ty A) a n)) φ^2 := by
  refine scongr fun a ha => scongr fun n hn => ?_
  --> a : ℕ;  ha : a ∈ range 49;  n : ℕ;  hn : n ∈ range (ns f (ty A) (deg a))
  --> ⊢ Af (pp 0) (sf a (shG (ty A) (sid f (ty A) (deg a) n)) (Rr A)) ↑φ ^ 2 = AA.f (Fv A (fid f (ty A) a n)) φ ^ 2
  have := (fSph% F) f hf _ (k_ty A h).2.1 a (mr ha) n (mr hn)
  --> this : fid f (ot (oy A)) a n < 512 ∧ fl (ot (oy A)) (fid f (ot (oy A)) a n) = 1 ∧ fc (oy A) (fid f (ot (oy A)) a n) 0 ^ 2 = 1 ∧ sla (ot (oy A)) (fs (ot (oy A)) (fid f (ot (oy A)) a n)) = a ∧ ssh (ot (oy A)) (fs (ot (oy A)) (fid f (ot (oy A)) a n)) = sid f (ot (oy A)) (deg a) n
  rw [← ty] at this
  --> this : fid f (ty A) a n < 512 ∧ fl (ty A) (fid f (ty A) a n) = 1 ∧ fc (oy A) (fid f (ty A) a n) 0 ^ 2 = 1 ∧ sla (ty A) (fs (ty A) (fid f (ty A) a n)) = a ∧ ssh (ty A) (fs (ty A) (fid f (ty A) a n)) = sid f (ty A) (deg a) n
  simp only [Fv, this, Finset.sum_range_one, Form.sl, mul_pow, one_mul, slv, add_zero]; /-> ⊢ … = AA.f (sfv a (shG (ty A) (sid f (ty A) (deg a) n)) (Rr A)) φ ^ 2 -/ rfl
lemma tot_eq (f) (hf : f < 3) (φ : DV) : ∑ A ∈ range 184, (∑ k ∈ range (if f < 2 then nm (ty A)+1 else 0), AA.f (Fv A (2*k+1+f)) φ^2+sq3 f (ty A) (Rr A) φ) =
    ∑ i ∈ range (ng (if f = 0 then 3 else f*f)), (AA.f (Vv 0 (go (if f = 0 then 3 else f*f)+i)) φ^2+AA.f (Vv 1 (go (if f = 0 then 3 else f*f)+i)) φ^2) := by
  obtain ⟨z,hz⟩ : ∃ z : ℕ → ℝ, ∀ g, z g = AA.f (Fv (g/512) (g%512)) φ^2+AA.f (iv OO (Fv (g/512) (g%512))) φ^2 := ⟨_, fun _ => rfl⟩
  have := scongr (s := range 47104) fun g h => congrArg (fun n : ℕ => n*z g) ((fGl% F) f hf g (mr h))
  --> this : ∑ i ∈ range 47104, ↑(∑ i_1 ∈ range (ng (if f = 0 then 3 else f * f)), if gl (go (if f = 0 then 3 else f * f) + i_1) % 47104 = i then 1 else 0) * z i = ∑ i ∈ range 47104, ↑(∑ A ∈ range 92, ((∑ k ∈ range (if f < 2 then nm (ty A) + 1 else 0), if (512 * A + (2 * k + 1 + f)) % 47104 = i then 1 else 0) + ∑ a ∈ range 49, ∑ n ∈ range (ns f (ty A) (deg a)), if (512 * A + fid f (ty A) a n) % 47104 = i then 1 else 0)) * z i
  simp only [Nat.cast_sum, Nat.cast_add, Finset.sum_mul, add_mul _ _ (z _), Finset.sum_add_distrib (s := range 47104), Finset.sum_comm (s := range 47104), fib 47104 (by omega)] at this
  --> this : ∑ x ∈ …, z (gl (go (if f = 0 then 3 else f * f) + x) % 47104) = ∑ x ∈ range 92, (∑ x_1 ∈ range (if f < 2 then nm (ty x) + 1 else 0), z ((512 * x + (2 * x_1 + 1 + f)) % 47104) + ∑ x_1 ∈ range 49, ∑ x_2 ∈ range (ns f (ty x) (deg x_1)), z ((512 * x + fid f (ty x) x_1 x_2) % 47104))
  refine Eq.trans ?_ (this.symm.trans (scongr fun _ _ => (hz _).trans (sy_sq ..)))
  --> ⊢ … = ∑ x ∈ range 92, (∑ x_1 ∈ range (if f < 2 then nm (ty x) + 1 else 0), z ((512 * x + (2 * x_1 + 1 + f)) % 47104) + ∑ x_1 ∈ range 49, ∑ x_2 ∈ range (ns f (ty x) (deg x_1)), z ((512 * x + fid f (ty x) x_1 x_2) % 47104))
  clear this
  rw [sum184]; refine scongr fun A h => ?_
  --> A : ℕ;  h : A ∈ range 92
  --> ⊢ … + sq3 f (ty A) (Rr A) ↑φ + (∑ k ∈ range (if f < 2 then nm (ty (A + 92)) + 1 else 0), AA.f (Fv (A + 92) (2 * k + 1 + f)) φ ^ 2 + sq3 f (ty (A + 92)) (Rr (A + 92)) ↑φ) = ∑ x ∈ range (if f < 2 then nm (ty A) + 1 else 0), z ((512 * A + (2 * x + 1 + f)) % 47104) + ∑ x ∈ range 49, ∑ x_1 ∈ range (ns f (ty A) (deg x)), z ((512 * A + fid f (ty A) x x_1) % 47104)
  have h := mr h; have T := k_ty A (by omega)
  --> h : A < 92;  T : ty A < 3 ∧ oy A < 18 ∧ pI A 1 ≤ pI A 0 + 100000
  have e {j} (k : j < 512) : AA.f (Fv A j) φ^2+AA.f (Fv (A+92) j) φ^2 = z ((512*A+j)%47104) := by
    rw [hz, Fv_inv F h k, show (512*A+j)%47104/512 = A by omega, show (512*A+j)%47104%512 = j by omega]
  rw [sq3_eq F (by omega) hf, sq3_eq F (by omega) hf, (k_inv A h).1, add_add_add_comm]; simp only [← Finset.sum_add_distrib]
  --> ⊢ ∑ x ∈ …, (AA.f (Fv A (2 * x + 1 + f)) φ ^ 2 + AA.f (Fv (A + 92) (2 * x + 1 + f)) φ ^ 2) + ∑ x ∈ range 49, ∑ x_1 ∈ range (ns f (ty A) (deg x)), (AA.f (Fv A (fid f (ty A) x x_1)) φ ^ 2 + AA.f (Fv (A + 92) (fid f (ty A) x x_1)) φ ^ 2) = …
  refine congrArg₂ _ (scongr fun k hk => e ?_) (scongr fun a ha => scongr fun n hn => e ((fSph% F) f hf _ T.2.1 a (mr ha) n (mr hn)).1)
  --> k : ℕ;  hk : k ∈ range (if f < 2 then nm (ty A) + 1 else 0)  ⊢ 2 * k + 1 + f < 512
  have := ((fNm% F) _ T.1).1; have hk := mr hk; /-> this : nm (ty A) < 64;  hk : k < if f < 2 then nm (ty A) + 1 else 0 -/ split_ifs at hk <;> omega
lemma ml_eq (z : ℕ → ℕ → ℝ) : ∑ i ∈ range nM, z (mA i) (mK i) = ∑ A ∈ range 184, ∑ k ∈ range (nm (ty A)), z A k := by
  have := scongr (s := range 11776) fun g h => congrArg (fun n : ℕ => n*z (g/64) (g%64)) ((fMl% F) g (mr h))
  --> this : ∑ i ∈ range 11776, ↑(∑ i_1 ∈ range nM, if ml i_1 % 11776 = i then 1 else 0) * z (i / 64) (i % 64) = ∑ i ∈ range 11776, ↑(∑ A ∈ range 184, ∑ k ∈ range (nm (ty A)), if (64 * A + k) % 11776 = i then 1 else 0) * z (i / 64) (i % 64)
  simp only [Nat.cast_sum, Finset.sum_mul, Finset.sum_comm (s := range 11776), fib 11776 (by omega)] at this
  --> this : ∑ x ∈ range nM, z (ml x % 11776 / 64) (ml x % 11776 % 64) = ∑ x ∈ range 184, ∑ x_1 ∈ range (nm (ty x)), z ((64 * x + x_1) % 11776 / 64) ((64 * x + x_1) % 11776 % 64)
  refine this.trans (scongr fun A h => scongr fun k hk => ?_)
  --> A : ℕ;  h : A ∈ range 184;  k : ℕ;  hk : k ∈ range (nm (ty A))
  --> ⊢ z ((64 * A + k) % 11776 / 64) ((64 * A + k) % 11776 % 64) = z A k
  clear this
  have h := mr h; have hk := mr hk; have := ((fNm% F) _ (k_ty A h).1).1
  --> h : A < 184;  hk : k < nm (ty A);  this : nm (ty A) < 64
  exact congrArg₂ z (by omega) (by omega)
def kq (g : Space → ℝ) := ∑ k ∈ range nM, ∑ l ∈ range nM, Pm k l*(ip (orb (mA k) (mK k+1)) (orb (mA l) (mK l+1))*(ip (orb (mA k) 0) g*ip (orb (mA l) 0) g))
lemma kq_ok (φ : DV) : 1/2*kq φ+(∑ o ∈ range (nS 2), AA.f (Ng 0 2 o) φ^2+∑ o ∈ range (nS 2), AA.f (Ng 1 2 o) φ^2) ≤
    ∑ A ∈ range 184, tp (ty A) 12*ip (orb A 0) φ^2+∑ A ∈ range 184, (1+1/eta (ty A) 0)*(AA.f (Fv A 0) φ-ip (orb A 0) φ)^2 := by
  have a := (fK% F) fun A => ip (orb A 0) φ; have b := (fL% F) fun A => AA.f (Fv A 0) φ-ip (orb A 0) φ
  --> a : 0 ≤ ∑ i ∈ range 184, ∑ j ∈ range 184, ip ↑(orb i 0) ↑φ * (fun i j => (if i = j then tp (ty i) 12 else 0) - 1 / 2 * Kb i j - (1 + pp 3) * LLm i j) i j * ip ↑(orb j 0) ↑φ
  --> b : 0 ≤ ∑ i ∈ range 184, ∑ j ∈ range 184, (AA.f (Fv i 0) φ - ip ↑(orb i 0) ↑φ) * (fun i j => (if i = j then 1 + 1 / eta (ty i) 0 else 0) - (1 + 1 / pp 3) * LLm i j) i j * (AA.f (Fv j 0) φ - ip ↑(orb j 0) ↑φ)
  rw [← qf] at a b; simp only [qf_sub, qf_mul, qf_diag, LLm, qf_add, qf_gram] at a b
  --> a : 0 ≤ (∑ i ∈ range 184, tp (ty i) 12 * ip ↑(orb i 0) ↑φ ^ 2 - 1 / 2 * qf 184 Kb fun i => ip ↑(orb i 0) ↑φ) - (1 + pp 3) * (∑ r ∈ range (nS 2), (∑ i ∈ range 184, ip ↑(orb i 0) ↑φ * Lm 0 i r) ^ 2 + ∑ r ∈ range (nS 2), (∑ i ∈ range 184, ip ↑(orb i 0) ↑φ * Lm 1 i r) ^ 2)
  --> b : 0 ≤ ∑ i ∈ range 184, (1 + 1 / eta (ty i) 0) * … ^ 2 - (1 + 1 / pp 3) * (∑ r ∈ range (nS 2), (∑ i ∈ range 184, (AA.f (Fv i 0) φ - ip ↑(orb i 0) ↑φ) * Lm 0 i r) ^ 2 + ∑ r ∈ range (nS 2), (∑ i ∈ range 184, (AA.f (Fv i 0) φ - ip ↑(orb i 0) ↑φ) * Lm 1 i r) ^ 2)
  have c : kq φ = qf 184 (fun i j => Kb i j) fun A => ip (orb A 0) φ := by
    have z (a b : ℝ) : (if a = 0 then 0 else a*b) = a*b := by simp +contextual
    have := qf_cg 184 nM (fun A i => if mA i = A then 1 else 0) (fun i j => Pm i j*Sv i j) fun A => ip (orb A 0) φ
    --> this : (qf 184 (fun i j => ∑ a ∈ range nM, (if mA a = i then 1 else 0) * ∑ b ∈ range nM, (if mA b = j then 1 else 0) * (Pm a b * Sv a b)) fun A => ip ↑(orb A 0) ↑φ) = qf nM (fun i j => Pm i j * Sv i j) fun i => ∑ r ∈ range 184, ip ↑(orb r 0) ↑φ * if mA i = r then 1 else 0
    simp only [boole_mul, mul_boole, Finset.sum_ite_eq, Finset.mem_range, mA_lt, if_true] at this
    --> this : (qf 184 (fun i j => ∑ x ∈ range nM, if mA x = i then ∑ x_1 ∈ range nM, if mA x_1 = j then Pm x x_1 * Sv x x_1 else 0 else 0) fun A => ip ↑(orb A 0) ↑φ) = qf nM (fun i j => Pm i j * Sv i j) fun i => ip ↑(orb (mA i) 0) ↑φ
    simp only [Kb, Ka, z, this]; /-> ⊢ kq ↑φ = qf nM (fun i j => Pm i j * Sv i j) fun i => ip ↑(orb (mA i) 0) ↑φ -/ exact scongr fun _ _ => scongr fun _ _ => by simp only [Sv_ok F]; /-> x✝³ : ℕ;  x✝² : x✝³ ∈ range nM;  x✝¹ : ℕ;  x✝ : x✝¹ ∈ range nM  ⊢ Pm x✝³ x✝¹ * (ip ↑(orb (mA x✝³) (mK x✝³ + 1)) ↑(orb (mA x✝¹) (mK x✝¹ + 1)) * (ip ↑(orb (mA x✝³) 0) ↑φ * ip ↑(orb (mA x✝¹) 0) ↑φ)) = ip ↑(orb (mA x✝³) 0) ↑φ * (Pm x✝³ x✝¹ * ip ↑(orb (mA x✝³) (mK x✝³ + 1)) ↑(orb (mA x✝¹) (mK x✝¹ + 1))) * ip ↑(orb (mA x✝¹) 0) ↑φ -/ ring
  have d (s o) : AA.f (Ng s 2 o) φ = ∑ A ∈ range 184, AA.f (Fv A 0) φ*Lm s A o := by
    rw [sum184, Ng, if_neg (by omega), if_neg (by omega), (fG2% F).1, lcv_l]; refine scongr fun A h => ?_
    --> A : ℕ;  h : A ∈ range 92
    --> ⊢ Ld s o A * AA.f (Vv s (go 2 + A)) φ = AA.f (Fv A 0) φ * Lm s A o + AA.f (Fv (A + 92) 0) φ * Lm s (A + 92) o
    simp only [Vv, (fG2% F).2.2.2.2.1 A (mr h), sy_ap, Fv_inv F (mr h) (show 0 < 512 by omega), Lm, if_pos (mr h), if_neg (show ¬A+92 < 92 by omega), Nat.add_sub_cancel, sgn]; flin; /-> ⊢ Ld s o A * ((√2)⁻¹ * (AA.f (Fv A 0) φ + (if s = 0 then 1 else -1) * AA.f ((iv OO) (Fv A 0)) φ)) = AA.f (Fv A 0) φ * (Ld s o A / √2) + AA.f ((iv OO) (Fv A 0)) φ * ((if s = 0 then 1 else -1) * Ld s o A / √2) -/ ring
  have e (s) := Finset.sum_le_sum (s := range (nS 2)) fun o _ => sq_sp (AA.f (Ng s 2 o) φ) (∑ A ∈ range 184, ip (orb A 0) φ*Lm s A o) (ppp 3)
  --> e : ∀ (s : ℕ), ∑ i ∈ range (nS 2), AA.f (Ng s 2 i) φ ^ 2 ≤ ∑ i ∈ range (nS 2), ((1 + pp 3) * (∑ A ∈ range 184, ip ↑(orb A 0) ↑φ * Lm s A i) ^ 2 + (1 + 1 / pp 3) * (AA.f (Ng s 2 i) φ - ∑ A ∈ range 184, ip ↑(orb A 0) ↑φ * Lm s A i) ^ 2)
  simp only [sub_mul, Finset.sum_sub_distrib, Finset.sum_add_distrib, ← Finset.mul_sum, ← d] at b e
  --> b : 0 ≤ … - (1 + 1 / pp 3) * (∑ x ∈ range (nS 2), (AA.f (Ng 0 2 x) φ - ∑ x_1 ∈ range 184, ip ↑(orb x_1 0) ↑φ * Lm 0 x_1 x) ^ 2 + ∑ x ∈ range (nS 2), (AA.f (Ng 1 2 x) φ - ∑ x_1 ∈ range 184, ip ↑(orb x_1 0) ↑φ * Lm 1 x_1 x) ^ 2)
  --> e : ∀ (s : ℕ), … ≤ (1 + pp 3) * ∑ i ∈ range (nS 2), … + (1 + 1 / pp 3) * ∑ i ∈ range (nS 2), …
  linarith only [a,b,c,e 0,e 1]
lemma onebody (φ : DV) : ∑ A ∈ range 184, locQ (ty A) (Rr A) φ+∑ i ∈ range nM, mq (mA i) (mK i) φ+1/2*kq φ ≤
    Af (pp 0) φ φ+(∑ A ∈ range 184, res (oy A))*ip φ φ+∑ s ∈ range 2, ∑ o ∈ range (nS 0), ip (chO s o) φ*ip (chO s o) φ := by
  obtain ⟨p,p1,p2⟩ : ∃ p : ℕ → DV, (∀ s f, AA.f (sy OO s f) (p s) = AA.f (sy OO s f) φ) ∧ AA.f (p 1) (p 1) = AA.f φ φ-AA.f (p 0) (p 0) := by
    refine ⟨fun s => (√2)⁻¹ • sy OO s φ, fun s f => ?_, ?_⟩
    --> s : ℕ;  f : ↥DV  ⊢ AA.f ((sy OO s) f) ((fun s => (√2)⁻¹ • (sy OO s) φ) s) = AA.f ((sy OO s) f) φ
    · rw [Form.sr, AA_inv.same, sy_ap]; flin; /-> ⊢ (√2)⁻¹ * (AA.f f φ + sgn s * AA.f f ((iv OO) φ)) = (√2)⁻¹ * (AA.f f φ + sgn s * AA.f ((iv OO) f) φ) -/ rw [← AA_inv (iv OO f) φ, iv_iv]
    --> ⊢ AA.f ((fun s => (√2)⁻¹ • (sy OO s) φ) 1) ((fun s => (√2)⁻¹ • (sy OO s) φ) 1) = AA.f φ φ - AA.f ((fun s => (√2)⁻¹ • (sy OO s) φ) 0) ((fun s => (√2)⁻¹ • (sy OO s) φ) 0)
    · simp only [Form.sr, Form.sl, r2, AA_inv.same]; simp [sgn]; /-> ⊢ (AA.f φ φ + -AA.f φ ((iv OO) φ)) / 2 = AA.f φ φ - (AA.f φ φ + AA.f φ ((iv OO) φ)) / 2 -/ ring
  have p3 (s i) : AA.f (Vv s i) (p s) = AA.f (Vv s i) φ := p1 ..
  have p4 (s f o) : AA.f (Ng s f o) (p s) = AA.f (Ng s f o) φ := by unfold Ng; /-> ⊢ AA.f (if f = 0 then lcv (ng 0) (chi s o) (Vv s) else if f = 1 then Vv s (go 1 + o) else lcv (ng 2) (Ld s o) fun i => Vv s (go 2 + i)) (p s) = AA.f (if f = 0 then lcv (ng 0) (chi s o) (Vv s) else if f = 1 then Vv s (go 1 + o) else lcv (ng 2) (Ld s o) fun i => Vv s (go 2 + i)) φ -/ split_ifs <;> simp only [lcv_l, p3]
  obtain ⟨g0,a0⟩ := blk_ok F 0 (by omega) (p 0); obtain ⟨g1,a1⟩ := blk_ok F 1 (by omega) (p 1)
  --> g0 : ↥DV
  --> a0 : ∑ i ∈ range (ng 3), AA.f (Vv 0 (go 3 + i)) (p 0) ^ 2 - ∑ f ∈ range 3, ∑ o ∈ range (nS f), AA.f (Ng 0 f o) (p 0) ^ 2 - 2 * e1 * AA.f ((sy OO 0) g0) (p 0) + e2 * AA.f ((sy OO 0) g0) ((sy OO 0) g0) + WW.f ((sy OO 0) g0) ((sy OO 0) g0) - ∑ i ∈ range (ng 4), AA.f (Vv 0 (go 4 + i)) ((sy OO 0) g0) ^ 2 ≤ gg * AA.f (p 0) (p 0)
  --> g1 : ↥DV
  --> a1 : ∑ i ∈ range (ng 3), AA.f (Vv 1 (go 3 + i)) (p 1) ^ 2 - ∑ f ∈ range 3, ∑ o ∈ range (nS f), AA.f (Ng 1 f o) (p 1) ^ 2 - 2 * e1 * AA.f ((sy OO 1) g1) (p 1) + e2 * AA.f ((sy OO 1) g1) ((sy OO 1) g1) + WW.f ((sy OO 1) g1) ((sy OO 1) g1) - ∑ i ∈ range (ng 4), AA.f (Vv 1 (go 4 + i)) ((sy OO 1) g1) ^ 2 ≤ gg * AA.f (p 1) (p 1)
  simp only [p1, p2, p3, p4] at a0 a1
  --> a0 : ∑ x ∈ range (ng 3), AA.f (Vv 0 (go 3 + x)) φ ^ 2 - ∑ x ∈ range 3, ∑ x_1 ∈ range (nS x), AA.f (Ng 0 x x_1) φ ^ 2 - 2 * e1 * AA.f ((sy OO 0) g0) φ + … + WW.f ((sy OO 0) g0) ((sy OO 0) g0) - … ≤ gg * AA.f (p 0) (p 0)
  --> a1 : ∑ x ∈ range (ng 3), AA.f (Vv 1 (go 3 + x)) φ ^ 2 - ∑ x ∈ range 3, ∑ x_1 ∈ range (nS x), AA.f (Ng 1 x x_1) φ ^ 2 - 2 * e1 * AA.f ((sy OO 1) g1) φ + … + WW.f ((sy OO 1) g1) ((sy OO 1) g1) - … ≤ gg * (AA.f φ φ - AA.f (p 0) (p 0))
  obtain ⟨g,hg⟩ : ∃ g, g = sy OO 0 g0+sy OO 1 g1 := ⟨_,rfl⟩
  have b := Finset.sum_le_sum (s := range 184) fun A h => add_le_add (atom_ok F (k_ty A (mr h)).1 (DV1 φ) (DV1 g) (Rr A)) (mode_ok A φ)
  have t0 := tot_eq F 0 (by omega) φ; have t1 := tot_eq F 1 (by omega) φ; have t2 := tot_eq F 2 (by omega) g
  --> t0 : ∑ A ∈ range 184, (∑ k ∈ range (if 0 < 2 then nm (ty A) + 1 else 0), AA.f (Fv A (2 * k + 1 + 0)) φ ^ 2 + sq3 0 (ty A) (Rr A) ↑φ) = ∑ i ∈ range (ng (if 0 = 0 then 3 else 0 * 0)), (AA.f (Vv 0 (go (if 0 = 0 then 3 else 0 * 0) + i)) φ ^ 2 + AA.f (Vv 1 (go (if 0 = 0 then 3 else 0 * 0) + i)) φ ^ 2)
  --> t1 : ∑ A ∈ range 184, (∑ k ∈ range (if 1 < 2 then nm (ty A) + 1 else 0), AA.f (Fv A (2 * k + 1 + 1)) φ ^ 2 + sq3 1 (ty A) (Rr A) ↑φ) = ∑ i ∈ range (ng (if 1 = 0 then 3 else 1 * 1)), (AA.f (Vv 0 (go (if 1 = 0 then 3 else 1 * 1) + i)) φ ^ 2 + AA.f (Vv 1 (go (if 1 = 0 then 3 else 1 * 1) + i)) φ ^ 2)
  --> t2 : ∑ A ∈ range 184, (∑ k ∈ range (if 2 < 2 then nm (ty A) + 1 else 0), AA.f (Fv A (2 * k + 1 + 2)) g ^ 2 + sq3 2 (ty A) (Rr A) ↑g) = ∑ i ∈ range (ng (if 2 = 0 then 3 else 2 * 2)), (AA.f (Vv 0 (go (if 2 = 0 then 3 else 2 * 2) + i)) g ^ 2 + AA.f (Vv 1 (go (if 2 = 0 then 3 else 2 * 2) + i)) g ^ 2)
  have c : ∑ A ∈ range 184, ∫ x, sp (pool 2 (ty A) 2) (Rr A) x*Ad (pp 0) (φ.1-g.1) (φ.1-g.1) x ≤ nn 5/1048576*Af (pp 0) (φ.1-g.1) (φ.1-g.1) := by
    have : Dec fun x => Ad (pp 0) (φ.1-g.1) (φ.1-g.1) x := Ad_d (φ-g).2 (φ-g).2 _
    rw [← isum (by dec), Af, ← integral_const_mul]
    --> ⊢ ∫ (x : Space), ∑ i ∈ range 184, sp (pool 2 (ty i) 2) (Rr i) x * Ad (pp 0) (↑φ - ↑g) (↑φ - ↑g) x ≤ ∫ (a : Space), ↑(nn 5) / 1048576 * Ad (pp 0) (↑φ - ↑g) (↑φ - ↑g) a
    exact integral_mono (Dec.int (by dec)) (Dec.int (by dec)) fun x => (Finset.sum_mul ..).ge.trans (mul_le_mul_of_nonneg_right (sum_ok F (w := 0) (by omega) x) (Ad_nn (ppp 0).le ..))
  have d : ∑ A ∈ range 184, ∫ x, sp (U1 (ty A)) (Rr A) x*g.1 x^2 = WW.f g g := by simp only [WW, WF, Wp, Finset.sum_mul, sq]; /-> ⊢ ∑ x ∈ range 184, ∫ (x_1 : Space), sp (U1 (ty x)) (Rr x) x_1 * (↑g x_1 * ↑g x_1) = ∫ (x : Space), ∑ i ∈ range 184, sp (U1 (ty i)) (Rr i) x * (↑g x * ↑g x) -/ ilin
  have sp {B} (h : Invt OO B) : B.f g g = B.f (sy OO 0 g0) (sy OO 0 g0)+B.f (sy OO 1 g1) (sy OO 1 g1) := by rw [hg]; flin; /-> ⊢ B.f ((sy OO 0) g0) ((sy OO 0) g0) + B.f ((sy OO 1) g1) ((sy OO 0) g0) + (B.f ((sy OO 0) g0) ((sy OO 1) g1) + B.f ((sy OO 1) g1) ((sy OO 1) g1)) = … -/ simp [h.ne]
  have e : Af (pp 0) (φ.1-g.1) (φ.1-g.1) = AA.f φ φ-2*(AA.f (sy OO 0 g0) φ+AA.f (sy OO 1 g1) φ)+AA.f g g := by
    rw [← Form.al, ← hg]; show AA.f (φ-g) (φ-g) = _; flin; rw [AA.sy φ g]; /-> ⊢ AA.f φ φ - AA.f g φ - (AA.f g φ - AA.f g g) = AA.f φ φ - 2 * AA.f g φ + AA.f g g -/ ring
  have z (i) : AA.f (Vv 0 i) g = AA.f (Vv 0 i) (sy OO 0 g0) ∧ AA.f (Vv 1 i) g = AA.f (Vv 1 i) (sy OO 1 g1) := by rw [hg]; flin; /-> ⊢ AA.f (Vv 0 i) ((sy OO 0) g0) + AA.f (Vv 0 i) ((sy OO 1) g1) = AA.f (Vv 0 i) ((sy OO 0) g0) ∧ AA.f (Vv 1 i) ((sy OO 0) g0) + AA.f (Vv 1 i) ((sy OO 1) g1) = AA.f (Vv 1 i) ((sy OO 1) g1) -/ simp [Vv, AA_inv.ne]
  have y (s o) : ip (chO s o) φ = AA.f (Ng s 0 o) φ := by
    show (GF Space).f _ (vo φ) = _; rw [Ng, if_pos rfl, lcv_l, chO]; flin; /-> ⊢ ∑ x ∈ range (ng 0), chi s o x * (GF Space).f (Vo s x) (vo φ) = ∑ i ∈ range (ng 0), chi s o i * AA.f (Vv s i) φ -/ simp only [Vv_Vo F]
  have k := kq_ok F φ
  --> k : 1 / 2 * kq ↑φ + (∑ o ∈ range (nS 2), AA.f (Ng 0 2 o) φ ^ 2 + ∑ o ∈ range (nS 2), AA.f (Ng 1 2 o) φ ^ 2) ≤ ∑ A ∈ range 184, tp (ty A) 12 * ip ↑(orb A 0) ↑φ ^ 2 + ∑ A ∈ range 184, (1 + 1 / eta (ty A) 0) * (AA.f (Fv A 0) φ - ip ↑(orb A 0) ↑φ) ^ 2
  simp [Finset.sum_add_distrib, z] at t0 t1 t2
  --> t0 : ∑ x ∈ range 184, ∑ x_1 ∈ range (nm (ty x) + 1), AA.f (Fv x (2 * x_1 + 1)) φ ^ 2 + ∑ x ∈ range 184, sq3 0 (ty x) (Rr x) ↑φ = ∑ x ∈ range (ng 3), AA.f (Vv 0 (go 3 + x)) φ ^ 2 + ∑ x ∈ range (ng 3), AA.f (Vv 1 (go 3 + x)) φ ^ 2
  --> t1 : ∑ x ∈ range 184, ∑ x_1 ∈ range (nm (ty x) + 1), AA.f (Fv x (2 * x_1 + 1 + 1)) φ ^ 2 + ∑ x ∈ range 184, sq3 1 (ty x) (Rr x) ↑φ = ∑ x ∈ range (ng 1), AA.f (Vv 0 (go 1 + x)) φ ^ 2 + ∑ x ∈ range (ng 1), AA.f (Vv 1 (go 1 + x)) φ ^ 2
  --> t2 : ∑ x ∈ range 184, sq3 2 (ty x) (Rr x) ↑g = ∑ x ∈ range (ng 4), AA.f (Vv 0 (go 4 + x)) ((sy OO 0) g0) ^ 2 + ∑ x ∈ range (ng 4), AA.f (Vv 1 (go 4 + x)) ((sy OO 1) g1) ^ 2
  simp only [Finset.sum_range_succ _ 2, Finset.sum_range_succ _ 1, Finset.sum_range_one, show ∀ s o, Ng s 1 o = Vv s (go 1+o) from fun _ _ => rfl, gg, e2, e1, y, (fG2% F).2.1, ← sq] at a0 a1 ⊢
  --> ⊢ … ≤ … + (∑ x ∈ range (nS 0), AA.f (Ng 0 0 x) φ ^ 2 + ∑ x ∈ range (nS 0), AA.f (Ng 1 0 x) φ ^ 2)
  simp only [Finset.sum_add_distrib, Finset.sum_sub_distrib, ← Finset.sum_mul, d, e, show ∀ f : DV, Af (pp 0) f f = AA.f f f from fun _ => rfl, sp AA_inv, sp WW_inv, ml_eq F fun A k => mq A k φ] at b c ⊢
  --> c : ∑ A ∈ range 184, ∫ (x : Space), _root_.sp (pool 2 (ty A) 2) (Rr A) x * Ad (pp 0) (↑φ - ↑g) (↑φ - ↑g) x ≤ ↑(nn 5) / 1048576 * (AA.f φ φ - 2 * (AA.f ((sy OO 0) g0) φ + AA.f ((sy OO 1) g1) φ) + (AA.f ((sy OO 0) g0) ((sy OO 0) g0) + AA.f ((sy OO 1) g1) ((sy OO 1) g1)))
  --> ⊢ … + ∑ A ∈ range 184, ∑ k ∈ range (nm (ty A)), mq A k ↑φ + 1 / 2 * kq ↑φ ≤ AA.f φ φ + … + …
  linear_combination a0+a1+b+c+k+t0-t1-t2
end
end PartM

section PartN
noncomputable section
open MeasureTheory Real Numerics
open Finset (range)
/-! Assembling the many-body bound. -/
def Th (q A : ℕ) (z : Space) := wq q*(if q < nb then sp (pool 0 (ty A) q) (Rr A) z else 1)
lemma Th_g (q A) : Gro fun z => Th q A z := by unfold Th; /-> ⊢ Gro fun z => wq q * if q < nb then sp (pool 0 (ty A) q) (Rr A) z else 1 -/ split_ifs <;> gro
abbrev hf (q A k : ℕ) := gf (nh (ty A)) (fun a i => if hq i = q then hc (oy A) k a i else 0) (fun _ i => .one 1 (he i)) (Rr A)
def Nq (q A k B m : ℕ) := if q < nb ∧ A ≠ B then 0 else ∫ z, Th q A z*hf q A k z*hf q B m z
def Gq (q : ℕ) (x : Cf) := ∑ i, ((if q < nb then 0 else wq q*vol (2*(2*tq q)))+∑ j ∈ Finset.univ.erase i, wq q*vol (2*(2*tq q))*exp (-tq q*n2 (x i-x j))
  -2*∑ A ∈ range 184, (sp (YG (ty A) q) (Rr A) (x i)+(if q < nb then -1/2 else 0)*sp (seG (ty A) q) (Rr A) (x i)))+wq q*CCq q
lemma Th_cv {a} (h : a < 49) (q A G t y) [OK G] [Pos t] : ∫ z, Th q A z*sf a G (Rr A) z*sp (.one 1 t) y z = sf a (.cv (deg a) (.it (q < nb) ((pool 0 (ty A) q).mul G) G) (.one (wq q) t)) (Rr A) y := by
  rw [← conv_sf h]; refine icongr fun z => ?_
  --> z : Space  ⊢ … = sf a … (Rr A) z * sp (GS.one (wq q) t) y z
  rw [Th, git]; /-> ⊢ (wq q * if q < nb then sp (pool 0 (ty A) q) (Rr A) z else 1) * sf a G (Rr A) z * sp (GS.one 1 t) y z = sf a (if q < nb then (pool 0 (ty A) q).mul G else G) (Rr A) z * sp (GS.one (wq q) t) y z -/ split_ifs <;> simp only [sf, sp, ev_mul, ev_one] <;> ring
lemma ae_ne (i j : Fin 242) (h : j ≠ i) : ∀ᵐ x : Cf, x j ≠ x i := by
  have := Measure.addHaar_submodule (volume : Measure Cf) (LinearMap.ker (⟨⟨fun x => x j-x i, fun _ _ => add_sub_add_comm ..⟩, fun _ _ => by simp [smul_sub]⟩ : Cf →ₗ[ℝ] Space)) fun e => by
    --> e : { toFun := fun x => x j - x i, map_add' := ⋯, map_smul' := ⋯ }.ker = ⊤  ⊢ False
    obtain ⟨v,hv⟩ := exists_ne (0:Space)
    --> v : Space;  hv : v ≠ 0
    have : (Pi.single i v : Cf) j-(Pi.single i v : Cf) i = 0 := Submodule.eq_top_iff'.1 e (Pi.single i v)
    simp [h,hv] at this
  --> this : volume ↑{ toFun := fun x => x j - x i, map_add' := ⋯, map_smul' := ⋯ }.ker = 0
  filter_upwards [measure_eq_zero_iff_ae_notMem.1 this] with x hx; /-> x : Cf;  hx : x ∉ ↑{ toFun := fun x => x j - x i, map_add' := ⋯, map_smul' := ⋯ }.ker -/ exact sub_ne_zero.1 hx
def nuc (n : ℕ) : ℝ × Space := (Zt (ty (nA n)), Rr (nA n))
def zp (p : ℕ × ℤ × ℤ × ℤ) : ℝ × Space := (p.1, !₂[p.2.1/10000, p.2.2.1/10000, p.2.2.2/10000])
def zh (Z k : ℕ) (a b c : ℤ) : ℕ × ℤ × ℤ × ℤ := (Z, 16700*k+11848*a, 16700*k+11848*b, -8350*(-1)^k+11848*c)
lemma alk_eq : alkane 30 = (List.range 92).map nuc := by
  have : [zh 1 0 (-1) (-1) 1, zh 1 29 1 1 (-1)]++(List.range 30).flatMap (fun k => [zh 6 k 0 0 0, zh 1 k 1 (-1) (-(-1)^k), zh 1 k (-1) 1 (-(-1)^k)]) =
    (List.range 92).map fun n => (Zt (ty (nA n)), (pI (nA n) 0-100000 : ℤ), (pI (nA n) 1-100000 : ℤ), (pI (nA n) 2-100000 : ℤ)) := by decide +kernel
  refine Eq.trans ?_ ((congrArg (List.map zp) this).trans ?_) <;> clear this
  --> ⊢ alkane 30 = List.map zp ([zh 1 0 (-1) (-1) 1, zh 1 29 1 1 (-1)] ++ List.flatMap (fun k => [zh 6 k 0 0 0, zh 1 k 1 (-1) (-(-1) ^ k), zh 1 k (-1) 1 (-(-1) ^ k)]) (List.range 30))
  · have h (k a b c) : zp (zh 1 k a b c) = hydrogen k !₂[a,b,c] := Prod.ext Nat.cast_one (by ext i; /-> k : ℕ;  a b c : ℤ;  i : Fin 3  ⊢ (zp (zh 1 k a b c)).2.ofLp i = (hydrogen k !₂[↑a, ↑b, ↑c]).2.ofLp i -/ fin_cases i <;> simp [zp, zh, hydrogen, carbon] <;> ring)
    have c (k) : zp (zh 6 k 0 0 0) = (6, carbon k) := Prod.ext rfl (by ext i; /-> k : ℕ;  i : Fin 3  ⊢ (zp (zh 6 k 0 0 0)).2.ofLp i = (6, carbon k).2.ofLp i -/ fin_cases i <;> simp [zp, zh, carbon] <;> ring)
    norm_num [alkane, List.map_flatMap, h, c]
  --> ⊢ List.map zp (List.map (fun n => (Zt (ty (nA n)), ↑(pI (nA n) 0) - 100000, ↑(pI (nA n) 1) - 100000, ↑(pI (nA n) 2) - 100000)) (List.range 92)) = List.map nuc (List.range 92)
  · rw [List.map_map]; /-> ⊢ List.map (zp ∘ fun n => …) (List.range 92) = List.map nuc (List.range 92) -/ exact List.map_congr_left fun n _ => by simp [zp, nuc, Rr, ps]
lemma lsum (n) (f : ℕ → ℝ) : ((List.range n).map f).sum = ∑ i ∈ range n, f i := rfl
lemma rep_gen (n) (f : ℕ → ℝ × Space) : nuclearRepulsion ((List.range n).map f) = ∑ i ∈ range n, ∑ j ∈ range (n-(i+1)), (f i).1*(f (j+1+i)).1/√(n2 ((f i).2-(f (j+1+i)).2)) := by
  induction n generalizing f with
  --> ⊢ nuclearRepulsion (List.map f (List.range 0)) = ∑ i ∈ range 0, ∑ j ∈ range (0 - (i + 1)), …
  | zero => rfl
  --> i : ∀ (f : ℕ → ℝ × Space), nuclearRepulsion (List.map f (List.range n)) = ∑ i ∈ range n, ∑ j ∈ range (n - (i + 1)), (f i).1 * (f (j + 1 + i)).1 / √(n2 ((f i).2 - (f (j + 1 + i)).2))
  --> ⊢ nuclearRepulsion (List.map f (List.range (n + 1))) = ∑ i ∈ range (n + 1), ∑ j ∈ range (n + 1 - (i + 1)), …
  | succ n i => rw [List.range_succ_eq_map, List.map_cons, nuclearRepulsion, Finset.sum_range_succ', add_comm]; /-> ⊢ nuclearRepulsion (List.map f (List.map Nat.succ (List.range n))) + (List.map (fun m => (f 0).1 * m.1 / ‖(f 0).2 - m.2‖) (List.map f (List.map Nat.succ (List.range n)))).sum = ∑ k ∈ range n, ∑ j ∈ range (n + 1 - (k + 1 + 1)), (f (k + 1)).1 * (f (j + 1 + (k + 1))).1 / √(n2 ((f (k + 1)).2 - (f (j + 1 + (k + 1))).2)) + ∑ j ∈ range (n + 1 - (0 + 1)), (f 0).1 * (f (j + 1 + 0)).1 / √(n2 ((f 0).2 - (f (j + 1 + 0)).2)) -/ simp [i, lsum, n2_eq, add_assoc]
lemma rep_eq : nuclearRepulsion (alkane 30) = Erep := by rw [alk_eq, rep_gen]; /-> ⊢ ∑ i ∈ range 92, ∑ j ∈ range (92 - (i + 1)), (nuc i).1 * (nuc (j + 1 + i)).1 / √(n2 ((nuc i).2 - (nuc (j + 1 + i)).2)) = Erep -/ simp only [Erep, dsq_eq, nuc]
lemma nuc_le (x : Space) : ((alkane 30).map fun n => n.1/‖x-n.2‖).sum ≤ ∑ A ∈ range 184, Zt (ty A)/‖x-Rr A‖ := by
  rw [alk_eq, List.map_map, lsum]
  --> ⊢ ∑ i ∈ range 92, ((fun n => n.1 / ‖x - n.2‖) ∘ nuc) i ≤ ∑ A ∈ range 184, ↑(Zt (ty A)) / ‖x - Rr A‖
  refine le_trans ?_ (Finset.sum_le_sum_of_subset_of_nonneg (s := (range 92).image nA) (by decide +kernel) fun _ _ _ => by positivity)
  --> ⊢ … ≤ ∑ i ∈ Finset.image nA (range 92), ↑(Zt (ty i)) / ‖x - Rr i‖
  rw [Finset.sum_image (Finset.card_image_iff.1 (by decide +kernel))]; /-> ⊢ … ≤ ∑ x_1 ∈ range 92, ↑(Zt (ty (nA x_1))) / ‖x - Rr (nA x_1)‖ -/ exact le_rfl
lemma pd_sl {ψ : Cf → ℝ} (c : ContDiff ℝ 1 ψ) (i x k y) : pd k (sl i ψ x) y = fderiv ℝ ψ (Function.update x i y) (Pi.single i (EuclideanSpace.single k 1)) := by
  have : HasFDerivAt (sl i ψ x) _ y := (c.differentiable (by simp) _).hasFDerivAt.comp y (hasFDerivAt_update (i := i) x y)
  --> this : HasFDerivAt (sl i ψ x) (fderiv ℝ ψ (Function.update x i y) ∘SL ContinuousLinearMap.pi (Pi.single i (ContinuousLinearMap.id ℝ Space))) y
  rw [pd, this.fderiv, ContinuousLinearMap.comp_apply]; apply congrArg; funext j; /-> j : Fin 242  ⊢ (ContinuousLinearMap.pi (Pi.single i (ContinuousLinearMap.id ℝ Space))) (EuclideanSpace.single k 1) j = Pi.single i (EuclideanSpace.single k 1) j -/ by_cases h : j = i <;> simp [h]
lemma sing_mb (ψ : MB) (i R) : Integrable fun x : Cf => (n2 (x i-R))⁻¹*ψ.1 x^2 := by
  obtain ⟨C,_,e⟩ := ((DSd ψ).sq.shift' fun _ => R).b (-242)
  --> C : ℝ;  left✝ : 0 ≤ C;  e : ∀ (x : Cf), |↑ψ (x + fun x => R) ^ 2| ≤ C * rexp (-242 * ‖x‖)
  have c := (DSd ψ).c
  --> c : Continuous fun x => ↑ψ x
  have I : Integrable fun x : Cf => ∏ j, (if j = i then (‖x j‖^2)⁻¹ else 1)*exp (-1*‖x j‖) :=
    Integrable.fintype_prod (f := fun j (y : Space) => (if j = i then (‖y‖^2)⁻¹ else 1)*exp (-1*‖y‖)) fun j => by
      --> j : Fin 242  ⊢ Integrable (fun y => (if j = i then (‖y‖ ^ 2)⁻¹ else 1) * rexp (-1 * ‖y‖)) volume
      split_ifs
      --> h✝ : j = i  ⊢ Integrable (fun y => (‖y‖ ^ 2)⁻¹ * rexp (-1 * ‖y‖)) volume
      · exact sing_int0
      --> h✝ : ¬j = i  ⊢ Integrable (fun y => 1 * rexp (-1 * ‖y‖)) volume
      · convert (int_exp (E := Space)).comp_smul (R := 4⁻¹) (by simp) using 2; simp [norm_smul]; /-> ⊢ -‖x✝‖ = (-1 + -3) * (4⁻¹ * ‖x✝‖) -/ ring
  refine ((I.comp_sub_right fun _ => R).const_mul C).mono' (Measurable.mul (by fun_prop) (c.measurable.pow_const 2)).aestronglyMeasurable (.of_forall fun x => ?_)
  --> x : Cf
  --> ⊢ ‖(n2 (x i - R))⁻¹ * ↑ψ x ^ 2‖ ≤ C * ∏ j, (if j = i then (‖(x - fun x => R) j‖ ^ 2)⁻¹ else 1) * rexp (-1 * ‖(x - fun x => R) j‖)
  have := e (x-fun _ => R); rw [sub_add_cancel] at this
  --> this : |↑ψ x ^ 2| ≤ C * rexp (-242 * ‖x - fun x => R‖)
  have k := Pi.sum_norm_apply_le_norm (x-fun _ => R)
  --> k : ∑ i, ‖(x - fun x => R) i‖ ≤ Fintype.card (Fin 242) • ‖x - fun x => R‖
  grw [n2_eq, norm_eq_abs, abs_mul, this]; simp only [Finset.prod_mul_distrib, ← exp_sum]
  --> ⊢ |(‖x i - R‖ ^ 2)⁻¹| * (C * rexp (-242 * ‖x - fun x => R‖)) ≤ C * ((∏ x_1, if x_1 = i then (‖(x - fun x => R) x_1‖ ^ 2)⁻¹ else 1) * rexp (∑ x_1, -1 * ‖(x - fun x => R) x_1‖))
  simp [mul_left_comm C] at k ⊢; /-> k : ∑ x_1, ‖x x_1 - R‖ ≤ 242 * ‖x - fun x => R‖  ⊢ (‖x i - R‖ ^ 2)⁻¹ * (C * rexp (-(242 * ‖x - fun x => R‖))) ≤ (‖x i - R‖ ^ 2)⁻¹ * (C * rexp (-∑ x_1, ‖x x_1 - R‖)) -/ gcongr
lemma sqf_eq (n M x) : sqf (range n) M x x = qf n M x := scongr fun _ _ => scongr fun _ _ => by ring
lemma Pm_sy (i j) : Pm i j = Pm j i := by rw [Pm, max_comm, min_comm, Pm]
variable (F : Facts)
include F
lemma P_ok (x) : 0 ≤ sqf (range nM) Pm x x := sqf_eq .. ▸ psd_tri (M := Pm) (fPP% F) (fun _ _ _ _ => rfl) Pm_sy x
lemma pw_q (q) : Pw (range nM) (fun k y => ∫ z, Th q (mA k) z*hf q (mA k) (mK k) z*sp (.one 1 (2*tq q)) y z) (fun k l => Nq q (mA k) (mK k) (mA l) (mK l)) (Gq q) := by
  have Y (A y) : sp (YG (ty A) q) (Rr A) y = ∫ z, Th q A z*sp (pool 1 (ty A) q) (Rr A) z*sp (.one 1 (2*tq q)) y z := by
    simpa only [sf_0, deg0, YG] using (Th_cv (a := 0) (by omega) q A (pool 1 (ty A) q) (2*tq q) y).symm
  by_cases b : q < nb
  --> b : q < nb
  · refine (Pw.sum 184 fun A h => chan (h := fun k z => (if mA k = A then 1 else 0)*hf q (mA k) (mK k) z) (.one 1 (2*tq q)) (Th_g q A)
      (fun z => by rw [Th, if_pos b]; exact mul_nonneg (wqp q).le (th_nn F b (k_ty A h).1 ..)) (sp_d (pool 1 (ty A) q) (Rr A)) (by dec)).mono (fun k _ y => ?_) (fun k _ l _ => ?_) fun x => ?_
    --> k : ℕ;  x✝ : k ∈ range nM;  y : Space
    --> ⊢ ∑ q_1 ∈ range 184, ∫ (z : Space), Th q q_1 z * ((if mA k = q_1 then 1 else 0) * hf q (mA k) (mK k) z) * sp (GS.one 1 (2 * tq q)) y z = …
    · rw [Finset.sum_eq_single_of_mem _ (Finset.mem_range.2 (mA_lt k)) fun A _ h => by simp [h.symm]]; /-> ⊢ ∫ (z : Space), Th q (mA k) z * ((if mA k = mA k then 1 else 0) * hf q (mA k) (mK k) z) * sp (GS.one 1 (2 * tq q)) y z = … -/ simp
    --> k : ℕ;  x✝¹ : k ∈ range nM;  l : ℕ;  x✝ : l ∈ range nM
    --> ⊢ ∑ q_1 ∈ range 184, ∫ (z : Space), Th q q_1 z * ((if mA k = q_1 then 1 else 0) * hf q (mA k) (mK k) z) * ((if mA l = q_1 then 1 else 0) * hf q (mA l) (mK l) z) = Nq q (mA k) (mK k) (mA l) (mK l)
    · rw [Finset.sum_eq_single_of_mem _ (Finset.mem_range.2 (mA_lt k)) fun A _ h => by simp [h.symm]]
      --> ⊢ ∫ (z : Space), Th q (mA k) z * ((if mA k = mA k then 1 else 0) * hf q (mA k) (mK k) z) * ((if mA l = mA k then 1 else 0) * hf q (mA l) (mK l) z) = Nq q (mA k) (mK k) (mA l) (mK l)
      by_cases h : mA l = mA k <;> simp [Nq, b, h, eq_comm (a := mA k)]
    --> x : Cf
    --> ⊢ ∑ q_1 ∈ range 184, (((∑ i, ∑ j, ∫ (z : Space), Th q q_1 z * (sp (GS.one 1 (2 * tq q)) (x i) z * sp (GS.one 1 (2 * tq q)) (x j) z)) - 2 * ∑ i, ∫ (z : Space), Th q q_1 z * sp (pool 1 (ty q_1) q) (Rr q_1) z * sp (GS.one 1 (2 * tq q)) (x i) z) + ∫ (z : Space), Th q q_1 z * sp (pool 1 (ty q_1) q) (Rr q_1) z * sp (pool 1 (ty q_1) q) (Rr q_1) z) ≤ Gq q x
    have T := Th_g q
    --> T : ∀ (A : ℕ), Gro fun z => Th q A z
    have k := ker_le (t := tq q) (W := wq q) (θ := fun z => ∑ A ∈ range 184, Th q A z) (by gro) (fun z => by
      --> z : Space  ⊢ ∑ A ∈ range 184, Th q A z ≤ wq q
      simpa [Th, b, ← Finset.mul_sum, wqp, SG, git] using sum_ok F (w := q+2) (by omega) z) x
    --> k : ∑ i, ∑ j, ∫ (z : Space), (∑ A ∈ range 184, Th q A z) * (sp (GS.one 1 (2 * tq q)) (x i) z * sp (GS.one 1 (2 * tq q)) (x j) z) ≤ ∑ i, ((∫ (z : Space), (∑ A ∈ range 184, Th q A z) * sp (GS.one 1 (2 * (2 * tq q))) (x i) z) + ∑ j ∈ Finset.univ.erase i, wq q * vol (2 * (2 * tq q)) * rexp (-tq q * n2 (x i - x j)))
    have S (A y) : ∫ z, Th q A z*sp (.one 1 (2*(2*tq q))) y z = sp (seG (ty A) q) (Rr A) y := by
      rw [seG, ← conv_sp]; /-> ⊢ … = ∫ (z : Space), sp (pool 0 (ty A) q) (Rr A) z * sp (GS.one (wq q) (2 * (2 * tq q))) y z -/ exact icongr fun z => by simp only [Th, if_pos b, sp, ev_one]; /-> z : Space  ⊢ wq q * (pool 0 (ty A) q).ev (n2 (z - Rr A)) * (1 * rexp (-(2 * (2 * tq q)) * n2 (z - y))) = (pool 0 (ty A) q).ev (n2 (z - Rr A)) * (wq q * rexp (-(2 * (2 * tq q)) * n2 (z - y))) -/ ring
    have C : ∑ A ∈ range 184, ∫ z, Th q A z*sp (pool 1 (ty A) q) (Rr A) z*sp (pool 1 (ty A) q) (Rr A) z = wq q*CCq q := by
      rw [CCq, Finset.mul_sum]; refine scongr fun A _ => ?_
      --> A : ℕ;  x✝ : A ∈ range 184  ⊢ (long)
      rw [if_pos b]; refine Eq.trans ?_ (congrArg _ (ip_sp ((pool 0 (ty A) q).mul (pool 1 (ty A) q)) (pool 1 (ty A) q) (Rr A)))
      --> ⊢ … = wq q * ip (sp ((pool 0 (ty A) q).mul (pool 1 (ty A) q)) (Rr A)) (sp (pool 1 (ty A) q) (Rr A))
      simp only [Th, if_pos b, ip, sp_mul, mul_assoc, integral_const_mul]
    simp only [Finset.sum_mul] at k; ilin at k
    --> k : ∑ x_1, ∑ x_2, ∑ i ∈ range 184, ∫ (x_3 : Space), Th q i x_3 * (sp (GS.one 1 (2 * tq q)) (x x_1) x_3 * sp (GS.one 1 (2 * tq q)) (x x_2) x_3) ≤ ∑ x_1, ((∑ i ∈ range 184, ∫ (x_2 : Space), Th q i x_2 * sp (GS.one 1 (2 * (2 * tq q))) (x x_1) x_2) + ∑ j ∈ Finset.univ.erase x_1, wq q * vol (2 * (2 * tq q)) * rexp (-tq q * n2 (x x_1 - x j)))
    simp only [Gq, if_pos b, zero_add, S, ← Y, Finset.sum_add_distrib, Finset.sum_sub_distrib, ← Finset.mul_sum, C, Finset.sum_comm (s := range 184)] at k ⊢
    --> k : … ≤ ∑ x_1, ∑ x_2 ∈ range 184, sp (seG (ty x_2) q) (Rr x_2) (x x_1) + wq q * vol (2 * (2 * tq q)) * ∑ i, ∑ i_1 ∈ Finset.univ.erase i, rexp (-tq q * n2 (x i - x i_1))
    --> ⊢ (long)
    linarith only [k]
  --> b : ¬q < nb
  simp only [Th, Nq, b, if_false, mul_one, false_and] at Y ⊢
  --> Y : ∀ (A : ℕ) (y : Space), sp (YG (ty A) q) (Rr A) y = ∫ (z : Space), wq q * sp (pool 1 (ty A) q) (Rr A) z * sp (GS.one 1 (2 * tq q)) y z
  --> ⊢ Pw (range nM) (fun k y => ∫ (z : Space), wq q * hf q (mA k) (mK k) z * sp (GS.one 1 (2 * tq q)) y z) (fun k l => ∫ (z : Space), wq q * hf q (mA k) (mK k) z * hf q (mA l) (mK l) z) (Gq q)
  refine (chan (h := fun k z => hf q (mA k) (mK k) z) (c := fun z => ∑ A ∈ range 184, sp (pool 1 (ty A) q) (Rr A) z) (.one 1 (2*tq q)) (.const (wq q)) (fun _ => (wqp q).le) (by dec) (by dec)).mono (by simp) (by simp) fun x => ?_
  --> x : Cf
  --> ⊢ ((∑ i, ∑ j, ∫ (z : Space), wq q * (sp (GS.one 1 (2 * tq q)) (x i) z * sp (GS.one 1 (2 * tq q)) (x j) z)) - 2 * ∑ i, ∫ (z : Space), (wq q * ∑ A ∈ range 184, sp (pool 1 (ty A) q) (Rr A) z) * sp (GS.one 1 (2 * tq q)) (x i) z) + ∫ (z : Space), (wq q * ∑ A ∈ range 184, sp (pool 1 (ty A) q) (Rr A) z) * ∑ A ∈ range 184, sp (pool 1 (ty A) q) (Rr A) z ≤ Gq q x
  have k := ker_le (t := tq q) (.const (wq q)) (fun _ => le_rfl) x
  --> k : ∑ i, ∑ j, ∫ (z : Space), wq q * (sp (GS.one 1 (2 * tq q)) (x i) z * sp (GS.one 1 (2 * tq q)) (x j) z) ≤ ∑ i, ((∫ (z : Space), wq q * sp (GS.one 1 (2 * (2 * tq q))) (x i) z) + ∑ j ∈ Finset.univ.erase i, wq q * vol (2 * (2 * tq q)) * rexp (-tq q * n2 (x i - x j)))
  have S (y) : ∫ z, wq q*sp (.one 1 (2*(2*tq q))) y z = wq q*vol (2*(2*tq q)) := by rw [← int_ga Pos.p y]; /-> ⊢ ∫ (z : Space), wq q * sp (GS.one 1 (2 * (2 * tq q))) y z = wq q * ∫ (x : Space), ga (2 * (2 * tq q)) (x - y) -/ simp only [sp, ev_one, one_mul, integral_const_mul, ga]
  have C : ∫ z, wq q*(∑ A ∈ range 184, sp (pool 1 (ty A) q) (Rr A) z)*∑ A ∈ range 184, sp (pool 1 (ty A) q) (Rr A) z = wq q*CCq q := by
    simp only [mul_assoc, Finset.sum_mul_sum]; ilin; simp only [conv_sp, CCq, if_neg b]; rfl
  have Z (y) : ∫ z, wq q*(∑ A ∈ range 184, sp (pool 1 (ty A) q) (Rr A) z)*sp (.one 1 (2*tq q)) y z = ∑ A ∈ range 184, sp (YG (ty A) q) (Rr A) y := by
    simp only [Y, Finset.mul_sum, Finset.sum_mul]; /-> ⊢ ∫ (z : Space), ∑ i ∈ range 184, wq q * sp (pool 1 (ty i) q) (Rr i) z * sp (GS.one 1 (2 * tq q)) y z = ∑ x ∈ range 184, ∫ (z : Space), wq q * sp (pool 1 (ty x) q) (Rr x) z * sp (GS.one 1 (2 * tq q)) y z -/ ilin
  simp only [S, C, Z] at k ⊢
  --> k : … ≤ ∑ x_1, (wq q * vol (2 * (2 * tq q)) + ∑ j ∈ Finset.univ.erase x_1, wq q * vol (2 * (2 * tq q)) * rexp (-tq q * n2 (x x_1 - x j)))
  --> ⊢ … - 2 * ∑ x_1, ∑ A ∈ range 184, sp (YG (ty A) q) (Rr A) (x x_1) + wq q * CCq q ≤ Gq q x
  simp only [Gq, if_neg b, zero_mul, add_zero, Finset.sum_sub_distrib, ← Finset.mul_sum] at k ⊢; /-> k : … ≤ ∑ x_1, (wq q * vol (2 * (2 * tq q)) + wq q * vol (2 * (2 * tq q)) * ∑ i ∈ Finset.univ.erase x_1, rexp (-tq q * n2 (x x_1 - x i)))  ⊢ … ≤ ∑ x_1, (wq q * vol (2 * (2 * tq q)) + wq q * vol (2 * (2 * tq q)) * ∑ i ∈ Finset.univ.erase x_1, rexp (-tq q * n2 (x x_1 - x i))) - 2 * ∑ x_1, ∑ A ∈ range 184, sp (YG (ty A) q) (Rr A) (x x_1) + wq q * CCq q -/ linarith only [k]
lemma Nb_ok {A B} (h : Nd A B) (k m) : ∑ q ∈ range nq, Nq q A k B m = Nb (cls A B) k m 0 := by
  obtain ⟨a,b,-,-,s,-,-⟩ := cl_ok F h
  --> a : cI (cls A B) 0 = oy A;  b : cI (cls A B) 1 = oy B;  s : cI (cls A B) 3 = 1 ↔ A = B
  simp only [Nb_eq, NbD, Na_eq, NaD, zs, radH_eq, radHD, bip_eq, a, b, s, ← ty.eq_1, Nq, hf, int_gf2 _ _ _ _ _ _ _ _ (Th_g _ _)]
  clear a b s
  have z (p) [Decidable p] (s) (f : ℕ → ℝ) : (if p then 0 else ∑ i ∈ s, f i) = ∑ i ∈ s, if p then 0 else f i := by split_ifs <;> simp
  simp only [z, Finset.sum_comm (s := range nq)]; refine scongr fun b hb => scongr fun j hj => ?_
  --> b : ℕ;  hb : b ∈ range 16;  j : ℕ;  hj : j ∈ range (nh (ty B))  ⊢ (long)
  rw [Finset.sum_eq_single_of_mem _ (Finset.mem_range.2 (((fNm% F) _ (k_ty B h.2.1).1).2 j (mr hj))) fun q _ h => by simp [h.symm], if_pos rfl]
  simp only [Finset.mul_sum, z]; refine scongr fun a ha => scongr fun i hi => ?_
  --> a : ℕ;  ha : a ∈ range 16;  i : ℕ;  hi : i ∈ range (nh (ty A))  ⊢ (long)
  by_cases e : hq i = hq j; swap; /-> e : ¬hq i = hq j  ⊢ (long) -/ simp [e]
  --> e : hq i = hq j  ⊢ (long)
  by_cases c : hq j < nb
  --> c : hq j < nb  ⊢ (long)
  · by_cases d : A = B; swap; /-> d : ¬A = B  ⊢ (long) -/ simp [c,d]
    --> d : A = B  ⊢ (long)
    subst d
    --> h : Nd A A;  hj : j ∈ range (nh (ty A))  ⊢ (long)
    have : _ = if a = b then bipD (ty A) i j (deg a) else 0 := ip_sf (a := a) (b := b) (by have := mr ha; omega) (by have := mr hb; omega) ((pool 0 (ty A) (hq j)).mul (.one 1 (he i))) (.one 1 (he j)) (Rr A)
    --> this : ip (sf a ((pool 0 (ty A) (hq j)).mul (GS.one 1 (he i))) (Rr A)) (sf b (GS.one 1 (he j)) (Rr A)) = if a = b then bipD (ty A) i j (deg a) else 0
    --> ⊢ (long)
    simp only [e, c, Th, ne_eq, not_true, true_and, if_true, if_false, ← this, ip, ← integral_const_mul]
    --> ⊢ ∫ (a_1 : Space), hc (oy A) m b j * (hc (oy A) k a i * (wq (hq j) * sp (pool 0 (ty A) (hq j)) (Rr A) a_1 * sf a (GS.one 1 (he i)) (Rr A) a_1 * sf b (GS.one 1 (he j)) (Rr A) a_1)) = ∫ (a_1 : Space), wq (hq j) * (hc (oy A) m b j * (hc (oy A) k a i * (sf a ((pool 0 (ty A) (hq j)).mul (GS.one 1 (he i))) (Rr A) a_1 * sf b (GS.one 1 (he j)) (Rr A) a_1)))
    exact icongr fun _ => by simp only [sf, sp_mul]; /-> x✝ : Space  ⊢ hc (oy A) m b j * (hc (oy A) k a i * (wq (hq j) * sp (pool 0 (ty A) (hq j)) (Rr A) x✝ * (SH a (x✝ - Rr A) * sp (GS.one 1 (he i)) (Rr A) x✝) * (SH b (x✝ - Rr A) * sp (GS.one 1 (he j)) (Rr A) x✝))) = wq (hq j) * (hc (oy A) m b j * (hc (oy A) k a i * (SH a (x✝ - Rr A) * (sp (pool 0 (ty A) (hq j)) (Rr A) x✝ * sp (GS.one 1 (he i)) (Rr A) x✝) * (SH b (x✝ - Rr A) * sp (GS.one 1 (he j)) (Rr A) x✝)))) -/ ring
  --> c : ¬hq j < nb  ⊢ (long)
  · simp only [e, c, Th, false_and, if_true, if_false, ← ov_ok F h ha hb, ← integral_const_mul]; /-> ⊢ ∫ (a_1 : Space), hc (oy B) m b j * (hc (oy A) k a i * (wq (hq j) * 1 * sf a (GS.one 1 (he i)) (Rr A) a_1 * sf b (GS.one 1 (he j)) (Rr B) a_1)) = ∫ (a_1 : Space), wq (hq j) * (hc (oy B) m b j * (hc (oy A) k a i * (sf a (GS.one 1 (he i)) (Rr A) a_1 * sf b (GS.one 1 (he j)) (Rr B) a_1))) -/ exact icongr fun _ => by ring
lemma pw_all : Pw (range nM) (fun k => ff (mA k) (mK k)) Nv fun x => ∑ q ∈ range nq, Gq q x := by
  refine (Pw.sum nq fun q _ => pw_q F q).mono (fun k _ y => ?_) (fun k _ l _ => ?_) fun _ => le_rfl
  --> k : ℕ;  x✝ : k ∈ range nM;  y : Space
  --> ⊢ ∑ q ∈ range nq, ∫ (z : Space), Th q (mA k) z * hf q (mA k) (mK k) z * sp (GS.one 1 (2 * tq q)) y z = ↑(ff (mA k) (mK k)) y
  · simp only [hf, int_gf _ _ _ _ (Th_g _ _) (sp_d (.one 1 (2*tq _)) y).gro, Finset.sum_comm (s := range nq)]
    --> ⊢ ∑ x ∈ range 16, ∑ y_1 ∈ range (nh (ty (mA k))), ∑ x_1 ∈ range nq, (if hq y_1 = x_1 then hc (oy (mA k)) (mK k) x y_1 else 0) * ∫ (z : Space), Th x_1 (mA k) z * sf x (GS.one 1 (he y_1)) (Rr (mA k)) z * sp (GS.one 1 (2 * tq x_1)) y z = ↑(ff (mA k) (mK k)) y
    simp only [ff, gf]
    --> ⊢ … = ∑ x ∈ range 16, ∑ x_1 ∈ range (nh (ty (mA k))), hc (oy (mA k)) (mK k) x x_1 * sf x (smG (ty (mA k)) (hq x_1) (deg x) x_1) (Rr (mA k)) y
    refine scongr fun a ha => scongr fun i hi => ?_
    --> a : ℕ;  ha : a ∈ range 16;  i : ℕ;  hi : i ∈ range (nh (ty (mA k)))
    --> ⊢ ∑ x ∈ range nq, (if hq i = x then hc (oy (mA k)) (mK k) a i else 0) * ∫ (z : Space), Th x (mA k) z * sf a (GS.one 1 (he i)) (Rr (mA k)) z * sp (GS.one 1 (2 * tq x)) y z = hc (oy (mA k)) (mK k) a i * sf a (smG (ty (mA k)) (hq i) (deg a) i) (Rr (mA k)) y
    simp [((fNm% F) _ (k_ty _ (mA_lt k)).1).2 i (mr hi), Th_cv (show a < 49 by have := mr ha; omega), smG]
  --> k : ℕ;  x✝¹ : k ∈ range nM;  l : ℕ;  x✝ : l ∈ range nM
  --> ⊢ ∑ q ∈ range nq, Nq q (mA k) (mK k) (mA l) (mK l) = Nv k l
  unfold Nv; split_ifs with h
  --> h : 92 ≤ mA k ∧ mA l < 92
  --> ⊢ ∑ q ∈ range nq, Nq q (mA k) (mK k) (mA l) (mK l) = Nb (cls (mA l) (mA k)) (mK l) (mK k) 0
  · rw [← Nb_ok F ⟨mA_lt _, mA_lt _, by omega⟩]; refine scongr fun q _ => ?_
    --> q : ℕ;  x✝ : q ∈ range nq  ⊢ Nq q (mA k) (mK k) (mA l) (mK l) = Nq q (mA l) (mK l) (mA k) (mK k)
    have : mA k ≠ mA l := by omega
    by_cases b : q < nb <;> simp [Nq, Th, b, this, this.symm, mul_right_comm]
  --> h : ¬(92 ≤ mA k ∧ mA l < 92)
  --> ⊢ ∑ q ∈ range nq, Nq q (mA k) (mK k) (mA l) (mK l) = Nb (cls (mA k) (mA l)) (mK k) (mK l) 0
  · exact Nb_ok F ⟨mA_lt _, mA_lt _, h⟩ ..
lemma Nv_sy (i j) : Nv i j = Nv j i := by
  unfold Nv; split_ifs with a b b
  --> a : 92 ≤ mA i ∧ mA j < 92;  b : 92 ≤ mA j ∧ mA i < 92
  --> ⊢ Nb (cls (mA j) (mA i)) (mK j) (mK i) 0 = Nb (cls (mA i) (mA j)) (mK i) (mK j) 0
  · omega
  --> a : 92 ≤ mA i ∧ mA j < 92;  b : ¬(92 ≤ mA j ∧ mA i < 92)
  --> ⊢ Nb (cls (mA j) (mA i)) (mK j) (mK i) 0 = Nb (cls (mA j) (mA i)) (mK j) (mK i) 0
  · rfl
  --> a : ¬(92 ≤ mA i ∧ mA j < 92);  b : 92 ≤ mA j ∧ mA i < 92
  --> ⊢ Nb (cls (mA i) (mA j)) (mK i) (mK j) 0 = Nb (cls (mA i) (mA j)) (mK i) (mK j) 0
  · rfl
  --> a : ¬(92 ≤ mA i ∧ mA j < 92);  b : ¬(92 ≤ mA j ∧ mA i < 92)
  --> ⊢ Nb (cls (mA i) (mA j)) (mK i) (mK j) 0 = Nb (cls (mA j) (mA i)) (mK j) (mK i) 0
  rw [← Nb_ok F ⟨mA_lt _, mA_lt _, a⟩, ← Nb_ok F ⟨mA_lt _, mA_lt _, b⟩]; refine scongr fun q _ => ?_
  --> q : ℕ;  x✝ : q ∈ range nq  ⊢ Nq q (mA i) (mK i) (mA j) (mK j) = Nq q (mA j) (mK j) (mA i) (mK i)
  by_cases h : mA j = mA i <;> by_cases b : q < nb <;> simp [Nq, Th, b, h, eq_comm (a := mA i), mul_right_comm]
lemma NP_ok (b c) : sqf (range nM) Nv (b-c) (b-c) ≤ sqf (range nM) Pm c c-sqf (range nM) Pm b b+∑ k ∈ range nM, b k*b k := by
  have a := psd_tri (M := mNP) (N := fun i j => Pm i j-Nv i j-∑ r ∈ range nM, Pm i r*Pm j r) (fNP% F) (fun i _ j _ => by
    --> i : ℕ;  x✝¹ : i < nM;  j : ℕ;  x✝ : j < nM
    --> ⊢ mNP i j = Pm i j - Nv i j - ∑ r ∈ range nM, Pm i r * Pm j r
    simp only [mNP, zs]
    --> ⊢ (Pm i j - Nv i j - if max i j - min i j < 2 * nn 12 then ∑ x ∈ range nM, Pm i x * Pm j x else 0) = Pm i j - Nv i j - ∑ x ∈ range nM, Pm i x * Pm j x
    exact congrArg _ (ite_eq_left_iff.2 fun h => (Finset.sum_eq_zero fun r _ => by unfold Pm; split_ifs <;> first | omega | simp).symm)) (fun i j => by simp only [Pm_sy i j, Nv_sy F i j, mul_comm]) (b-c)
  --> a : 0 ≤ qf nM (fun i j => Pm i j - Nv i j - ∑ r ∈ range nM, Pm i r * Pm j r) (b - c)
  simp only [qf_sub, qf_gram] at a
  --> a : 0 ≤ qf nM Pm (b - c) - qf nM Nv (b - c) - ∑ r ∈ range nM, (∑ i ∈ range nM, (b - c) i * Pm i r) ^ 2
  have d := Finset.sum_le_sum (s := range nM) fun r _ => two_mul_le_add_sq (∑ i ∈ range nM, (b-c) i*Pm i r) (b r)
  --> d : ∑ i ∈ range nM, (2 * ∑ i_1 ∈ range nM, (b - c) i_1 * Pm i_1 i) * b i ≤ ∑ i ∈ range nM, ((∑ i_1 ∈ range nM, (b - c) i_1 * Pm i_1 i) ^ 2 + b i ^ 2)
  have e : ∑ r ∈ range nM, 2*(∑ i ∈ range nM, (b-c) i*Pm i r)*b r = qf nM Pm (b-c)-qf nM Pm c+qf nM Pm b+(∑ i ∈ range nM, ∑ j ∈ range nM, c i*Pm i j*b j-∑ j ∈ range nM, ∑ i ∈ range nM, c i*Pm i j*b j) := by
    simp only [qf, Finset.mul_sum, Finset.sum_mul, ← Finset.sum_sub_distrib, ← Finset.sum_add_distrib, Pi.sub_apply]
    --> ⊢ ∑ x ∈ range nM, ∑ i ∈ range nM, 2 * ((b i - c i) * Pm i x) * b x = ∑ x ∈ range nM, ∑ x_1 ∈ range nM, ((b x - c x) * Pm x x_1 * (b x_1 - c x_1) - c x * Pm x x_1 * c x_1 + b x * Pm x x_1 * b x_1 + (c x * Pm x x_1 * b x_1 - c x_1 * Pm x_1 x * b x))
    exact scongr fun i _ => scongr fun j _ => by rw [Pm_sy i]; /-> i : ℕ;  x✝¹ : i ∈ range nM;  j : ℕ;  x✝ : j ∈ range nM  ⊢ 2 * ((b j - c j) * Pm j i) * b i = (b i - c i) * Pm j i * (b j - c j) - c i * Pm j i * c j + b i * Pm j i * b j + (c i * Pm j i * b j - c j * Pm j i * b i) -/ ring
  rw [sub_eq_zero.2 Finset.sum_comm] at e
  --> e : ∑ r ∈ range nM, (2 * ∑ i ∈ range nM, (b - c) i * Pm i r) * b r = qf nM Pm (b - c) - qf nM Pm c + qf nM Pm b + 0
  simp only [Finset.sum_add_distrib, sqf_eq, ← sq] at d ⊢; /-> d : … ≤ ∑ x ∈ range nM, (∑ i ∈ range nM, (b - c) i * Pm i x) ^ 2 + ∑ x ∈ range nM, b x ^ 2  ⊢ qf nM Nv (b - c) ≤ qf nM Pm c - qf nM Pm b + ∑ x ∈ range nM, b x ^ 2 -/ linarith only [a,d,e]
def Vl (A : ℕ) (y : Space) := sp (pool 2 (ty A) 0) (Rr A) y-cP (ty A)*sp WG (Rr A) y+tp (ty A) 2*(n2 (y-Rr A))⁻¹
def C0 := 242*(∑ A ∈ range 184, tp (ty A) 3+(∑ q ∈ range nq, if q < nb then 0 else wq q*vol (2*(2*tq q)))/2)+(∑ q ∈ range nq, wq q*CCq q)/2
lemma pot_ge : ∀ᵐ x : Cf, 1/2*∑ q ∈ range nq, Gq q x+1/2*∑ A ∈ range 184, cP (ty A)*∑ i, ∑ j ∈ Finset.univ.erase i, (pD (Rr A)).V (x i) (x j)-∑ A ∈ range 184, ∑ i, Vl A (x i)-C0 ≤ potential (alkane 30) x := by
  have h1 : ∀ᵐ x : Cf, ∀ i j, j ≠ i → x j ≠ x i := by simpa only [ae_all_iff] using ae_ne
  have h2 : ∀ᵐ x : Cf, ∀ i A, x i ≠ Rr A := by simp only [ae_all_iff]; /-> ⊢ ∀ (i : Fin 242) (i_1 : ℕ), ∀ᵐ (a : Cf), a i ≠ Rr i_1 -/ exact fun i A => Measure.ae_eval_ne _ _ _
  filter_upwards [h1,h2] with x h1 h2
  --> x : Cf;  h1 : ∀ (i j : Fin 242), j ≠ i → x j ≠ x i;  h2 : ∀ (i : Fin 242) (A : ℕ), x i ≠ Rr A
  have a (i) : ∑ j ∈ Finset.univ.erase i, (∑ q ∈ range nq, wq q*vol (2*(2*tq q))*exp (-tq q*n2 (x i-x j))+∑ A ∈ range 184, cP (ty A)*(pD (Rr A)).V (x i) (x j)) ≤ ∑ j ∈ Finset.univ.erase i, 1/‖x i-x j‖ := by
    refine Finset.sum_le_sum fun j h => le_trans ?_ (ee_ok F (norm_sub_pos_iff.2 (h1 i j (Finset.ne_of_mem_erase h)).symm))
    --> j : Fin 242;  h : j ∈ Finset.univ.erase i  ⊢ … + … ≤ EG.ev (‖x i - x j‖ ^ 2)
    rw [← n2_eq, EG, ev_add]; refine add_le_add le_rfl ?_
    --> ⊢ ∑ A ∈ range 184, cP (ty A) * (pD (Rr A)).V (x i) (x j) ≤ (kG 0).ev (n2 (x i - x j))
    simp only [pD, ← mul_assoc, ← Finset.sum_mul, sp_rev _ (x i)]
    --> ⊢ (∑ i_1 ∈ range 184, cP (ty i_1) * sp tG (Rr i_1) (x i)) * sp (kG 0) (x j) (x i) ≤ (kG 0).ev (n2 (x i - x j))
    refine mul_le_of_le_one_left (by simp only [sp, kG, gl2, ev_sum, ev_one, wP, pow_zero]; positivity) ?_
    --> ⊢ ∑ i_1 ∈ range 184, cP (ty i_1) * sp tG (Rr i_1) (x i) ≤ 1
    simpa [SG, git, sp, tG] using sum_ok F (w := 1) (by omega) (x i)
  have b (i) : ((alkane 30).map fun n => n.1/‖x i-n.2‖).sum ≤ ∑ A ∈ range 184, (Vl A (x i)+tp (ty A) 3+∑ q ∈ range nq, (sp (YG (ty A) q) (Rr A) (x i)+(if q < nb then -1/2 else 0)*sp (seG (ty A) q) (Rr A) (x i))) :=
    (nuc_le _).trans (Finset.sum_le_sum fun A h => (nuc_ok F (k_ty A (mr h)).1 (norm_sub_pos_iff.2 (h2 i A))).trans_eq (by simp only [NG, Vl, sp, ev_add, ev_smul, ev_sum, n2_eq]; /-> i : Fin 242;  A : ℕ;  h : A ∈ range 184  ⊢ (long) -/ ring))
  have c : ∑ i, ∑ j ∈ Finset.univ.erase i, 1/‖x i-x j‖ = 2*∑ i, ∑ j ∈ Finset.Iio i, 1/‖x i-x j‖ := by
    rw [two_mul]; nth_rw 2 [Finset.sum_comm' (t := Finset.Iio) (t' := .univ) (s' := Finset.Ioi) (by simp)]
    --> ⊢ … = ∑ i, ∑ j < i, 1 / ‖x i - x j‖ + ∑ y, ∑ x_1 > y, 1 / ‖x x_1 - x y‖
    rw [← Finset.sum_add_distrib]; refine scongr fun i _ => ?_
    --> i : Fin 242;  x✝ : i ∈ Finset.univ
    --> ⊢ ∑ j ∈ Finset.univ.erase i, 1 / ‖x i - x j‖ = ∑ j < i, 1 / ‖x i - x j‖ + ∑ x_1 > i, 1 / ‖x x_1 - x i‖
    rw [← Finset.compl_singleton, ← Finset.Ioi_disjUnion_Iio, Finset.sum_disjUnion, add_comm]; /-> ⊢ ∑ x_1 < i, 1 / ‖x i - x x_1‖ + ∑ x_1 > i, 1 / ‖x i - x x_1‖ = … -/ simp only [norm_sub_rev (x i)]
  have a := Finset.sum_le_sum (s := .univ) fun i _ => a i
  --> a : ∑ i, … ≤ ∑ i, …
  have b := Finset.sum_le_sum (s := .univ) fun i _ => b i
  --> b : ∑ i, … ≤ ∑ i, …
  simp only [Finset.sum_add_distrib, Finset.sum_comm (t := range nq)] at a b
  --> a : ∑ y ∈ range nq, ∑ x_1, ∑ x_2 ∈ Finset.univ.erase x_1, wq y * vol (2 * (2 * tq y)) * rexp (-tq y * n2 (x x_1 - x x_2)) + ∑ x_1, ∑ x_2 ∈ Finset.univ.erase x_1, ∑ A ∈ range 184, cP (ty A) * (pD (Rr A)).V (x x_1) (x x_2) ≤ …
  --> b : … ≤ ∑ x_1, ∑ x_2 ∈ range 184, Vl x_2 (x x_1) + ∑ x, ∑ x ∈ range 184, tp (ty x) 3 + (∑ y ∈ range nq, ∑ x_1, ∑ x_2 ∈ range 184, sp (YG (ty x_2) y) (Rr x_2) (x x_1) + ∑ y ∈ range nq, ∑ x_1, ∑ x_2 ∈ range 184, (if y < nb then -1 / 2 else 0) * sp (seG (ty x_2) y) (Rr x_2) (x x_1))
  simp only [Finset.sum_comm (γ := Fin 242) (t := range 184), Gq, C0, potential, Finset.sum_add_distrib, Finset.sum_sub_distrib, ← Finset.mul_sum, Finset.sum_const, Finset.card_univ, Fintype.card_fin, nsmul_eq_mul, Nat.cast_ofNat] at a b ⊢
  --> a : ∑ x_1 ∈ range nq, wq x_1 * vol (2 * (2 * tq x_1)) * ∑ i, ∑ i_1 ∈ Finset.univ.erase i, rexp (-tq x_1 * n2 (x i - x i_1)) + ∑ x_1 ∈ range 184, cP (ty x_1) * ∑ i, ∑ i_1 ∈ Finset.univ.erase i, (pD (Rr x_1)).V (x i) (x i_1) ≤ …
  --> b : … ≤ ∑ y ∈ range 184, ∑ x_1, Vl y (x x_1) + 242 * ∑ x ∈ range 184, tp (ty x) 3 + (∑ x_1 ∈ range nq, ∑ y ∈ range 184, ∑ x_2, sp (YG (ty y) x_1) (Rr y) (x x_2) + ∑ x_1 ∈ range nq, (if x_1 < nb then -1 / 2 else 0) * ∑ y ∈ range 184, ∑ x_2, sp (seG (ty y) x_1) (Rr y) (x x_2))
  --> ⊢ (long)
  linarith only [a,b,c]
lemma energy : EnergyAtLeast 242 121 (alkane 30) (-Eel) := by
  intro f cd cs an
  --> f : (Fin 242 → Space) → ℝ;  cd : ContDiff ℝ (↑⊤) f;  cs : HasCompactSupport f
  --> an : ∀ (i j : Fin 242), i ≠ j → (↑i < 121 ↔ ↑j < 121) → ∀ (x : Fin 242 → Space), f (x ∘ ⇑(Equiv.swap i j)) = -f x
  --> ⊢ -Eel * ∫ (x : Fin 242 → Space), f x ^ 2 ≤ ∫ (x : Fin 242 → Space), kinetic f x + potential (alkane 30) x * f x ^ 2
  by_cases I : Integrable fun x => kinetic f x+potential (alkane 30) x*f x^2; swap
  --> I : ¬Integrable (fun x => kinetic f x + potential (alkane 30) x * f x ^ 2) volume
  · rw [integral_undef I, neg_mul, neg_nonpos]; /-> ⊢ 0 ≤ Eel * ∫ (x : Fin 242 → Space), f x ^ 2 -/ exact mul_nonneg (fE% F).1 (by positivity)
  --> I : Integrable (fun x => kinetic f x + potential (alkane 30) x * f x ^ 2) volume
  replace cd : ContDiff ℝ 1 f := cd.of_le (by simp)
  obtain ⟨ψ,rfl⟩ : ∃ ψ : MB, ψ.1 = f := ⟨⟨f, Dec.cpt cd.continuous cs⟩, rfl⟩
  --> ⊢ -Eel * ∫ (x : Fin 242 → Space), ↑ψ x ^ 2 ≤ ∫ (x : Fin 242 → Space), kinetic (↑ψ) x + potential (alkane 30) x * ↑ψ x ^ 2
  have D (v) : Dec fun x => fderiv ℝ ψ.1 x v := .cpt ((cd.continuous_fderiv (by simp)).clm_apply continuous_const) (cs.fderiv_apply ℝ v)
  have S (i x) : D1 (sl i ψ x) := ⟨cd.comp (contDiff_update 1 x i), sl_d .., fun k => by simp only [pd_sl cd]; /-> i : Fin 242;  x : Cf;  k : Fin 3  ⊢ Dec fun x_1 => (fderiv ℝ (↑ψ) (Function.update x i x_1)) (Pi.single i (EuclideanSpace.single k 1)) -/ exact sl_d i ⟨_, D _⟩ x⟩
  obtain ⟨s,A,B⟩ : ∃ s, Anti s ψ ∧ Anti sᶜ ψ := ⟨Finset.univ.filter fun i : Fin 242 => i.1 < 121, by constructor <;> exact fun i a j b h => an i j h (by simp at a b; omega)⟩
  obtain ⟨d,pw⟩ := pw_all F
  --> d : ℕ → ℝ
  --> pw : ∀ (x : Cf) (v : ℝ) (ξ : ℕ → ℝ), 0 ≤ (fun x => ∑ q ∈ range nq, Gq q x) x * v ^ 2 + 2 * ∑ k ∈ range nM, (∑ j, (fun k => ↑(ff (mA k) (mK k))) k (x j) - d k) * v * ξ k + sqf (range nM) Nv ξ ξ
  have G : Gro fun x => ∑ q ∈ range nq, Gq q x := by
    have (t q A i : _) : Gro fun x : Cf => sp (YG t q) A (x i) := (sp_d ..).gro.at i
    have (t q A i : _) : Gro fun x : Cf => sp (seG t q) A (x i) := (sp_d ..).gro.at i
    have (q i j : _) : Gro fun x : Cf => exp (-tq q*n2 (x i-x j)) := (dga Pos.p).gro.comp (fun x : Cf => x i-x j) (by fun_prop) 2 0 fun x => by linarith [norm_sub_le (x i) (x j), norm_le_pi_norm x i, norm_le_pi_norm x j]
    unfold Gq; /-> ⊢ Gro fun x => ∑ q ∈ range nq, (∑ i, ((if q < nb then 0 else wq q * vol (2 * (2 * tq q))) + ∑ j ∈ Finset.univ.erase i, wq q * vol (2 * (2 * tq q)) * rexp (-tq q * n2 (x i - x j)) - 2 * ∑ A ∈ range 184, (sp (YG (ty A) q) (Rr A) (x i) + (if q < nb then -1 / 2 else 0) * sp (seG (ty A) q) (Rr A) (x i))) + wq q * CCq q) -/ gro
  obtain ⟨v,l1,g1⟩ := gterm A B (range nM) (fun k => ff (mA k) (mK k)) (fun k => orb (mA k) 0) (fun k => orb (mA k) (mK k+1)) d Nv Pm G pw (P_ok F) (NP_ok F) fun k _ => orb_le F (mA_lt k)
  --> v : ℝ;  g1 : 0 ≤ (∫ (x : Cf), (∑ q ∈ range nq, Gq q x) * ↑ψ x ^ 2) + 2 * v
  choose w l2 g2 using fun a => PD.pterm (pD_ok F (Rr a)) A B
  --> w : ℕ → ℝ;  l2 : ∀ (a : ℕ), Lf ψ (pD (Rr a)).Q (w a)
  --> g2 : ∀ (a : ℕ), 0 ≤ (∑ i, ∑ j ∈ Finset.univ.erase i, ∫ (x : Cf), (pD (Rr a)).V (x i) (x j) * ↑ψ x ^ 2) + 2 * w a + 2 * (pD (Rr a)).C * ⟪ψ, ψ⟫
  have I1 (a i) : Integrable fun x : Cf => Vl a (x i)*ψ.1 x^2 := by
    simp only [Vl, add_mul, mul_assoc]
    --> ⊢ Integrable (fun x => (sp (pool 2 (ty a) 0) (Rr a) (x i) - cP (ty a) * sp WG (Rr a) (x i)) * ↑ψ x ^ 2 + tp (ty a) 2 * ((n2 (x i - Rr a))⁻¹ * ↑ψ x ^ 2)) volume
    exact ((DSd ψ).sq.mull (Gro.at (f := fun y => sp _ _ y-_*sp _ _ y) (by gro) i)).int.add ((sing_mb ψ i _).const_mul _)
  have l3 (a) := Lf.of (ψ := ψ) (Q := fun g => locQ (ty a) (Rr a) g-cP (ty a)*(pD (Rr a)).Q g) _ (I1 a) fun i x => by
    --> a : ℕ;  i : Fin 242;  x : Fin 242 → Space
    --> ⊢ ∫ (y : Space), Vl a (Function.update x i y i) * ↑ψ (Function.update x i y) ^ 2 = locQ (ty a) (Rr a) (sl i (↑ψ) x) - cP (ty a) * (pD (Rr a)).Q (sl i (↑ψ) x)
    simp only [Function.update_self, ← sl.eq_1, Vl, add_mul, sub_mul, mul_assoc, locQ, Hd]
    rw [integral_add (Dec.int (by dec)) ((sing_int (by dec) _).const_mul _)]; ilin; ring
  --> l3 : ∀ (a : ℕ), Lf ψ (fun g => locQ (ty a) (Rr a) g - cP (ty a) * (pD (Rr a)).Q g) (∑ i, ∫ (x : Cf), Vl a (x i) * ↑ψ x ^ 2)
  have l4 := Lf.of (ψ := ψ) (Q := fun g => Af (pp 0) g g) (fun i x => ∑ k, fderiv ℝ ψ.1 x (Pi.single i (EuclideanSpace.single k 1))^2/2+pp 0*(ψ.1 x*ψ.1 x)) (fun _ => Dec.int (by dec)) fun i x => by
    --> i : Fin 242;  x : Fin 242 → Space
    --> ⊢ ∫ (y : Space), ∑ k, (fderiv ℝ (↑ψ) (Function.update x i y)) (Pi.single i (EuclideanSpace.single k 1)) ^ 2 / 2 + pp 0 * (↑ψ (Function.update x i y) * ↑ψ (Function.update x i y)) = Af (pp 0) (sl i (↑ψ) x) (sl i (↑ψ) x)
    simp only [Af, Ad, pd_sl cd, sl, sq, Finset.sum_div]
  --> l4 : Lf ψ (fun g => Af (pp 0) g g) (∑ i, ∫ (x : Cf), ∑ k, (fderiv ℝ (↑ψ) x) (Pi.single i (EuclideanSpace.single k 1)) ^ 2 / 2 + pp 0 * (↑ψ x * ↑ψ x))
  have l5 := Lf.of (ψ := ψ) (Q := fun g => ip g g) (fun _ x => ψ.1 x*ψ.1 x) (fun _ => Dec.int (by dec)) fun i x => rfl
  --> l5 : Lf ψ (fun g => ip g g) (∑ i, ∫ (x : Cf), ↑ψ x * ↑ψ x)
  have L := ((((l4.add (l5.mul (∑ A ∈ range 184, res (oy A)))).add (.sum (range 2) fun s => .sum (range (nS 0)) fun o => .ob ψ (chO s o) (chO s o))).sub l1).sub (.sum (range 184) fun a => (l3 a).add ((l2 a).mul (cP (ty a))))).2
  replace L := le_of_le_of_eq (Finset.sum_nonneg fun i _ => integral_nonneg fun x => mul_nonneg (sq_nonneg _) (by
    --> i : Fin 242;  x✝ : i ∈ Finset.univ;  x : Cf  ⊢ (long)
    have := onebody F ⟨_, S i x⟩
    --> this : ∑ A ∈ range 184, locQ (ty A) (Rr A) ↑⟨sl i (↑ψ) x, ⋯⟩ + ∑ i_1 ∈ range nM, mq (mA i_1) (mK i_1) ↑⟨sl i (↑ψ) x, ⋯⟩ + 1 / 2 * kq ↑⟨sl i (↑ψ) x, ⋯⟩ ≤ Af (pp 0) ↑⟨sl i (↑ψ) x, ⋯⟩ ↑⟨sl i (↑ψ) x, ⋯⟩ + (∑ A ∈ range 184, res (oy A)) * ip ↑⟨sl i (↑ψ) x, ⋯⟩ ↑⟨sl i (↑ψ) x, ⋯⟩ + ∑ s ∈ range 2, ∑ o ∈ range (nS 0), ip ↑(chO s o) ↑⟨sl i (↑ψ) x, ⋯⟩ * ip ↑(chO s o) ↑⟨sl i (↑ψ) x, ⋯⟩
    --> ⊢ (long)
    simp only [sub_add_cancel]; simp only [mq, kq, Finset.sum_add_distrib] at this; linarith only [this])) L
  --> L : 0 ≤ ((∑ i, ∫ (x : Cf), ∑ k, (fderiv ℝ (↑ψ) x) (Pi.single i (EuclideanSpace.single k 1)) ^ 2 / 2 + pp 0 * (↑ψ x * ↑ψ x)) + (∑ A ∈ range 184, res (oy A)) * ∑ i, ∫ (x : Cf), ↑ψ x * ↑ψ x) + ∑ i ∈ range 2, ∑ i_1 ∈ range (nS 0), ⟪ψ, (EE Finset.univ (chO i i_1) (chO i i_1)) ψ⟫ - v - ∑ i ∈ range 184, ((∑ i_1, ∫ (x : Cf), Vl i (x i_1) * ↑ψ x ^ 2) + cP (ty i) * w i)
  have O (t) : ∑ o ∈ range (nS 0), ⟪ψ, EE .univ (chO t o) (chO t o) ψ⟫ ≤ occ t*(2*⟪ψ, ψ⟫) := by
    rw [occ_eq F, Finset.sum_mul]; refine Finset.sum_le_sum fun o _ => ?_
    --> o : ℕ;  x✝ : o ∈ range (nS 0)
    --> ⊢ ⟪ψ, (EE Finset.univ (chO t o) (chO t o)) ψ⟫ ≤ ip ↑(chO t o) ↑(chO t o) * (2 * ⟪ψ, ψ⟫)
    rw [E_split s, Form.ar]; /-> ⊢ ⟪ψ, (EE s (chO t o) (chO t o)) ψ⟫ + ⟪ψ, (EE sᶜ (chO t o) (chO t o)) ψ⟫ ≤ … -/ linarith only [pauli1 A (chO t o), pauli1 B (chO t o)]
  have g2 := Finset.sum_nonneg (s := range 184) fun a _ => mul_nonneg (cP0 (ty a)) (g2 a)
  --> g2 : 0 ≤ ∑ i ∈ range 184, cP (ty i) * ((∑ i_1, ∑ j ∈ Finset.univ.erase i_1, ∫ (x : Cf), (pD (Rr i)).V (x i_1) (x j) * ↑ψ x ^ 2) + 2 * w i + 2 * (pD (Rr i)).C * ⟪ψ, ψ⟫)
  have V (a i j) := (pD_ok F (Rr a)).V.at i j
  --> V : ∀ (a : ℕ) (i j : Fin 242), Gro fun x => (pD (Rr a)).V (x i) (x j)
  have I2 (a) := integrable_finset_sum .univ fun i _ => I1 a i
  --> I2 : ∀ (a : ℕ), Integrable (fun a_1 => ∑ i, Vl a (a_1 i) * ↑ψ a_1 ^ 2) volume
  have I3 := integrable_finset_sum (range 184) fun a _ => I2 a
  --> I3 : Integrable (fun a => ∑ i ∈ range 184, ∑ i_1, Vl i (a i_1) * ↑ψ a ^ 2) volume
  clear l1 l2 l3 l4 l5 pw
  have M := integral_mono_ae (f := fun x : Cf => kinetic ψ.1 x+1/2*((∑ q ∈ range nq, Gq q x)*ψ.1 x^2)+1/2*∑ A ∈ range 184, cP (ty A)*∑ i, ∑ j ∈ Finset.univ.erase i, (pD (Rr A)).V (x i) (x j)*ψ.1 x^2-C0*ψ.1 x^2)
    (Dec.int (by unfold kinetic; dec)) (I.add I3) ((pot_ge F).mono fun x h => by
      --> x : Cf
      --> h : 1 / 2 * ∑ q ∈ range nq, Gq q x + 1 / 2 * ∑ A ∈ range 184, cP (ty A) * ∑ i, ∑ j ∈ Finset.univ.erase i, (pD (Rr A)).V (x i) (x j) - ∑ A ∈ range 184, ∑ i, Vl A (x i) - C0 ≤ potential (alkane 30) x
      --> ⊢ (fun x => kinetic (↑ψ) x + 1 / 2 * ((∑ q ∈ range nq, Gq q x) * ↑ψ x ^ 2) + 1 / 2 * ∑ A ∈ range 184, cP (ty A) * ∑ i, ∑ j ∈ Finset.univ.erase i, (pD (Rr A)).V (x i) (x j) * ↑ψ x ^ 2 - C0 * ↑ψ x ^ 2) x ≤ ((fun x => …) + fun a => ∑ i ∈ range 184, ∑ i_1, Vl i (a i_1) * ↑ψ a ^ 2) x
      simp only [Pi.add_apply, ← Finset.sum_mul, ← mul_assoc]; /-> ⊢ kinetic (↑ψ) x + (1 / 2 * ∑ q ∈ range nq, Gq q x) * ↑ψ x ^ 2 + (1 / 2 * ∑ i ∈ range 184, cP (ty i) * ∑ i_1, ∑ i_2 ∈ Finset.univ.erase i_1, (pD (Rr i)).V (x i_1) (x i_2)) * ↑ψ x ^ 2 - C0 * ↑ψ x ^ 2 ≤ … + (∑ i ∈ range 184, ∑ i_1, Vl i (x i_1)) * ↑ψ x ^ 2 -/ linear_combination ψ.1 x^2*h)
  --> M : ∫ (x : Cf), kinetic (↑ψ) x + 1 / 2 * ((∑ q ∈ range nq, Gq q x) * ↑ψ x ^ 2) + 1 / 2 * ∑ A ∈ range 184, cP (ty A) * ∑ i, ∑ j ∈ Finset.univ.erase i, (pD (Rr A)).V (x i) (x j) * ↑ψ x ^ 2 - C0 * ↑ψ x ^ 2 ≤ ∫ (x : Cf), ((fun x => kinetic (↑ψ) x + potential (alkane 30) x * ↑ψ x ^ 2) + fun a => ∑ i ∈ range 184, ∑ i_1, Vl i (a i_1) * ↑ψ a ^ 2) x
  rw [integral_add' I I3, integral_finset_sum _ fun a _ => I2 a] at M
  --> M : … ≤ (∫ (a : Fin 242 → Space), kinetic (↑ψ) a + potential (alkane 30) a * ↑ψ a ^ 2) + ∑ i ∈ range 184, ∫ (a : Cf), ∑ i_1, Vl i (a i_1) * ↑ψ a ^ 2
  generalize ∫ x, kinetic ψ.1 x+potential (alkane 30) x*ψ.1 x^2 = E at M ⊢
  --> E : ℝ
  --> M : ∫ (x : Cf), kinetic (↑ψ) x + 1 / 2 * ((∑ q ∈ range nq, Gq q x) * ↑ψ x ^ 2) + 1 / 2 * ∑ A ∈ range 184, cP (ty A) * ∑ i, ∑ j ∈ Finset.univ.erase i, (pD (Rr A)).V (x i) (x j) * ↑ψ x ^ 2 - C0 * ↑ψ x ^ 2 ≤ E + ∑ i ∈ range 184, ∫ (a : Cf), ∑ i_1, Vl i (a i_1) * ↑ψ a ^ 2
  --> ⊢ -Eel * ∫ (x : Fin 242 → Space), ↑ψ x ^ 2 ≤ E
  simp only [integral_finset_sum _ fun i _ => I1 _ i, kinetic] at M
  --> M : ∫ (x : Cf), ∑ i, ∑ k, (fderiv ℝ (↑ψ) x) (Pi.single i (EuclideanSpace.single k 1)) ^ 2 / 2 + … + … - C0 * ↑ψ x ^ 2 ≤ E + ∑ x ∈ range 184, ∑ i, ∫ (a : Cf), Vl x (a i) * ↑ψ a ^ 2
  ilin at M L
  --> M : ((∑ x, ∑ x_1, (∫ (a : Cf), (fderiv ℝ (↑ψ) a) (Pi.single x (EuclideanSpace.single x_1 1)) ^ 2) / 2 + 1 / 2 * ∫ (a : Cf), (∑ q ∈ range nq, Gq q a) * ↑ψ a ^ 2) + 1 / 2 * ∑ x ∈ range 184, cP (ty x) * ∑ x_1, ∑ i ∈ Finset.univ.erase x_1, ∫ (x_2 : Cf), (pD (Rr x)).V (x_2 x_1) (x_2 i) * ↑ψ x_2 ^ 2) - C0 * ∫ (a : Cf), ↑ψ a ^ 2 ≤ …
  --> L : 0 ≤ (∑ x, (∑ x_1, (∫ (a : Cf), (fderiv ℝ (↑ψ) a) (Pi.single x (EuclideanSpace.single x_1 1)) ^ 2) / 2 + pp 0 * ∫ (a : Cf), ↑ψ a * ↑ψ a) + …) + … - v - …
  simp only [sq (ψ.1 _), ← MF_eq, pD_C, Eel, C0, mul_add (cP _), mul_left_comm (cP _) 2, Finset.sum_add_distrib, ← Finset.mul_sum, ← Finset.sum_mul, Finset.sum_const, Finset.card_univ, Fintype.card_fin, nsmul_eq_mul, Nat.cast_ofNat, Finset.sum_range_succ _ 1, Finset.sum_range_one] at M L g1 g2 ⊢
  --> L : 0 ≤ ∑ x, … + pp 0 * (242 * ⟪ψ, ψ⟫) + (∑ A ∈ range 184, res (oy A)) * (242 * ⟪ψ, ψ⟫) + (∑ i ∈ range (nS 0), ⟪ψ, (EE Finset.univ (chO 0 i) (chO 0 i)) ψ⟫ + ∑ i ∈ range (nS 0), ⟪ψ, (EE Finset.univ (chO 1 i) (chO 1 i)) ψ⟫) - v - ((∑ x ∈ range 184, ∑ x_1, ∫ (x_2 : Cf), Vl x (x_2 x_1) * (↑ψ x_2 * ↑ψ x_2)) + ∑ x ∈ range 184, cP (ty x) * w x)
  --> g1 : 0 ≤ (∫ (x : Cf), (∑ q ∈ range nq, Gq q x) * (↑ψ x * ↑ψ x)) + 2 * v
  --> g2 : 0 ≤ (∑ x ∈ range 184, cP (ty x) * ∑ x_1, ∑ x_2 ∈ Finset.univ.erase x_1, ∫ (x_3 : Cf), (pD (Rr x)).V (x_3 x_1) (x_3 x_2) * (↑ψ x_3 * ↑ψ x_3)) + 2 * ∑ i ∈ range 184, cP (ty i) * w i + (∑ i ∈ range 184, cP (ty i)) * (2 * pCC * ⟪ψ, ψ⟫)
  --> ⊢ -(242 * (pp 0 + ∑ A ∈ range 184, res (oy A) + ∑ A ∈ range 184, tp (ty A) 3 + (∑ q ∈ range nq, if q < nb then 0 else wq q * vol (2 * (2 * tq q))) / 2) + (∑ q ∈ range nq, wq q * CCq q) / 2 + (∑ A ∈ range 184, cP (ty A)) * pCC + 2 * (occ 0 + occ 1)) * ⟪ψ, ψ⟫ ≤ E
  linarith only [M,L,g1,g2,O 0,O 1]
lemma claim {b : ℝ} (h : Eel-Erep ≤ b) : Claim (-b) := fun ψ x y z =>
  le_trans (mul_le_mul_of_nonneg_right (by rw [rep_eq]; linarith only [h]) (by positivity)) (energy F ψ x y z)
end
end PartN

theorem main : Facts → Claim (-1260.36) :=
  fun F => claim F ((fE% F).2.trans (by norm_num))
```
